# Unrestricted Hartree-Fock energy of LiMgHF: bounds proved in Lean

## Problem

I want rigorous lower and upper bounds on the unrestricted Hartree-Fock energy of a model transition state for passing a hydrogen atom from HF to LiMg, in hartree. I mean the global infimum over 13 spin-up and 12 spin-down real orbitals, orthonormal within each spin, with no spatial symmetry imposed. The model is nonrelativistic, with no basis set. The nuclei are fixed points, and the energy includes their repulsion. The Lean file below gives their positions in bohr.

## Result

The exact value is between -307.8514 and -307.0735. The bounds differ by 0.25% of the size of the lower one.

## The claim in Lean 4

```lean
import Mathlib

open MeasureTheory

abbrev Space := EuclideanSpace ℝ (Fin 3)

/-- `N` quantum particles: their masses, their potential energy, and a condition on their wave function. -/
structure Particles (N : ℕ) where
  mass : Fin N → ℝ
  potential : (Fin N → Space) → ℝ
  Allowed : ((Fin N → Space) → ℝ) → Prop

def Particles.IsState {N : ℕ} (S : Particles N) (ψ : (Fin N → Space) → ℝ) : Prop :=
  ContDiff ℝ (⊤ : ℕ∞) ψ ∧ HasCompactSupport ψ ∧ S.Allowed ψ ∧ ∫ x, ψ x ^ 2 = 1

noncomputable def kinetic {N : ℕ} (mass : Fin N → ℝ) (ψ : (Fin N → Space) → ℝ)
    (x : Fin N → Space) : ℝ :=
  ∑ i, ∑ k, fderiv ℝ ψ x (Pi.single i (EuclideanSpace.single k 1)) ^ 2 / (2 * mass i)

noncomputable def Particles.energy {N : ℕ} (S : Particles N) (ψ : (Fin N → Space) → ℝ) : ℝ :=
  ∫ x, (kinetic S.mass ψ x + S.potential x * ψ x ^ 2)

noncomputable def Particles.groundEnergy {N : ℕ} (S : Particles N) : ℝ :=
  sInf (S.energy '' {ψ | S.IsState ψ})

/-- The Pauli principle for electrons, of which the first `up` have spin up and the rest spin down. -/
def Pauli {N : ℕ} (up : ℕ) (ψ : (Fin N → Space) → ℝ) : Prop :=
  ∀ i j : Fin N, i ≠ j → (i.val < up ↔ j.val < up) → ∀ x, ψ (x ∘ Equiv.swap i j) = -ψ x

/-- The Coulomb energy of electrons at `x`, among nuclei given as (charge, position). -/
noncomputable def coulomb {N : ℕ} (nuclei : List (ℝ × Space)) (x : Fin N → Space) : ℝ :=
  ∑ i, ((∑ j ∈ Finset.Iio i, 1 / ‖x i - x j‖) - (nuclei.map fun n => n.1 / ‖x i - n.2‖).sum)

/-- The Coulomb repulsion of the nuclei, with each pair counted once. -/
noncomputable def nuclearRepulsion : List (ℝ × Space) → ℝ
  | [] => 0
  | n :: rest => (rest.map fun m => n.1 * m.1 / ‖n.2 - m.2‖).sum + nuclearRepulsion rest

/-- `N` electrons, `up` of them with spin up, among fixed nuclei. -/
noncomputable def molecule (N up : ℕ) (nuclei : List (ℝ × Space)) : Particles N where
  mass _ := 1
  potential x := coulomb nuclei x + nuclearRepulsion nuclei
  Allowed := Pauli up

/-- The same particles, with a further condition on their wave function. -/
def Particles.restrict {N : ℕ} (S : Particles N) (P : ((Fin N → Space) → ℝ) → Prop) : Particles N :=
  { S with Allowed := fun ψ => S.Allowed ψ ∧ P ψ }

/-- The same particles, with `V` added to their potential energy. -/
def Particles.perturb {N : ℕ} (S : Particles N) (V : (Fin N → Space) → ℝ) : Particles N :=
  { S with potential := fun x => S.potential x + V x }

/-- The energy levels, by the min-max principle. They are counted from 0, with multiplicity. -/
noncomputable def Particles.level {N : ℕ} (S : Particles N) (k : ℕ) : ℝ :=
  sInf {E | ∃ ψ : Fin (k + 1) → (Fin N → Space) → ℝ, ∀ c : Fin (k + 1) → ℝ, ∑ a, c a ^ 2 = 1 →
    S.IsState (∑ a, c a • ψ a) ∧ S.energy (∑ a, c a • ψ a) ≤ E}

noncomputable def mean {N : ℕ} (f ψ : (Fin N → Space) → ℝ) : ℝ :=
  ∫ x, f x * ψ x ^ 2

/-- The value of `A` in the ground state, or its least value if there are several: the lower limit of
`A ψ` as the energy of `ψ` tends to the lowest. -/
noncomputable def Particles.groundValue {N : ℕ} (S : Particles N) (A : ((Fin N → Space) → ℝ) → ℝ) : ℝ :=
  sSup {a | ∃ ε > 0, ∀ ψ, S.IsState ψ → S.energy ψ ≤ S.groundEnergy + ε → a ≤ A ψ}

noncomputable def gradientEnergy (φ : Space → ℝ) : ℝ :=
  ∫ r, ∑ k, fderiv ℝ φ r (EuclideanSpace.single k 1) ^ 2 / 2

noncomputable def selfRepulsion (ρ : Space → ℝ) : ℝ :=
  (∫ r, ∫ r', ρ r * ρ r' / ‖r - r'‖) / 2

/-- The classical Coulomb energy of the nuclei and of electrons with the density `ρ`. -/
noncomputable def electrostatic (nuclei : List (ℝ × Space)) (ρ : Space → ℝ) : ℝ :=
  nuclearRepulsion nuclei + selfRepulsion ρ - ∫ r, (nuclei.map fun n => n.1 / ‖r - n.2‖).sum * ρ r

def AreOrbitals {n : ℕ} (φ : Fin n → Space → ℝ) : Prop :=
  (∀ i, ContDiff ℝ (⊤ : ℕ∞) (φ i) ∧ HasCompactSupport (φ i)) ∧
    ∀ i j, ∫ r, φ i r * φ j r = if i = j then 1 else 0

/-- The kinetic and exchange energy of the electrons of one spin. -/
noncomputable def oneSpin {n : ℕ} (φ : Fin n → Space → ℝ) : ℝ :=
  (∑ i, gradientEnergy (φ i)) - ∑ i, ∑ j, selfRepulsion (φ i * φ j)

/-- The energy of the Slater determinant with the spin-up orbitals `α` and the spin-down orbitals `β`. -/
noncomputable def hartreeFock {n m : ℕ} (nuclei : List (ℝ × Space)) (α : Fin n → Space → ℝ)
    (β : Fin m → Space → ℝ) : ℝ :=
  oneSpin α + oneSpin β + electrostatic nuclei fun r => (∑ i, α i r ^ 2) + ∑ i, β i r ^ 2

noncomputable def nuclei : List (ℝ × Space) :=
  [(9, !₂[0, 0, -4.49]), (1, !₂[0, 0, -2.31]), (3, !₂[0, 0, 7.03]),
   (12, !₂[0, 0, 1.802])]

noncomputable def quantity : ℝ :=
  sInf {E | ∃ (α : Fin 13 → Space → ℝ) (β : Fin 12 → Space → ℝ),
    AreOrbitals α ∧ AreOrbitals β ∧ E = hartreeFock nuclei α β}

def Claim (bound : ℝ) : Prop :=
  bound ≤ quantity
```

## Numerical facts

These assertions were checked in ball arithmetic. The proof assumes them, as the proposition `Facts` about exact real numbers, with their definitions in the namespace `Numerics`. A body of `...` stands for an array in the certificate.

```python
# Left out here: 89 repetitive lines, which define qm_gauss_derivative, qm_gauss_coefficient, qm_boys_down, qm_hermite_coulomb, qm_expansion, qm_product, qm_overlap, qm_slopes, qm_triple, qm_cell, qm_below_gaussian, qm_below_shell and more.

def sat(s: Nat) -> Nat: ...
def sdg(s: Nat) -> Nat: ...
def soff(s: Nat) -> Nat: ...
def psh(i: Nat) -> Nat: ...
def pj(i: Nat) -> Nat: ...
NP = soff(NS())
assert soff(0) == 0 and sdg(NS()) == 3
assert all(soff(s + 1) == soff(s) + sdg(s) and sdg(s) <= 5 for s in range(NS()))
assert all(psh(soff(s) + j) == s and pj(soff(s) + j) == j for s in range(NS()) for j in range(sdg(s)))
assert all(psh(i) < NS() and pj(i) < sdg(psh(i)) for i in range(NP))
def RC(a: Nat) -> Real:
    return -4.49 if a == 0 else -2.31 if a == 1 else 7.03 if a == 2 else 1.802 if a == 3 else 0
@table(NS() + 1)
def sa(s: Nat) -> Real:
    return exp(sla(s))
@table(NS() + 1)
def sb(s: Nat) -> Real:
    return 0 if s == NS() else sa(s)
@table(NS() + 1)
def sz(s: Nat) -> Real:
    return RC(sat(s))
@table(NS(), NS() + 1)
def pp(s: Nat, t: Nat) -> Real:
    return sa(s) + sb(t)
@table(NS(), NS() + 1)
def pc(s: Nat, t: Nat) -> Real:
    return (sa(s) * sz(s) + sb(t) * sz(t)) / (sa(s) + sb(t))
@table(NP, NP, 9)
def E2(i: Nat, j: Nat, v: Nat) -> Real:
    return qm_product(sa(psh(i)), sz(psh(i)), pj(i), sb(psh(j)), sz(psh(j)), pj(j), v)
@table(NS(), 7, 9)
def E1(s: Nat, j: Nat, v: Nat) -> Real:
    return qm_product(sa(s), sz(s), j, sb(NS()), sz(NS()), 0, v)
@table(6, NP, 3, 9)
def EL(m: Nat, i: Nat, k: Nat, v: Nat) -> Real:
    return ((sa(psh(i)) * (4 * real(m) + 4 * real(pj(i)) + 6) * E1(psh(i), pj(i), v) - 4 * sa(psh(i)) ** 2 * E1(psh(i), pj(i) + 2, v)
        - real(pj(i)) * (real(pj(i)) - 1) * E1(psh(i), pj(i) - 2, v)) if k == 0 else -4 * sa(psh(i)) ** 2 * E1(psh(i), pj(i), v) if k == 1 else 0)
def nrho(m: Nat, k: Nat, p: Real) -> Real:
    return (1 if m == 0 else 1 / 2) * pi * factorial(m + k) / p ** (m + k + 1)
@table(NS(), NS() + 1, NS())
def DT0(s: Nat, t: Nat, u: Nat) -> Real:
    return sqrt(pi / (pp(s, t) + sa(u))) * exp(-(pp(s, t) * sa(u) / (pp(s, t) + sa(u))) * (pc(s, t) - sz(u)) ** 2)
@table(NS(), NS() + 1, NS(), 13)
def DT(s: Nat, t: Nat, u: Nat, n: Nat) -> Real:
    return DT0(s, t, u) * qm_gauss_derivative(n, pp(s, t) * sa(u) / (pp(s, t) + sa(u)), pc(s, t) - sz(u)) if n + 2 < sdg(s) + sdg(t) + sdg(u) else 0
@table(NP, 9)
def ES(i: Nat, u: Nat) -> Real:
    return E1(psh(i), pj(i), u) * (-1) ** u
def ZH(s: Nat, t: Nat, v: Nat, i: Nat) -> Real:
    return sum(ES(i, u) * DT(s, t, psh(i), v + u) for u in range(pj(i) + 1))
@table(NP, NP, NP)
def Z3(j: Nat, l: Nat, i: Nat) -> Real:
    return sum(E2(i, j, v) * ZH(psh(i), psh(j), v, l) for v in range(pj(i) + pj(j) + 1))
@table(6, NS(), NS(), NS())
def RH(n: Nat, t: Nat, u: Nat, s: Nat) -> Real:
    return nrho(0, n, pp(s, t) + sa(u))
@table(6, 3, NP, NP)
def SM(m: Nat, k: Nat, i: Nat, j: Nat) -> Real:
    return nrho(m, k, pp(psh(i), NS()) + sa(psh(j))) * sum(E1(psh(i), pj(i), v) * ZH(psh(i), NS(), v, j) for v in range(pj(i) + 1))
@table(6, NP, NP)
def KM(m: Nat, i: Nat, j: Nat) -> Real:
    return sum(nrho(m, k, pp(psh(i), NS()) + sa(psh(j))) * sum(EL(m, i, k, v) * ZH(psh(i), NS(), v, j) for v in range(pj(i) + 3)) for k in range(2))

def EPS() -> Real: ...
def CST() -> Real: ...
def CINF() -> Real: ...
def cvec(i: Nat) -> Real: ...
def nA(m: Nat) -> Nat: ...
def xa(m: Nat, k: Nat, i: Nat) -> Real: ...
def nO(u: Nat, o: Nat) -> Nat: ...
def nT(m: Nat) -> Nat: ...
def bat(b: Nat) -> Nat: ...
def bel(b: Nat) -> Nat: ...
def brc(b: Nat, s: Nat) -> Real: ...
def gco(o: Nat, j: Nat, b: Nat) -> Real: ...
def vnuc(s: Nat) -> Real: ...
def vhar(i: Nat) -> Real: ...
def rco(b: Nat, s: Nat) -> Real:
    return brc(b, s) if sat(s) == bat(b) and bel(b) < sdg(s) else 0
def shc(l: Nat, m: Nat, k: Nat) -> Real:
    return (-1 / 4) ** k * factorial(m) * factorial(l - m) / (factorial(k) * factorial(m + k) * factorial(l - m - 2 * k))
@table(5, nT(0), 3, NP)
def eco(m: Nat, b: Nat, k: Nat, i: Nat) -> Real:
    return shc(bel(b), m, k) * rco(b, psh(i)) if pj(i) + 2 * k + m == bel(b) else 0
def gcm(o: Nat, j: Nat, b: Nat) -> Real:
    return gco(o, j, b) if bel(b) < 2 else 0
@table(2, 16, NP)
def phi(o: Nat, j: Nat, i: Nat) -> Real:
    return sum(gcm(o, j, b) * eco(o, b, 0, i) for b in range(nT(0)))
@table(NP)
def vtot(i: Nat) -> Real:
    return vhar(i) - (vnuc(psh(i)) if pj(i) == 0 else 0)

def NQ() -> Nat: ...
def qpr(n: Nat) -> Nat: ...
def qix(p: Nat) -> Nat: ...
def qlv(n: Nat) -> Nat: ...
def NE() -> Nat: ...
def ecl(e: Nat) -> Nat: ...
def exx(e: Nat) -> Nat: ...
def eof(m: Nat) -> Nat: ...
def ego(e: Nat) -> Nat: ...
def erk(m: Nat, x: Nat) -> Nat: ...
NX = NS() * (NS() + 1) * 27
@table(NS() * (NS() + 1))
def qp(p: Nat) -> Real:
    return pp(p // (NS() + 1), p % (NS() + 1))
@table(NS() * (NS() + 1))
def qc(p: Nat) -> Real:
    return pc(p // (NS() + 1), p % (NS() + 1))
def trow(k: Nat, lo: Nat, t: Nat) -> Nat:
    return lo if k == 0 else trow(k - 1, lo + 2 ** (k - 1) if (lo + 2 ** (k - 1)) * (lo + 2 ** (k - 1) + 1) // 2 <= t else lo, t)
NQ2 = NQ() * (NQ() + 1) // 2
@table(NQ2)
def tA(t: Nat) -> Nat:
    return trow(13, 0, t)
@table(NQ2)
def tB(t: Nat) -> Nat:
    return t - tA(t) * (tA(t) + 1) // 2
def qal(p: Nat, q: Nat) -> Real:
    return qp(p) * qp(q) / (qp(p) + qp(q))
def qpre(p: Nat, q: Nat) -> Real:
    return 2 * pi ** 2 * sqrt(pi / (qp(p) + qp(q))) / (qp(p) * qp(q))
def tL(t: Nat) -> Nat:
    return (qlv(tA(t)) + qlv(tB(t))) // 2
@table(NQ2)
def tX(t: Nat) -> Real:
    return qal(qpr(tA(t)), qpr(tB(t))) * (qc(qpr(tA(t))) - qc(qpr(tB(t)))) ** 2
@table(NQ2)
def tE(t: Nat) -> Real:
    return exp(-tX(t))
@table(NQ2)
def tT(t: Nat) -> Real:
    return boys(tL(t), tX(t))
@table(NQ2)
def tP(t: Nat) -> Real:
    return qpre(qpr(tA(t)), qpr(tB(t)))
@table(NQ2, 23)
def BT(t: Nat, n: Nat) -> Real:
    return tP(t) * ((-2 * qal(qpr(tA(t)), qpr(tB(t)))) ** n * qm_boys_down(n, tL(t) - n, tX(t), tE(t), tT(t))) if n <= tL(t) else 0
@table(NS() * (NS() + 1), 26)
def BD(p: Nat, n: Nat) -> Real:
    return qpre(p, p) * ((-2 * qal(p, p)) ** n * (1 / (2 * real(n) + 1)))
def BA(p: Nat, q: Nat, n: Nat) -> Real:
    t = qix(p) * (qix(p) + 1) // 2 + qix(q)
    return BD(p, n) if p == q else BT(t, n) if qpr(tA(t)) == p and qpr(tB(t)) == q and n <= tL(t) else qpre(p, q) * ((-2 * qal(p, q)) ** n * boys(n, qal(p, q) * (qc(p) - qc(q)) ** 2))
@table(6, NS() * (NS() + 1), 3, 3)
def nlag(m: Nat, p: Nat, k: Nat, i: Nat) -> Real:
    return choose(k, i) * prod(real(m + i + j + 1) for j in range(k - i)) / (qp(p) ** k * (4 * qp(p)) ** i * (-2 * qp(p)) ** m)
@table(6, 5)
def ngam(m: Nat, k: Nat) -> Real:
    return (1 if m == 0 else 1 / 2) * factorial(m + k) * (-2) ** m * real(2) ** k
@table(17, 9)
def GC(v: Nat, i: Nat) -> Real:
    return qm_gauss_coefficient(v, v - i, 1)
def RZ(p: Nat, q: Nat, n: Nat, v: Nat, d: Real) -> Real:
    return sum(GC(v, i) * d ** (v - 2 * i) * BA(p, q, n + (v - i)) for i in range(v // 2 + 1))
def Gf(m: Nat, x: Nat, y: Nat) -> Real:
    d = qc(x // 27) - qc(y // 27)
    g = sum(nlag(m, x // 27, x % 27 // 9, i) * sum(nlag(m, y // 27, y % 27 // 9, j) * ngam(m, i + j) * RZ(x // 27, y // 27, m + (i + j), x % 27 % 9 + y % 27 % 9, d) for j in range(y % 27 // 9 + 1)) for i in range(x % 27 // 9 + 1))
    return g if y % 27 % 9 % 2 == 0 else -g
@table(6, NX)
def nrm(m: Nat, x: Nat) -> Real:
    return sqrt(Gf(m, x, x))
def erow(k: Nat, lo: Nat, hi: Nat, t: Nat) -> Nat:
    return lo if k == 0 else erow(k - 1, (lo + hi) // 2, hi, t) if ego((lo + hi) // 2) <= t else erow(k - 1, lo, (lo + hi) // 2, t)
@table(ego(NE()))
def GTab(t: Nat) -> Real:
    e = erow(16, 0, NE(), t)
    return Gf(ecl(e), exx(e), exx(eof(ecl(e)) + (t - ego(e))))
assert all(erow(16, 0, NE(), ego(e) + c) == e for e in range(NE()) for c in range(e + 1 - eof(ecl(e))))

def MU() -> Real: ...
def TAU() -> Real: ...
def nM(m: Nat) -> Nat: ...
def mv(m: Nat, k: Nat, i: Nat) -> Real: ...
def chi(m: Nat, a: Nat, i: Nat) -> Real: ...
def lam(m: Nat, a: Nat, b: Nat) -> Real: ...
def raw(u: Nat, o: Nat, j: Nat, i: Nat) -> Real: ...
def NJ() -> Nat: ...
def ju(J: Nat) -> Nat: ...
def jm(J: Nat) -> Nat: ...
def jt(J: Nat) -> Nat: ...
def jj(J: Nat) -> Nat: ...
def jid(u: Nat, m: Nat, t: Nat, j: Nat) -> Nat: ...
def fit(J: Nat, a: Nat, i: Nat) -> Real: ...
def vup(i: Nat) -> Real: ...
def npi(w: Nat, a: Nat) -> Nat: ...
def NG() -> Nat: ...
def NF() -> Nat: ...
def gf(K: Nat) -> Nat: ...
def fK(f: Nat) -> Nat: ...
def glen(K: Nat) -> Nat: ...
def GLEN() -> Nat: ...
def gle(K: Nat, q: Nat) -> Nat: ...
def gpo(K: Nat, e: Nat) -> Nat: ...
def nN(u: Nat, o: Nat) -> Nat:
    return nO(0 if u < 2 else u, o)
@table(2, 2, 9, NP)
def SR(u: Nat, o: Nat, j: Nat, l: Nat) -> Real:
    return sum(raw(u, o, j, i) * SM(o, 0, i, l) for i in range(NP))
@table(2, 2, 9, NP)
def GS(u: Nat, o: Nat, j: Nat, i: Nat) -> Real:
    return (raw(u, o, j, i) - sum(sum(GS(u, o, k, l) * SR(u, o, j, l) for l in range(NP)) * GS(u, o, k, i) for k in range(j))) / sqrt(
        sum(raw(u, o, j, l) * SR(u, o, j, l) for l in range(NP)) - sum(sum(GS(u, o, k, l) * SR(u, o, j, l) for l in range(NP)) ** 2 for k in range(j)))
assert all(0 < sum(raw(u, o, j, l) * SR(u, o, j, l) for l in range(NP)) - sum(sum(GS(u, o, k, l) * SR(u, o, j, l) for l in range(NP)) ** 2 for k in range(j)) for u in range(2) for o in range(2) for j in range(nO(u + 2, o)))
@table(4, 2, 16, NP)
def orb(u: Nat, o: Nat, j: Nat, i: Nat) -> Real:
    return phi(o, j, i) if u < 2 else GS(u - 2, o, j, i) if j < 9 else 0
def nX(u: Nat, m: Nat) -> Nat:
    return nT(m) if u == 0 else nN(u, m)
def vx(u: Nat, m: Nat, a: Nat, i: Nat) -> Real:
    return chi(m, a, i) if u == 0 else orb(u, m, a, i)
def jq(J: Nat) -> Nat:
    return jm(J) if jt(J) == 0 else jm(J) + 1 if jt(J) == 1 else jm(J) - 1
assert all(jid(u, m, t, j) < NJ() and ju(jid(u, m, t, j)) == u and jm(jid(u, m, t, j)) == m and jt(jid(u, m, t, j)) == t and jj(jid(u, m, t, j)) == j and (0 < u or jid(u, m, t, j) + 7 < NG())
    for u in range(4) for m in range(5 if u == 0 else 2) for t in range(3) for j in range(nN(u, (t + 1) // 2)))
assert all((pj(i) + jm(J) < sdg(psh(i)) or vx(ju(J), jm(J), a, i) == 0) and (pj(i) + min(jq(J), 4) < sdg(psh(i)) or fit(J, a, i) == 0) for J in range(NJ()) for a in range(nX(ju(J), jm(J))) for i in range(NP))
@table(NJ(), NP)
def JO(J: Nat, i: Nat) -> Real:
    return orb(ju(J), (jt(J) + 1) // 2, jj(J), i)
@table(NP, NP, NJ())
def OO(j: Nat, l: Nat, J: Nat) -> Real:
    n = jq(J) + jt(J) // 2
    return (1 if jq(J) == 0 else 1 / 2) * sum(JO(J, i) * Z3(j, l, i) * RH(n, psh(j), psh(l), psh(i)) for i in range(NP)) if pj(j) + jm(J) < sdg(psh(j)) and pj(l) + min(jq(J), 4) < sdg(psh(l)) else 0
@table(NJ(), NP, NP)
def OT(J: Nat, l: Nat, j: Nat) -> Real:
    return OO(j, l, J)
@table(NJ(), nT(0), NP)
def OX(J: Nat, a: Nat, l: Nat) -> Real:
    return 2 * sum(vx(ju(J), jm(J), a, j) * OT(J, l, j) for j in range(NP)) - sum(fit(J, a, i) * KM(jq(J), i, l) for i in range(NP)) if a < nX(ju(J), jm(J)) else 0
def FK(J: Nat, a: Nat, b: Nat) -> Real:
    return sum(fit(J, b, l) * OX(J, a, l) for l in range(NP))
def ntw(m: Nat, t: Nat) -> Real:
    return 1 if t == 0 else (2 if t == 1 else real(0)) if m == 0 else 1 / 4 if m == 1 and t == 2 else 1 / 2
def ntc(m: Nat, t: Nat) -> Real:
    return 1 if t == 0 else (1 if t == 1 else real(0)) if m == 0 else 1 / 2
def nPm(m: Nat) -> Nat:
    return nO(0, m) if m < 2 else 0
def nAm(m: Nat) -> Nat:
    return nA(m) if m < 3 else 0
@table(3, nA(0), NP)
def XP(m: Nat, k: Nat, l: Nat) -> Real:
    return EPS() / 2 * sum(xa(m, k, i) * KM(m, i, l) for i in range(NP)) + CST() * sum(xa(m, k, i) * SM(m, 0, i, l) for i in range(NP))
@table(2, 16, NP)
def FP(m: Nat, k: Nat, l: Nat) -> Real:
    return sum(phi(m, k, i) * SM(m, 0, i, l) for i in range(NP))
@table(5, nM(0), NP)
def MP(m: Nat, k: Nat, l: Nat) -> Real:
    return sum(mv(m, k, i) * SM(m, 0, i, l) for i in range(NP))
def pots(w: Nat, i: Nat) -> Real:
    return vtot(i) if w == 0 else cvec(i) if w == 1 else vup(i)
@table(3, 5, NP, NP)
def VM(w: Nat, m: Nat, j: Nat, l: Nat) -> Real:
    return (1 if m == 0 else 1 / 2) * sum(pots(w, i) * Z3(j, l, i) * RH(m, psh(j), psh(l), psh(i)) for i in range(NP))
@table(5, nT(0), 16)
def cP(m: Nat, a: Nat, k: Nat) -> Real:
    return sum(chi(m, a, l) * FP(m, k, l) for l in range(NP)) if k < nPm(m) else 0
@table(3, 5, nT(0), NP)
def dch(z: Nat, m: Nat, a: Nat, i: Nat) -> Real:
    return chi(m, a, i) - z * sum(cP(m, a, k) * phi(m, k, i) for k in range(nPm(m)))
@table(3, 5, nT(0), nA(0))
def cX(z: Nat, m: Nat, a: Nat, k: Nat) -> Real:
    return sum(dch(z, m, a, l) * XP(m, k, l) for l in range(NP)) if k < nAm(m) else 0
@table(5, nT(0), nM(0))
def cM(m: Nat, a: Nat, k: Nat) -> Real:
    return sum(chi(m, a, l) * MP(m, k, l) for l in range(NP))
@table(3, 5, nT(0), NP)
def RS(z: Nat, m: Nat, a: Nat, i: Nat) -> Real:
    return sum(cM(m, a, k) * mv(m, k, i) for k in range(nM(m))) - MU() * chi(m, a, i) - CINF() * dch(z, m, a, i) + CST() * sum(cX(z, m, a, k) * xa(m, k, i) for k in range(nAm(m)))
@table(3, 5, nT(0), NP)
def RL(z: Nat, m: Nat, a: Nat, i: Nat) -> Real:
    return TAU() / 2 * chi(m, a, i) - EPS() / 2 * dch(z, m, a, i) + EPS() / 2 * sum(cX(z, m, a, k) * xa(m, k, i) for k in range(nAm(m)))
@table(5, nT(0), NP)
def RP(m: Nat, a: Nat, l: Nat) -> Real:
    return (sum(RS(2, m, a, i) * SM(m, 0, i, l) for i in range(NP)) + sum(RL(2, m, a, i) * KM(m, i, l) for i in range(NP))
        + sum(chi(m, a, j) * VM(0, m, j, l) for j in range(NP)) - sum(dch(2, m, a, j) * VM(1, m, j, l) for j in range(NP)))
def EXC(m: Nat, a: Nat, t: Nat, i: Nat, l: Nat) -> Real:
    return 4 * pi * ntc(m, t) * sum(phi((t + 1) // 2, j, i) * fit(jid(0, m, t, j), a, l) for j in range(nO(0, (t + 1) // 2)))
@table(5, nT(0), 2, NP, NP)
def RCo(m: Nat, a: Nat, k: Nat, i: Nat, l: Nat) -> Real:
    return ((vtot(i) * chi(m, a, l) - cvec(i) * dch(1, m, a, l) - EXC(m, a, 0, i, l) - EXC(m, a, 2, i, l)) if k == 0 else 0 - EXC(m, a, 1, i, l)) if a < nT(m) else 0
@table(5, nT(0), 3, NP)
def RSo(m: Nat, a: Nat, k: Nat, i: Nat) -> Real:
    return (RS(1, m, a, i) if k == 0 else 0) - sum(lam(m, a, b) * eco(m, b, k, i) for b in range(nT(0)))
@table(2, NP, NP)
def UC(k: Nat, i: Nat, l: Nat) -> Real:
    return sum(sum(orb(u + 2, k, j, i) * orb(u + 2, k, j, l) for j in range(nO(u + 2, k))) for u in range(2))
def ZN(a: Nat) -> Real:
    return 9 if a == 0 else 1 if a == 1 else 3 if a == 2 else real(12)
def nz(w: Nat, a: Nat) -> Real:
    return ZN(a) * (sa(psh(npi(w, a))) * sqrt(sa(psh(npi(w, a)))) / (pi * sqrt(pi)))
assert all(npi(w, a) < NP and pj(npi(w, a)) == 0 and sat(psh(npi(w, a))) == a for w in range(2) for a in range(4))
@table(NG())
def gq(K: Nat) -> Nat:
    return K if K < 5 else 0 if K < 7 else jq(K - 7)
def gn(K: Nat) -> Nat:
    return nT(K) if K < 5 else 1 if K < 7 else nT(jm(K - 7))
@table(NG())
def gk0(K: Nat) -> Nat:
    return 0 if K < 7 else jt(K - 7) // 2
@table(NG())
def gk1(K: Nat) -> Nat:
    return 2 if K < 7 else jt(K - 7) // 2 + 1
def gC(K: Nat, a: Nat, k: Nat, i: Nat, l: Nat) -> Real:
    return RCo(K, a, k, i, l) if K < 5 else UC(k, i, l) if K < 7 else phi((jt(K - 7) + 1) // 2, jj(K - 7), i) * chi(jm(K - 7), a, l)
def gS(K: Nat, a: Nat, k: Nat, i: Nat) -> Real:
    return RSo(K, a, k, i) if K < 5 else 0 - sum(nz(0, b) * (1 if i == npi(0, b) else real(0)) for b in range(4)) if K == 5 and k == 0 else 0
def gL(K: Nat, a: Nat, i: Nat) -> Real:
    return RL(1, K, a, i) if K < 5 else 0 - 1 / (4 * pi) * vup(i) if K == 5 else 0 if K == 6 else 0 - fit(K - 7, a, i)
def hcs(K: Nat, a: Nat, s: Nat, t: Nat, k: Nat, v: Nat) -> Real:
    return sum(gS(K, a, k, soff(s) + j) * E1(s, j, v) + gL(K, a, soff(s) + j) * EL(gq(K), soff(s) + j, k, v) for j in range(sdg(s))) if t == NS() else sum(
        0 if j + l < v else (gC(K, a, k, soff(s) + j, soff(t) + l) + gC(K, a, k, soff(t) + l, soff(s) + j) if t < s else gC(K, a, k, soff(s) + j, soff(t) + l)) * E2(soff(s) + j, soff(t) + l, v)
        for j in range(sdg(s)) for l in range(sdg(t))) if t <= s and gk0(K) <= k and k < gk1(K) and v + 1 < sdg(s) + sdg(t) else 0
def hc(K: Nat, a: Nat, x: Nat) -> Real:
    return hcs(K, a, x // 27 // (NS() + 1), x // 27 % (NS() + 1), x % 27 // 9, x % 27 % 9)
assert all(fK(gf(K) + a) == K for K in range(NG()) for a in range(gn(K)))
assert all(exx(gle(K, q)) < NX and gpo(K, erk(gq(K), exx(gle(K, q)))) == q and gle(K, q) < NE() and ecl(gle(K, q)) == gq(K) and eof(gq(K)) <= gle(K, q) and all(gle(K, r) <= gle(K, q) for r in range(q)) for K in range(NG()) for q in range(glen(K)))
def drt(K: Nat, a: Nat, x: Nat) -> Real:
    return 0 if gpo(K, erk(gq(K), x)) < glen(K) and exx(gle(K, gpo(K, erk(gq(K), x)))) == x else abs(hc(K, a, x)) * nrm(gq(K), x)
@table(NF())
def DR(f: Nat) -> Real:
    return sum(0 if p // (NS() + 1) < p % (NS() + 1) and p % (NS() + 1) < NS() else sum(drt(fK(f), f - gf(fK(f)), 27 * p + r) for r in range(27)) for p in range(NS() * (NS() + 1)))
@table(NF(), GLEN())
def HT(f: Nat, q: Nat) -> Real:
    return hc(fK(f), f - gf(fK(f)), exx(gle(fK(f), q))) if q < glen(fK(f)) else 0
@table(NF(), GLEN())
def YT(f: Nat, q: Nat) -> Real:
    K = fK(f)
    o = eof(gq(K))
    e = ego(gle(K, q))
    return GTab(e + (gle(K, q) - o)) * HT(f, q) + 2 * sum(GTab(e + (gle(K, r) - o)) * HT(f, r) for r in range(q)) if q < glen(K) else 0
def dlw(m: Nat, a: Nat) -> Real: ...
def gw(K: Nat, a: Nat) -> Real:
    return exp(dlw(K if K < 5 else 0 if K < 7 else jm(K - 7), a))
def GG(K: Nat, a: Nat, b: Nat) -> Real:
    return 1.25 * sum(HT(gf(K) + a, q) * YT(gf(K) + b, q) for q in range(glen(K))) + (5 * sum(DR(gf(K) + c) * gw(K, c) for c in range(gn(K))) * DR(gf(K) + a) / gw(K, a) if a == b else 0)

def DEL() -> Real: ...
@table(5, nT(0), NP)
def EP(m: Nat, b: Nat, l: Nat) -> Real:
    return sum(sum(eco(m, b, k, i) * SM(m, k, i, l) for i in range(NP)) for k in range(3))
@table(5, nT(0), nT(0))
def EM(m: Nat, b: Nat, a: Nat) -> Real:
    return sum(chi(m, a, l) * EP(m, b, l) for l in range(NP))
assert all(psd(nT(m), lambda a, c: sum(EM(m, b, a) * EM(m, b, c) for b in range(nT(m))) - (1e-18 if a == c else 0)) and nT(m) <= nT(0) and all(b < nT(m) or bel(b) < m for b in range(nT(0))) for m in range(5))
def TKS() -> Real: ...
@table(5, nT(0), nT(0))
def FIN(m: Nat, a: Nat, b: Nat) -> Real:
    return (sum(chi(m, b, l) * RP(m, a, l) for l in range(NP)) - sum(ntw(m, t) * (4 * pi * FK(jid(0, m, t, j), a, b) + (1 + 1 / TKS()) * GG(jid(0, m, t, j) + 7, a, b)) for t in range(3) for j in range(nO(0, (t + 1) // 2)))
        - 1 / (4 * pi * DEL()) * GG(m, a, b)) if a < nT(m) and b < nT(m) else 0
assert all(psd(nT(m), lambda a, b: FIN(m, a, b)) for m in range(5))
assert 0 < DEL() and 0 < TKS() and 7 <= NG()

def NR() -> Nat: ...
def rg(i: Nat) -> Real: ...
def NWT() -> Nat: ...
def wal(a: Nat, k: Nat) -> Real: ...
def wkn(k: Nat) -> Real: ...
def wfl(a: Nat) -> Real: ...
def kap(a: Nat) -> Real: ...
def nk(a: Nat, l: Nat) -> Nat: ...
def bix(a: Nat, l: Nat, k: Nat) -> Nat: ...
def glw(b: Nat) -> Real: ...
def gla(b: Nat) -> Real: ...
def WTOT() -> Real: ...
def TK() -> Real: ...
def rcap(a: Nat, i: Nat) -> Real: ...
def rth(a: Nat, i: Nat) -> Real: ...
assert 0 < NR() and 0 < rg(0) and rg(0) <= 1 and 1 <= rg(NR()) and 0 < TK() and all(rg(i) < rg(i + 1) for i in range(NR()))
assert all(sat(psh(i)) < 4 or vtot(i) - cvec(i) == 0 for i in range(NP))
assert all(psd(nT(0), lambda b, c: (exp(glw(b)) if b == c else 0) - sum(gcm(o, j, b) * gcm(o, j, c) for j in range(nO(0, o)))) for o in range(2))
@table(20 + nT(0), NS())
def fco(f: Nat, s: Nat) -> Real:
    return ((vtot(soff(s) + f % 5) - cvec(soff(s) + f % 5)) if sat(s) == f // 5 and f % 5 < sdg(s) else 0) if f < 20 else rco(f - 20, s)
@table(NS(), NR() + 1)
def rex(s: Nat, i: Nat) -> Real:
    return exp(-sa(s) * rg(i) ** 2)
@table(20 + nT(0), NR())
def fcv(f: Nat, i: Nat) -> Real:
    return sum(abs(fco(f, s)) * sa(s) ** 2 * rex(s, i) for s in range(NS())) * (rg(i + 1) ** 2 - rg(i) ** 2) ** 2 / 8
@table(20 + nT(0), NR() + 1)
def fva(f: Nat, i: Nat) -> Real:
    return sum(fco(f, s) * rex(s, i) for s in range(NS()))
@table(20 + nT(0), NR())
def flo(f: Nat, i: Nat) -> Real:
    return min(fva(f, i), fva(f, i + 1)) - fcv(f, i)
@table(20 + nT(0), NR())
def fhi(f: Nat, i: Nat) -> Real:
    return max(fva(f, i), fva(f, i + 1)) + fcv(f, i)
# Bounds r^n |f(r)| on cell i, inside the mesh (i = NR) or outside it (i = NR + 1).
def fab(f: Nat, n: Nat, i: Nat) -> Real:
    return rg(i + 1) ** n * max(fhi(f, i), -flo(f, i)) if i < NR() else sum(abs(fco(f, s)) * (rg(0) ** n if i == NR() else factorial(n) * (2 / sa(s)) ** n * exp(-sa(s) / 2 * rg(NR()) ** 2)) for s in range(NS()))
@table(4, NR() + 2)
def vlo(a: Nat, i: Nat) -> Real:
    return kap(a) + (flo(5 * a, i) if i < NR() else -fab(5 * a, 0, i)) - sum(fab(5 * a + (j + 1), j + 1, i) for j in range(4)) - TK() * sum(
        exp(glw(b)) * (pi / 2 / exp(gla(b))) * (exp(gla(b)) * fab(20 + b, bel(b), i) + fab(20 + b, bel(b) + 2, i)) ** 2 if bat(b) == a and bel(b) < 2 else 0 for b in range(nT(0)))
def wtm(a: Nat, k: Nat, r: Real) -> Real:
    return wal(a, k) * (wkn(k + 1) - max(wkn(k), min(wkn(k + 1), r)))
@table(4, NR())
def wlo(a: Nat, i: Nat) -> Real:
    return max(0, wfl(a) + sum(min(wtm(a, k, rg(i)), wtm(a, k, rg(i + 1))) for k in range(NWT())))
def rP(a: Nat, i: Nat) -> Real:
    return wlo(a, i) * rg(i) ** 2 / 2
def rQ(a: Nat, l: Nat, i: Nat) -> Real:
    return min(rcap(a, i), wlo(a, i) * (real(l) * (real(l) + 1)) / 2 + 0.00002 + min(rg(i) ** 2 * vlo(a, i), rg(i + 1) ** 2 * vlo(a, i)))
@table(4, 6, 12, NR())
def rB(a: Nat, l: Nat, k: Nat, i: Nat) -> Real:
    return (rg(i) ** (l + 2) + rg(i + 1) ** (l + 2)) / 2 * ((flo(20 + bix(a, l, k), i) + fhi(20 + bix(a, l, k), i)) / 2)
def re(a: Nat, l: Nat, k: Nat, i: Nat) -> Real:
    return (rg(i + 1) ** (l + 2) - rg(i) ** (l + 2)) / 2 * abs((flo(20 + bix(a, l, k), i) + fhi(20 + bix(a, l, k), i)) / 2) + rg(i + 1) ** (l + 2) * ((fhi(20 + bix(a, l, k), i) - flo(20 + bix(a, l, k), i)) / 2)
def rD(a: Nat, l: Nat, i: Nat) -> Real:
    return rP(a, i) / (rg(i + 1) - rg(i)) - (100 * abs(rQ(a, l, i) - nk(a, l) * rth(a, i)) + real(nk(a, l)) * 1000 * rth(a, i)) * (rg(i + 1) - rg(i))
@table(4, 6, 12)
def rE(a: Nat, l: Nat, k: Nat) -> Real:
    return 1e-11 + sum((rg(i + 1) - rg(i)) * (re(a, l, k, i) ** 2 + rB(a, l, k, i) ** 2 / 1000) / rth(a, i) for i in range(NR()))
assert all(all(0 < rth(a, i) and 0 < rD(a, l, i) for i in range(NR())) and psd(NR() + 1, lambda i, j:
    ((rD(a, l, i) + (rg(i + 1) - rg(i)) * (rQ(a, l, i) - nk(a, l) * rth(a, i) - abs(rQ(a, l, i) - nk(a, l) * rth(a, i)) / 99) if j == i else -2 * rD(a, l, i) if j == i + 1 else 0) if i < NR() else 0)
    + ((0 if i == 0 else rD(a, l, i - 1)) if i == j else 0)
    + ((rg(i + 1) - rg(i)) * (rg(j + 1) - rg(j)) * sum(rB(a, l, k, i) * rB(a, l, k, j) / rE(a, l, k) for k in range(nk(a, l))) if i < NR() and j < NR() else 0)) for a in range(4) for l in range(6))
assert all(nk(a, 5) == 0 and 0 <= vlo(a, NR() + 1) and rg(0) ** 2 * abs(vlo(a, NR())) <= 0.000008 for a in range(4))
assert all(nk(a, l) <= 12 and all(bix(a, l, k) < nT(0) and bat(bix(a, l, k)) == a and bel(bix(a, l, k)) == l and all(
    fab(20 + bix(a, l, k), l + 2, NR() + i) + fab(20 + bix(a, l, k), l + 3, NR() + i) <= 1e-9 for i in range(2)) for k in range(nk(a, l))) for a in range(4) for l in range(6))
assert all(bat(b) < 4 for b in range(nT(0)))
def wcell(a: Nat, r: Real, R: Real) -> Real:
    return max(0, wfl(a) + sum(max(wtm(a, k, r), wtm(a, k, R)) for k in range(NWT())))
def NWR() -> Nat: ...
def NWZ() -> Nat: ...
def wgs(i: Nat) -> Real: ...
def wgz(i: Nat) -> Real: ...
assert all(sum(wcell(a, sqrt(wgs(i) + max(0, max(wgz(j) - RC(a), RC(a) - wgz(j + 1))) ** 2), sqrt(wgs(i + 1) + max(wgz(j + 1) - RC(a), RC(a) - wgz(j)) ** 2)) for a in range(4)) <= WTOT() for i in range(NWR()) for j in range(NWZ()))
assert 0 < NWR() and 0 < NWZ() and wgs(0) <= 0 and 1600 <= wgs(NWR()) and wgz(0) <= -50 and 50 <= wgz(NWZ()) and sum(max(0, wfl(a)) for a in range(4)) <= WTOT() and all(wkn(k) <= wkn(k + 1) and wkn(k + 1) <= 40 for k in range(NWT()))

def NMS() -> Nat: ...
def mg(i: Nat) -> Real: ...
def neta(a: Nat) -> Real: ...
def nlow(a: Nat) -> Real: ...
def MU0() -> Real: ...
def NPo(a: Nat, r: Real, R: Real, k: Nat) -> Real:
    return qm_below_poles(neta(a), -ZN(a), 8, r, R, k) + qm_below_soft(ZN(a), sqrt(sa(psh(npi(0, a)))), 8, r, R, k) + sum(qm_below_gaussian(vnuc(s) if sat(s) == a else 0, sa(s), 8, r, R, k) for s in range(NS()))
assert 0 < NMS() and mg(0) == 0 and mg(NMS()) == 0 and all(0 < sdg(s) and (sat(s) < 4 or vnuc(s) == 0) for s in range(NS()))
assert all(0 < neta(a) and all(-nlow(a) <= NPo(a, mg(i), mg(i + 1), 0) + sum(min(0, NPo(a, mg(i), mg(i + 1), k + 1)) for k in range(8)) for i in range(NMS())) for a in range(4))
assert (TK() == 1 + TKS() and WTOT() + 0.00064 + 2 * DEL() <= TAU() - EPS() and sum(kap(a) for a in range(4)) <= -MU() - CINF()
    and TAU() + 8 * sum(neta(a) for a in range(4)) <= 1 and MU0() + sum(nlow(a) for a in range(4)) <= MU())
assert nO(2, 0) + nO(2, 1) + nO(2, 1) == 13 and nO(3, 0) + nO(3, 1) + nO(3, 1) == 12 and nO(2, 0) <= 9 and nO(3, 0) <= 9
def XL(u: Nat) -> Real:
    return sum(ntw((c + 1) // 2, t) * (4 * pi * FK(jid(u, (c + 1) // 2, t, j), a, a)) for c in range(3) for a in range(nN(u, (c + 1) // 2)) for t in range(3) for j in range(nN(u, (t + 1) // 2)))
def AJK(m: Nat, j: Nat, k: Nat) -> Real:
    return (EPS() / 2 * sum(phi(m, k, l) * sum(phi(m, j, i) * KM(m, i, l) for i in range(NP)) for l in range(NP)) + CINF() * sum(phi(m, k, l) * FP(m, j, l) for l in range(NP))
        + sum(phi(m, k, l) * sum(phi(m, j, i) * VM(1, m, i, l) for i in range(NP)) for l in range(NP))
        - sum(sum(phi(m, j, l) * XP(m, a, l) for l in range(NP)) * sum(phi(m, k, l) * XP(m, a, l) for l in range(NP)) for a in range(nAm(m))))
AA = sum(AJK((c + 1) // 2, j, k) * sum(phi((c + 1) // 2, k, l) * FP((c + 1) // 2, j, l) for l in range(NP)) for c in range(3) for j in range(nO(0, (c + 1) // 2)) for k in range(nO(0, (c + 1) // 2)))
TRM = sum(mv((c + 1) // 2, k, l) * MP((c + 1) // 2, k, l) for c in range(9) for k in range(nM((c + 1) // 2)) for l in range(NP))
def nxx(w: Nat, a: Nat) -> Nat:
    return ((NS() + 1) * psh(npi(w, a)) + NS()) * 27
def vhs(w: Nat, i: Nat) -> Real:
    return vhar(i) if w == 0 else vup(i)
def DSS(w: Nat) -> Real:
    return (sum(nz(0, a) * sum(nz(0, b) * Gf(0, nxx(0, a), nxx(0, b)) for b in range(4)) for a in range(4)) + 2 * sum(nz(0, a) * sum(vhs(w, l) * SM(0, 0, npi(0, a), l) for l in range(NP)) for a in range(4))
        + 1 / (4 * pi) * sum(vhs(w, l) * sum(vhs(w, i) * KM(0, i, l) for i in range(NP)) for l in range(NP)))
def DRN(w: Nat) -> Real:
    return sum(hc(6, 0, x) * sum(nz(w, a) * Gf(0, x, nxx(w, a)) for a in range(4)) if x // 27 % (NS() + 1) == NS() or (
        x // 27 % (NS() + 1) <= x // 27 // (NS() + 1) and x % 27 // 9 < 2 and x % 27 % 9 + 1 < sdg(x // 27 // (NS() + 1)) + sdg(x // 27 % (NS() + 1))) else 0 for x in range(NX))
def OBS(u: Nat, w: Nat) -> Real:
    return sum(orb(u, (c + 1) // 2, j, l) * sum(orb(u, (c + 1) // 2, j, i) * (KM((c + 1) // 2, i, l) if w == 0 else VM(2, (c + 1) // 2, i, l)) for i in range(NP)) for c in range(3) for j in range(nN(u, (c + 1) // 2)) for l in range(NP))
ENN = 9 / 2.18 + 27 / 11.52 + 108 / 6.292 + 3 / 9.34 + 12 / 4.112 + 36 / 5.228
LOWER = show(ENN - DSS(0) / 2 + 25 * MU0() - 2 * TRM + XL(1) - 2 * AA)
UPPER = show(ENN + (OBS(2, 0) + OBS(3, 0) - XL(2) - XL(3) + GG(5, 0, 0) - DSS(1)) / 2 + OBS(2, 1) + OBS(3, 1) + DRN(0) - DRN(1))

def IE(n: Nat, k: Real, a: Real) -> Real:
    return exp(k ** 2 / (4 * a)) * (sqrt(pi) / 2 * (1 - erf(k / (2 * sqrt(a))))) / sqrt(a) if n == 0 else (
        (1 if n == 1 else real(n - 1) * IE(n - 2, k, a)) - k * IE(n - 1, k, a)) / (2 * a)
def dabs(n: Nat, p: Real, x: Real) -> Real:
    return 1 if n == 0 else 2 * p * (x * dabs(n - 1, p, x) + real(n - 1) * dabs(n - 2, p, x))
def hsv(a: Real, l: Nat, p: Real, x: Real) -> Real:
    return sum(qm_expansion(l, 0, u, 1 / (2 * a), 0, 0) * qm_gauss_derivative(u, p, x) for u in range(l + 1)) * exp(-p * x ** 2)
def hse(a: Real, l: Nat, p: Real, A: Real, x: Real, y: Real) -> Real:
    return sum(abs(qm_expansion(l, 0, u, 1 / (2 * a), 0, 0)) * dabs(u + 2, p, max(y - A, A - x)) for u in range(l + 1)) * exp(-p * max(0, max(x - A, A - y)) ** 2) * (y - x) ** 2 / 8
def perr(x: Real, y: Real, e: Real, u: Real, v: Real, f: Real) -> Real:
    return e * (max(abs(u), abs(v)) + f) + max(abs(x), abs(y)) * f
def bup(n: Nat, x: Real, e: Real, f: Real) -> Real:
    return f if n == 0 else ((2 * real(n - 1) + 1) * bup(n - 1, x, e, f) - e) / (2 * x)

def nU(m: Nat) -> Nat: ...
def ubi(m: Nat, l: Nat) -> Nat: ...
def uof(c: Nat) -> Nat: ...
def bch(b: Nat) -> Nat: ...
def blo(b: Nat) -> Nat: ...
def bsl(b: Nat) -> Nat: ...
def NUS() -> Nat: ...
def ush(s: Nat) -> Nat: ...
def bld(b: Nat) -> Real: ...
def NLV() -> Nat: ...
def lvk(L: Nat) -> Real: ...
def lvc(L: Nat) -> Real: ...
def lvU(L: Nat, m: Nat, k: Nat, l: Nat) -> Real: ...
def lvN(L: Nat, m: Nat, i: Nat, j: Nat) -> Real: ...
def NK() -> Nat: ...
def klq(t: Nat) -> Real: ...
def kw(L: Nat, t: Nat) -> Real: ...
def NPT() -> Nat: ...
def xs(i: Nat) -> Real: ...
def xd(i: Nat) -> Nat: ...
def NIV() -> Nat: ...
def ive(I: Nat, k: Nat) -> Nat: ...
def NN() -> Nat: ...
def ndL(n: Nat) -> Nat: ...
def ndr(n: Nat) -> Nat: ...
def ndz(n: Nat) -> Nat: ...
def ndp(n: Nat) -> Real: ...
def NC() -> Nat: ...
def ceI(e: Nat) -> Nat: ...
def ceJ(e: Nat) -> Nat: ...
def cek(e: Nat) -> Nat: ...
def ceL(e: Nat) -> Nat: ...
def ceh(e: Nat) -> Real: ...
def cend(e: Nat, i: Nat, j: Nat) -> Nat: ...
def NW() -> Nat: ...
def wsh(P: Nat, k: Nat) -> Nat: ...
def wof(P: Nat) -> Nat: ...
def NBN() -> Nat: ...
def bnP(i: Nat) -> Nat: ...
def NRI() -> Nat: ...
def rif(r: Nat, k: Nat) -> Nat: ...
def rix(P: Nat, t: Nat, u: Nat, v: Nat) -> Nat: ...
def bpr(b: Nat, c: Nat, k: Nat) -> Nat: ...
NB = uof(5)
@table(NB)
def bp(b: Nat) -> Nat:
    return ubi((bch(b) + 1) // 2, blo(b))
@table(NB)
def bd(b: Nat) -> Real:
    return exp(bld(b))
@table(NK())
def kq(t: Nat) -> Real:
    return exp(klq(t))
assert uof(0) == 0 and all(uof(c + 1) == uof(c) + nU((c + 1) // 2) and all(bch(uof(c) + l) == c and blo(uof(c) + l) == l and ubi((c + 1) // 2, l) < NP for l in range(nU((c + 1) // 2))) for c in range(5))
assert all(bch(b) < 5 and bp(b) < NP and ush(bsl(b)) == psh(bp(b)) for b in range(NB))
@table(NLV())
def ntau(L: Nat) -> Real:
    return 1 / (1 - 1 / (2 * EPS() * lvk(L)) / 2) / 2
@table(NLV())
def nbet(L: Nat) -> Real:
    return 1 / (1 - 1 / (2 * EPS() * lvk(L))) / 2 - ntau(L)
@table(NLV())
def nyerr(L: Nat) -> Real:
    return 4 * pi * ((lvk(L) / sqrt(pi)) ** 2 / (4 * lvk(L) ** 3) + sum(kw(L, t) * (sum(kw(L, s) * IE(4, 0, kq(t) + kq(s)) for s in range(NK())) - 2 * (lvk(L) / sqrt(pi)) * IE(3, lvk(L), kq(t))) for t in range(NK())))
@table(NS(), NS(), 13)
def TI(s: Nat, t: Nat, n: Nat) -> Real:
    return sqrt(pi / (pp(s, NS()) + pp(t, NS()))) * (qm_gauss_derivative(n, pp(s, NS()) * pp(t, NS()) / (pp(s, NS()) + pp(t, NS())), pc(s, NS()) - pc(t, NS())) * exp(-(pp(s, NS()) * pp(t, NS()) / (pp(s, NS()) + pp(t, NS()))) * (pc(s, NS()) - pc(t, NS())) ** 2))
@table(3, NP, NP)
def LM(m: Nat, i: Nat, j: Nat) -> Real:
    return sum(sum(EL(m, i, k, v) * sum(EL(m, j, l, u) * (nrho(m, k + l, pp(psh(i), NS()) + pp(psh(j), NS())) * ((-1) ** u * TI(psh(i), psh(j), v + u))) for u in range(pj(j) + 3)) for v in range(pj(i) + 3)) for l in range(2) for k in range(2))
@table(NLV(), 3, nA(0), NP)
def UP(L: Nat, m: Nat, k: Nat, i: Nat) -> Real:
    return sum(lvU(L, m, k, l) * (1 if i == ubi(m, l) else real(0)) for l in range(nU(m)))
@table(NLV(), 3, nA(0), NP)
def UL(L: Nat, m: Nat, k: Nat, i: Nat) -> Real:
    return EPS() / 2 * (xa(m, k, i) - UP(L, m, k, i))
@table(NLV(), 3, nA(0), NP)
def US(L: Nat, m: Nat, k: Nat, i: Nat) -> Real:
    return CST() * xa(m, k, i) - EPS() * lvk(L) ** 2 / 2 * UP(L, m, k, i)
@table(NLV(), 3, nA(0), NP, 4)
def UT(L: Nat, m: Nat, k: Nat, j: Nat, w: Nat) -> Real:
    return (sum(UP(L, m, k, i) * KM(m, i, j) for i in range(NP)) if w == 0 else sum(UP(L, m, k, i) * SM(m, 0, i, j) for i in range(NP)) if w == 1 else
        sum(UL(L, m, k, i) * LM(m, i, j) for i in range(NP)) if w == 2 else 2 * sum(UL(L, m, k, i) * KM(m, i, j) for i in range(NP)) + sum(US(L, m, k, i) * SM(m, 0, i, j) for i in range(NP))) if k < nA(m) else 0
@table(NLV(), 3, nA(0), nU(0))
def UN(L: Nat, m: Nat, k: Nat, j: Nat) -> Real:
    return sum(lvU(L, m, k, i) * lvN(L, m, i, j) for i in range(nU(m)))
assert all(0 < lvk(L) and 1 < 2 * EPS() * lvk(L) and 0 < lvc(L) and all(psd(nA(m), lambda k, l: (1 if k == l else real(0)) - (
    (EPS() / 2 + 408 * nbet(L) * nyerr(L)) * sum(UP(L, m, l, j) * UT(L, m, k, j, 0) for j in range(NP)) + EPS() * lvk(L) ** 2 / 2 * sum(UP(L, m, l, j) * UT(L, m, k, j, 1) for j in range(NP))
    + 1 / lvc(L) * (sum(UL(L, m, l, j) * UT(L, m, k, j, 2) for j in range(NP)) + sum(US(L, m, l, j) * UT(L, m, k, j, 3) for j in range(NP)))) - sum(UN(L, m, k, j) * lvU(L, m, l, j) for j in range(nU(m)))) for m in range(3)) for L in range(NLV()))
def nmo(c: Nat) -> Nat:
    return 2 if c == 3 else 1
def mlx(c: Nat, a: Nat) -> Nat:
    return 1 if c == 1 or c == 4 else 2 - 2 * a if c == 3 else 0
def mly(c: Nat, a: Nat) -> Nat:
    return 1 if c == 2 or c == 4 else 2 * a if c == 3 else 0
def msg(c: Nat, a: Nat) -> Real:
    return 2 if c == 4 else 1 if a == 0 else -1
@table(NB, NB, 5, 3)
def EXY(b: Nat, c: Nat, t: Nat, u: Nat) -> Real:
    return sum(msg(bch(b), x) * sum(msg(bch(c), y) * (qm_product(sa(psh(bp(b))), 0, mlx(bch(b), x), sa(psh(bp(c))), 0, mlx(bch(c), y), t) * qm_product(sa(psh(bp(b))), 0, mly(bch(b), x), sa(psh(bp(c))), 0, mly(bch(c), y), 2 * u)
        * (2 * pi / (sa(psh(bp(b))) + sa(psh(bp(c)))) * qm_gauss_coefficient(2 * u, u, 1))) for y in range(nmo(bch(c)))) for x in range(nmo(bch(b))))
@table(NW())
def wpp(P: Nat) -> Real:
    return sa(wsh(P, 0)) + sa(wsh(P, 1))
@table(NW())
def wpc(P: Nat) -> Real:
    return (sa(wsh(P, 0)) * sz(wsh(P, 0)) + sa(wsh(P, 1)) * sz(wsh(P, 1))) / (sa(wsh(P, 0)) + sa(wsh(P, 1)))
def wx(n: Nat, P: Nat) -> Real:
    return wpp(P) * (xs(ndr(n)) ** 2 + (wpc(P) - xs(ndz(n))) ** 2)
SPI = sqrt(pi) / 2
@table(NN(), NW())
def B0(n: Nat, P: Nat) -> Real:
    r = sqrt(wx(n, P))
    return SPI * (erf(r) / r)
@table(NN(), NBN())
def BN(n: Nat, i: Nat) -> Real:
    x = wx(n, bnP(i))
    return (-2 * wpp(bnP(i))) ** (i - wof(bnP(i))) * (bup(i - wof(bnP(i)), x, exp(-x), B0(n, bnP(i))) if 0.001 < x else boys(i - wof(bnP(i)), x))
@table(5, 3)
def GC2(v: Nat, i: Nat) -> Real:
    return qm_gauss_coefficient(v, v - i, 1)
@table(NPT(), 5, 3)
def GCX(p: Nat, t: Nat, i: Nat) -> Real:
    return GC2(t, i) * (-xs(p)) ** (t - 2 * i)
@table(NN(), NRI())
def RT(n: Nat, r: Nat) -> Real:
    d = wpc(rif(r, 0)) - xs(ndz(n))
    return sum(GCX(ndr(n), rif(r, 1), i) * sum(GC2(rif(r, 3), k) * d ** (rif(r, 3) - 2 * k) * BN(n, wof(rif(r, 0)) + (rif(r, 1) - i + rif(r, 2) + (rif(r, 3) - k))) for k in range(rif(r, 3) // 2 + 1)) for i in range(rif(r, 1) // 2 + 1))
assert all(bnP(wof(rif(r, 0)) + k) == rif(r, 0) for r in range(NRI()) for k in range(rif(r, 1) + rif(r, 2) + rif(r, 3) + 1))
assert all(bpr(b, c, 1) <= 5 and bpr(b, c, 2) <= 3 and ((wsh(bpr(b, c, 0), 0) == psh(bp(b)) and wsh(bpr(b, c, 0), 1) == psh(bp(c))) or (wsh(bpr(b, c, 0), 1) == psh(bp(b)) and wsh(bpr(b, c, 0), 0) == psh(bp(c))))
    and all((t < bpr(b, c, 1) and u < bpr(b, c, 2) and t + 2 * u < bpr(b, c, 1)) or EXY(b, c, t, u) == 0 for t in range(5) for u in range(3))
    and all(bpr(b, c, 1) <= t + 2 * u or (rix(bpr(b, c, 0), t, u, v) < NRI() and rif(rix(bpr(b, c, 0), t, u, v), 0) == bpr(b, c, 0) and rif(rix(bpr(b, c, 0), t, u, v), 1) == t and rif(rix(bpr(b, c, 0), t, u, v), 2) == u and rif(rix(bpr(b, c, 0), t, u, v), 3) == v)
    for t in range(5) for u in range(3) for v in range(pj(bp(b)) + pj(bp(c)) + 1)) for b in range(NB) for c in range(NB))
def VE(n: Nat, b: Nat, c: Nat) -> Real:
    return sum(EXY(b, c, t, u) * sum(E2(bp(b), bp(c), v) * RT(n, rix(bpr(b, c, 0), t, u, v)) for v in range(pj(bp(b)) + pj(bp(c)) + 1)) for u in range(bpr(b, c, 2)) for t in range(bpr(b, c, 1) - 2 * u))
def xA(d: Nat, s: Nat) -> Real:
    return 0 if d == 0 else sz(s)
@table(NPT(), NUS(), 3, NK())
def HV(p: Nat, s: Nat, l: Nat, t: Nat) -> Real:
    return sqrt(pi / (sa(ush(s)) + kq(t))) * hsv(sa(ush(s)), l, sa(ush(s)) * kq(t) / (sa(ush(s)) + kq(t)), xA(xd(p), ush(s)) - xs(p))
@table(NIV(), NUS(), 3, NK())
def HE(I: Nat, s: Nat, l: Nat, t: Nat) -> Real:
    return sqrt(pi / (sa(ush(s)) + kq(t))) * hse(sa(ush(s)), l, sa(ush(s)) * kq(t) / (sa(ush(s)) + kq(t)), xA(xd(ive(I, 0)), ush(s)), xs(ive(I, 0)), xs(ive(I, 1)))
@table(NB, NK(), 2)
def HY(b: Nat, t: Nat, x: Nat) -> Real:
    return msg(bch(b), x) * (sqrt(pi / (sa(psh(bp(b))) + kq(t))) * hsv(sa(psh(bp(b))), mly(bch(b), x), sa(psh(bp(b))) * kq(t) / (sa(psh(bp(b))) + kq(t)), 0))
@table(NN(), NB)
def SV(n: Nat, b: Nat) -> Real:
    return sum(kw(ndL(n), t) * sum(HY(b, t, x) * (HV(ndr(n), bsl(b), mlx(bch(b), x), t) * HV(ndz(n), bsl(b), pj(bp(b)), t)) for x in range(nmo(bch(b)))) for t in range(NK()))
def NFu(L: Nat, b: Nat, c: Nat) -> Real:
    return lvN(L, (bch(b) + 1) // 2, blo(b), blo(c)) if bch(b) == bch(c) else 0
@table(NLV(), NB, NB)
def NSy(L: Nat, b: Nat, c: Nat) -> Real:
    return 1 / 2 * NFu(L, b, c) + 1 / 2 * NFu(L, c, b)
@table(NLV())
def mtau(L: Nat) -> Real:
    return 1.015 * ntau(L)
@table(NN(), NB)
def SW(n: Nat, b: Nat) -> Real:
    return 1.02 * nbet(ndL(n)) * SV(n, b)
def NE1(n: Nat, b: Nat, c: Nat) -> Real:
    return NSy(ndL(n), b, c) - mtau(ndL(n)) * VE(n, b, c) - SW(n, b) * SV(n, c)
assert all(psd(NB, lambda b, c: 2 * NE1(n, b, c) if c < b else NE1(n, b, c) - ndp(n) * bd(b) if c == b else 0) for n in range(NN()))
def SE(L: Nat, I: Nat, J: Nat, b: Nat) -> Real:
    return sum(abs(kw(L, t)) * sum(abs(HY(b, t, x)) * perr(HV(ive(I, 0), bsl(b), mlx(bch(b), x), t), HV(ive(I, 1), bsl(b), mlx(bch(b), x), t), HE(I, bsl(b), mlx(bch(b), x), t),
        HV(ive(J, 0), bsl(b), pj(bp(b)), t), HV(ive(J, 1), bsl(b), pj(bp(b)), t), HE(J, bsl(b), pj(bp(b)), t)) for x in range(nmo(bch(b)))) for t in range(NK()))
def SUP(b: Nat, r0: Real, r1: Real, z0: Real, z1: Real, R: Real) -> Real:
    return (r1 + R) ** ((bch(b) + 1) // 2) * (max(z1 - sz(psh(bp(b))), sz(psh(bp(b))) - z0) + R) ** pj(bp(b)) * exp(-sa(psh(bp(b))) * max(0, sqrt(r0 ** 2 + max(0, max(z0 - sz(psh(bp(b))), sz(psh(bp(b))) - z1)) ** 2) - R) ** 2)
def NCV() -> Nat: ...
def cvi(l: Nat) -> Nat: ...
def cvc(l: Nat) -> Real: ...
assert all(cvec(i) == sum(cvc(l) * (1 if i == cvi(l) else real(0)) for l in range(NCV())) for i in range(NP)) and all(cvi(l) < NP for l in range(NCV()))
@table(NPT(), NCV())
def CX(p: Nat, l: Nat) -> Real:
    return hsv(sa(psh(cvi(l))), 0, sa(psh(cvi(l))), 0 - xs(p))
@table(NPT(), NCV())
def CZ(p: Nat, l: Nat) -> Real:
    return hsv(sa(psh(cvi(l))), pj(cvi(l)), sa(psh(cvi(l))), sz(psh(cvi(l))) - xs(p))
@table(NC())
def CE(e: Nat) -> Real:
    return sum(abs(cvc(l)) * perr(CX(ive(ceI(e), 0), l), CX(ive(ceI(e), 1), l), hse(sa(psh(cvi(l))), 0, sa(psh(cvi(l))), 0, xs(ive(ceI(e), 0)), xs(ive(ceI(e), 1))),
        CZ(ive(ceJ(e), 0), l), CZ(ive(ceJ(e), 1), l), hse(sa(psh(cvi(l))), pj(cvi(l)), sa(psh(cvi(l))), sz(psh(cvi(l))), xs(ive(ceJ(e), 0)), xs(ive(ceJ(e), 1)))) for l in range(NCV())) if cek(e) == 0 else 0
@table(NC())
def PE(e: Nat) -> Real:
    return (ntau(ceL(e)) * (4.2 * pi * ceh(e) ** 2) * sum(SUP(b, xs(ive(ceI(e), 0)), xs(ive(ceI(e), 1)), xs(ive(ceJ(e), 0)), xs(ive(ceJ(e), 1)), 6 * ceh(e)) ** 2 / bd(b) for b in range(NB))
        + 102 * nbet(ceL(e)) * sum(SE(ceL(e), ceI(e), ceJ(e), b) ** 2 / bd(b) for b in range(NB))) if cek(e) == 0 else 0
assert all((cek(e) == 0 and ceL(e) < NLV() and 0 < ceh(e) and 0 <= xs(ive(ceI(e), 0)) and xs(ive(ceI(e), 0)) < xs(ive(ceI(e), 1)) and xs(ive(ceJ(e), 0)) < xs(ive(ceJ(e), 1))
    and (xs(ive(ceI(e), 1)) - xs(ive(ceI(e), 0))) ** 2 + (xs(ive(ceJ(e), 1)) - xs(ive(ceJ(e), 0))) ** 2 <= 4 * ceh(e) ** 2
    and all(xd(ive(ceI(e), i)) == 0 and xd(ive(ceJ(e), j)) == 1 and cend(e, i, j) < NN() and ndL(cend(e, i, j)) == ceL(e) and ndr(cend(e, i, j)) == ive(ceI(e), i) and ndz(cend(e, i, j)) == ive(ceJ(e), j) and PE(e) <= ndp(cend(e, i, j))
        and EPS() * lvk(ceL(e)) ** 2 / 2 + lvc(ceL(e)) + CE(e) - CINF() <= sum(cvc(l) * (CX(ive(ceI(e), i), l) * CZ(ive(ceJ(e), j), l)) for l in range(NCV())) for i in range(2) for j in range(2)))
    or (e < cek(e) and cek(e) + 1 < NC() and (
        (ceJ(cek(e)) == ceJ(e) and ceJ(cek(e) + 1) == ceJ(e) and ive(ceI(cek(e)), 0) == ive(ceI(e), 0) and ive(ceI(cek(e) + 1), 1) == ive(ceI(e), 1) and ive(ceI(cek(e) + 1), 0) == ive(ceI(cek(e)), 1)) or
        (ceI(cek(e)) == ceI(e) and ceI(cek(e) + 1) == ceI(e) and ive(ceJ(cek(e)), 0) == ive(ceJ(e), 0) and ive(ceJ(cek(e) + 1), 1) == ive(ceJ(e), 1) and ive(ceJ(cek(e) + 1), 0) == ive(ceJ(cek(e)), 1)))) for e in range(NC()))
PFAR = 4.2 * pi * real(2000) ** 2 * sum((factorial((bch(b) + 1) // 2 + pj(bp(b))) * (2 / sa(psh(bp(b)))) ** ((bch(b) + 1) // 2 + pj(bp(b))) * exp(-sa(psh(bp(b))) / 2 * real(1000) ** 2)) ** 2 / bd(b) for b in range(NB))
assert (0 < NC() and 0 < NLV() and xs(ive(ceI(0), 0)) <= 0 and 16000 <= xs(ive(ceI(0), 1)) and xs(ive(ceJ(0), 0)) <= -16000 and 16000 <= xs(ive(ceJ(0), 1))
    and EPS() * lvk(0) ** 2 / 2 + lvc(0) + sum(abs(cvec(i)) * (factorial(pj(i)) * (2 / sa(psh(i))) ** pj(i) * exp(-sa(psh(i)) / 2 * real(1000) ** 2)) for i in range(NP)) <= CINF()
    and psd(NB, lambda b, c: NFu(0, b, c) - (ntau(0) + nbet(0)) * (1.015 / 2000 * (SM((bch(b) + 1) // 2, 0, bp(b), bp(c)) if bch(b) == bch(c) else 0) + PFAR * (bd(b) if b == c else 0))))

assert -307.8514 <= LOWER and UPPER < -307.0735
```

The certificate's arrays, by value or by size: NS = 99; sla: 100; sat: 100; sdg: 100; soff: 100; psh: 231; pj: 231; EPS = 0.54; CST = 0.324074074074074; CINF = 0.25321668406544723; cvec: 231; nT = [91, 60, 34, 16, 5]; bat: 91; bel: 91; brc: 91 × 99; gco: 2 × 16 × 91; vnuc: 99; vhar: 231; nO = [[11, 4], [11, 4], [9, 2], [8, 2]]; NR = 1144; rg: 1145; NWT = 43; wal: 4 × 43; wkn: 44; wfl = [0.00810924218857621, 0.008186206408790054, 0.008059167058269805, 0.008227137134380669]; kap = [0.0030089402726961776, 0.0030074647590883426, 0.014991639716000125, 0.009055043542608054]; nk = [[10, 9, 6, 4, 2, 0], [5, 4, 2, 1, 0, 0], [6, 4, 3, 1, 0, 0], [10, 9, 7, 5, 3, 0]]; bix: 4 × 6 × 12; glw: 91; gla: 91; WTOT = 0.36134597319535916; TK = 1.1; TKS = 0.10000000000000009; rth: 4 × 1144; rcap: 4 × 1144; NWR = 179; NWZ = 1118; wgs: 180; wgz: 1119; MU = -0.2832797733558399; MU0 = -0.2832845611549599; TAU = 0.9999959731953592; DEL = 0.049; NMS = 770; mg: 771; neta = [3.975065258273711e-08, 3.5e-07, 7.421102617020303e-08, 3.926390135526192e-08]; nlow = [1.8219095133186372e-07, 4.333923742959622e-06, 1.1074247370490087e-07, 1.5994195198465396e-07]; nA = [50, 24, 7]; xa: 3 × 50 × 231; raw: 2 × 2 × 9 × 231; NJ = 183; jid: 4 × 5 × 3 × 16; vup: 231; npi = [[228, 73, 229, 230], [59, 92, 136, 211]]; NG = 102; NF = 4122; gf: 102; fK: 4122; ju: 183; jm: 183; jt: 183; jj: 183; dlw: 5 × 91; nM = [14, 5, 1, 0, 0]; mv: 5 × 14 × 231; chi: 5 × 91 × 231; lam: 5 × 91 × 91; fit: 183 × 91 × 231; NQ = 2479; qpr: 2479; qix: 9900; qlv: 2479; NE = 17237; ecl: 17237; exx: 17237; eof = [0, 8250, 12798, 15240, 16523, 17068]; ego: 17238; erk: 6 × 267300; glen: 102; GLEN = 7535; ….

The calls to `show` printed:

```text
[-307.8481243423284769483574 +/- 7.51e-24]
[-307.0735603535314851284498 +/- 2.40e-23]
```

## Proof

Comments that start with `-->` or `/->` are Lean's own output: what is new in the first goal and its hypotheses before the next tactic, apart from very long entries. In them, … is a subterm that hasn't changed since that goal or hypothesis was last shown.

```lean
-- Left out here: 1022 repetitive declarations (Config, unit, unitOf, …, radialSturmian_spectrum).
section
noncomputable section
namespace HF
open QM Finset Real

def trialAlg : NonUnitalSubalgebra ℝ (Space → ℝ) where
  carrier := {f | Trial f}
  add_mem' := fun {f g} (hf : Trial f) (hg : Trial g) => (by fun_prop : Trial fun x => f x + g x)
  mul_mem' := fun {f g} (hf : Trial f) (hg : Trial g) => (by fun_prop : Trial fun x => f x * g x)
  zero_mem' := (by fun_prop : Trial fun _ : Space => (0:ℝ))
  smul_mem' := fun c f (hf : Trial f) => (by fun_prop : Trial fun x => c * f x)

def TF := ↥trialAlg
instance : NonUnitalCommRing TF := inferInstanceAs (NonUnitalCommRing ↥trialAlg)
instance : Module ℝ TF := inferInstanceAs (Module ℝ ↥trialAlg)
@[coe] def TF.fn (f : TF) : Space → ℝ := f.1
instance : CoeFun TF (fun _ => Space → ℝ) := ⟨TF.fn⟩
def TF.mk (f : Space → ℝ) (h : Trial f) : TF := ⟨f, h⟩
@[ext] theorem TF.ext {f g : TF} (h : ∀ x, f x = g x) : f = g := Subtype.ext (funext h)
@[simp] theorem TF.mk_apply (f h) : (TF.mk f h).fn = f := rfl
@[simp] theorem TF.add_apply (f g : TF) (x) : (f + g) x = f x + g x := rfl
@[simp] theorem TF.sub_apply (f g : TF) (x) : (f - g) x = f x - g x := rfl
@[simp] theorem TF.neg_apply (f : TF) (x) : (-f) x = -f x := rfl
@[simp] theorem TF.mul_apply (f g : TF) (x) : (f * g) x = f x * g x := rfl
@[simp] theorem TF.smul_apply (c : ℝ) (f : TF) (x) : (c • f) x = c * f x := rfl
@[simp] theorem TF.zero_apply (x) : (0 : TF) x = 0 := rfl
@[fun_prop] theorem TF.trial (f : TF) : Trial fun x => f x := f.2
attribute [irreducible] TF.fn TF.mk
instance : IsScalarTower ℝ TF TF := ⟨fun c f g => by ext; /-> x✝ : Space  ⊢ ↑((c • f) • g) x✝ = ↑(c • f • g) x✝ -/ simp [mul_assoc]⟩
instance : SMulCommClass ℝ TF TF := ⟨fun c f g => by ext; simp; /-> x✝ : Space  ⊢ c * (↑f x✝ * ↑g x✝) = ↑f x✝ * (c * ↑g x✝) -/ ring⟩
@[simp] theorem TF.sum_apply {ι} (s : Finset ι) (f : ι → TF) (x) : (∑ i ∈ s, f i) x = ∑ i ∈ s, f i x := by
  classical
  induction s using Finset.induction_on <;> simp [*]
@[fun_prop] theorem TF.rapid (f : TF) : Rapid fun x => f x := f.trial.rapid
@[fun_prop] theorem TF.tempered (f : TF) : Tempered fun x => f x := f.trial.tempered
@[fun_prop] theorem TF.cont (f : TF) : Continuous fun x => f x := f.trial.lipschitz.elim fun _ h => h.continuous
@[fun_prop] theorem TF.rapid_pd (f : TF) (v) : Rapid fun x => pd v f x := by
  have (g : Space → ℝ) (h : Trial g) : Rapid fun x => pd v g x := by fun_prop
  exact this _ f.trial
theorem intW {V f g : Space → ℝ} (hV : Weight V) (hf : Rapid f) (hg : Rapid g) :
    Integrable fun x => V x * (f x * g x) := by fun_prop
theorem intR {f g : Space → ℝ} (hf : Rapid f) (hg : Rapid g) :
    Integrable fun x => f x * g x := by fun_prop

abbrev BF := TF →ₗ[ℝ] TF →ₗ[ℝ] ℝ
def mkB (B : TF → TF → ℝ) (hs : ∀ f g, B f g = B g f) (ha : ∀ f g h, B (f + g) h = B f h + B g h)
    (hm : ∀ (c : ℝ) f h, B (c • f) h = c * B f h) : BF :=
  LinearMap.mk₂ ℝ B ha hm (fun f g h => by rw [hs, ha, hs g, hs h]) (fun c f g => by rw [hs, hm, hs]; /-> ⊢ c * B f g = c • B f g -/ rfl)

def ip : BF := mkB (fun f g => ∫ x, f x * g x) (by simp [mul_comm])
  (fun f g h => by simpa [add_mul] using integral_add (intR f.rapid h.rapid) (intR g.rapid h.rapid))
  (by simp [mul_assoc, integral_const_mul])
theorem ip_def (f g : TF) : ip f g = ∫ x, f x * g x := rfl
def wp (V : Space → ℝ) (hV : Weight V) : BF := mkB (fun f g => ∫ x, V x * (f x * g x)) (by simp [mul_comm])
  (fun f g h => by simpa [add_mul, mul_add] using integral_add (intW hV f.rapid h.rapid) (intW hV g.rapid h.rapid))
  (fun c f g => by simp [mul_assoc, mul_left_comm _ c, integral_const_mul])
theorem wp_def (V hV) (f g : TF) : wp V hV f g = ∫ x, V x * (f x * g x) := rfl
theorem cd_prod (f g : TF) : ∫ x, ∫ y, f x * g y / ‖x - y‖ = ∫ p : Space × Space, f p.1 * g p.2 / ‖p.1 - p.2‖ :=
  (integral_prod _ (Electrostatics.integrable f.rapid g.rapid)).symm
theorem cd_sym0 (f g : TF) : ∫ x, ∫ y, f x * g y / ‖x - y‖ = ∫ x, ∫ y, g x * f y / ‖x - y‖ :=
  (posKernel_coulomb (u := fun f : TF => f.fn) TF.rapid).symm f g
def cd : BF := mkB (fun f g => ∫ x, ∫ y, f x * g y / ‖x - y‖) cd_sym0
  (fun f g h => by
    --> ⊢ ∫ (x : Space) (y : Space), ↑(f + g) x * ↑h y / ‖x - y‖ = (∫ (x : Space) (y : Space), ↑f x * ↑h y / ‖x - y‖) + ∫ (x : Space) (y : Space), ↑g x * ↑h y / ‖x - y‖
    simp only [cd_prod]
    --> ⊢ ∫ (p : Space × Space), ↑(f + g) p.1 * ↑h p.2 / ‖p.1 - p.2‖ = (∫ (p : Space × Space), ↑f p.1 * ↑h p.2 / ‖p.1 - p.2‖) + ∫ (p : Space × Space), ↑g p.1 * ↑h p.2 / ‖p.1 - p.2‖
    simpa [add_mul, add_div] using integral_add (Electrostatics.integrable f.rapid h.rapid) (Electrostatics.integrable g.rapid h.rapid))
  (by simp [mul_assoc, mul_div_assoc, integral_const_mul])
theorem cd_def (f g : TF) : cd f g = ∫ x, ∫ y, f x * g y / ‖x - y‖ := rfl
def kin : BF := mkB (fun f g => ∑ k, ∫ x, pd (unit k) f x * pd (unit k) g x) (by simp [mul_comm])
  (fun f g h => by
    --> ⊢ ∑ k, ∫ (x : Space), pd (unit k) (↑(f + g)) x * pd (unit k) (↑h) x = (∑ k, ∫ (x : Space), pd (unit k) (↑f) x * pd (unit k) (↑h) x) + ∑ k, ∫ (x : Space), pd (unit k) (↑g) x * pd (unit k) (↑h) x
    rw [← sum_add_distrib]; refine sum_congr rfl fun k _ => ?_
    --> k : Fin 3;  x✝ : k ∈ univ  ⊢ … = (∫ (x : Space), …) + …
    rw [← integral_add (intR (f.rapid_pd _) (h.rapid_pd _)) (intR (g.rapid_pd _) (h.rapid_pd _))]
    --> ⊢ … = ∫ (a : Space), pd (unit k) (↑f) a * pd (unit k) (↑h) a + pd (unit k) (↑g) a * pd (unit k) (↑h) a
    apply integral_congr_ae
    --> ⊢ (fun a => pd (unit k) (↑(f + g)) a * pd (unit k) (↑h) a) =ᵐ[volume] fun a => …
    filter_upwards [f.trial.ae_differentiableAt, g.trial.ae_differentiableAt] with x a b
    --> x : Space;  a : DifferentiableAt ℝ (fun x => ↑f x) x;  b : DifferentiableAt ℝ (fun x => ↑g x) x
    --> ⊢ pd (unit k) (↑(f + g)) x * pd (unit k) (↑h) x = pd (unit k) (↑f) x * pd (unit k) (↑h) x + pd (unit k) (↑g) x * pd (unit k) (↑h) x
    rw [show (f + g).fn = fun x => f x + g x by ext; simp, pd_add a b, add_mul])
  (fun c f g => by
    --> ⊢ ∑ k, ∫ (x : Space), pd (unit k) (↑(c • f)) x * pd (unit k) (↑g) x = c * ∑ k, ∫ (x : Space), pd (unit k) (↑f) x * pd (unit k) (↑g) x
    rw [show (c • f).fn = fun x => c * f x by ext; /-> x✝ : Space  ⊢ ↑(c • f) x✝ = c * ↑f x✝ -/ simp]
    --> ⊢ ∑ k, ∫ (x : Space), pd (unit k) (fun x => c * ↑f x) x * pd (unit k) (↑g) x = …
    simp [pd_const_mul, mul_assoc, integral_const_mul, mul_sum])
theorem kin_def (f g : TF) : kin f g = ∑ k, ∫ x, pd (unit k) f x * pd (unit k) g x := rfl
attribute [irreducible] ip wp cd kin
theorem kin_self (f : TF) : kin f f = ∫ x, gradSq f x := by
  simp only [kin_def, gradSq, sq]
  --> ⊢ ∑ k, ∫ (x : Space), pd (unit k) (↑f) x * pd (unit k) (↑f) x = ∫ (x : Space), ∑ x_1, pd (unit x_1) (↑f) x * pd (unit x_1) (↑f) x
  exact (integral_finsetSum _ fun k _ => intR (f.rapid_pd _) (f.rapid_pd _)).symm
theorem ip_self (f : TF) : ip f f = ∫ x, f x ^ 2 := by simp [ip_def, sq]
theorem wp_self (V hV) (f : TF) : wp V hV f f = ∫ x, V x * f x ^ 2 := by simp [wp_def, sq]
theorem ip_comm (f g : TF) : ip f g = ip g f := by simp [ip_def, mul_comm]
theorem wp_comm (V hV) (f g : TF) : wp V hV f g = wp V hV g f := by simp [wp_def, mul_comm]
theorem kin_comm (f g : TF) : kin f g = kin g f := by simp [kin_def, mul_comm]
theorem cd_comm (f g : TF) : cd f g = cd g f := by rw [cd_def, cd_def, cd_sym0]
theorem ip_mul (u f g : TF) : ip (u * f) g = ip f (u * g) := by
  simp only [ip_def, TF.mul_apply]; congr 1; ext; /-> x✝ : Space  ⊢ ↑u x✝ * ↑f x✝ * ↑g x✝ = ↑f x✝ * (↑u x✝ * ↑g x✝) -/ ring
theorem ip_congr {a b c d : TF} (h : ∀ x, a x * b x = c x * d x) : ip a b = ip c d := by
  simp only [ip_def, h]

structure PS (B : BF) : Prop where
  comm : ∀ f g, B f g = B g f
  pos : ∀ f, 0 ≤ B f f
theorem ps_ip : PS ip := ⟨ip_comm, fun f => by rw [ip_self]; /-> ⊢ 0 ≤ ∫ (x : Space), ↑f x ^ 2 -/ positivity⟩
theorem ps_wp {V} (hV) (h : ∀ x, 0 ≤ V x) : PS (wp V hV) :=
  ⟨wp_comm V hV, fun f => by rw [wp_self]; /-> ⊢ 0 ≤ ∫ (x : Space), V x * ↑f x ^ 2 -/ exact integral_nonneg fun x => mul_nonneg (h x) (sq_nonneg _)⟩
theorem ps_kin : PS kin := ⟨kin_comm, fun f => by rw [kin_self]; unfold gradSq; /-> ⊢ 0 ≤ ∫ (x : Space), ∑ k, pd (unit k) (↑f) x ^ 2 -/ positivity⟩
theorem ps_cd : PS cd := ⟨cd_comm, fun f => by
  --> ⊢ 0 ≤ (cd f) f
  rw [cd_def]; /-> ⊢ 0 ≤ ∫ (x : Space) (y : Space), ↑f x * ↑f y / ‖x - y‖ -/ exact coulomb_self_nonneg (by fun_prop) (Electrostatics.integrable f.rapid f.rapid)⟩
theorem PS.young {B} (h : PS B) (f g : TF) {t : ℝ} (ht : 0 < t) : 2 * B f g ≤ t * B f f + 1 / t * B g g := by
  have := h.pos (t • f - g)
  --> this : 0 ≤ (B (t • f - g)) (t • f - g)
  simp only [map_sub, map_smul, LinearMap.sub_apply, LinearMap.smul_apply, smul_eq_mul, h.comm g f] at this
  --> this : 0 ≤ t * (t * (B f) f - (B f) g) - (t * (B f) g - (B g) g)
  refine le_of_mul_le_mul_left ?_ ht
  --> ⊢ t * (2 * (B f) g) ≤ t * (t * (B f) f + 1 / t * (B g) g)
  field_simp; /-> ⊢ t * 2 * (B f) g ≤ t ^ 2 * (B f) f + (B g) g -/ nlinarith
theorem PS.expand {B} (h : PS B) (f g : TF) : B (f + g) (f + g) = B f f + 2 * B f g + B g g := by
  simp only [map_add, LinearMap.add_apply, h.comm g f]; /-> ⊢ (B f) f + (B f) g + ((B f) g + (B g) g) = (B f) f + 2 * (B f) g + (B g) g -/ ring
theorem PS.expand_sub {B} (h : PS B) (f g : TF) : B (f - g) (f - g) = B f f - 2 * B f g + B g g := by
  simp only [map_sub, LinearMap.sub_apply, h.comm g f]; /-> ⊢ (B f) f - (B f) g - ((B f) g - (B g) g) = (B f) f - 2 * (B f) g + (B g) g -/ ring
theorem PS.add_le {B} (h : PS B) (f g : TF) {t : ℝ} (ht : 0 < t) :
    B (f + g) (f + g) ≤ (1 + t) * B f f + (1 + 1 / t) * B g g := by
  linarith [h.young f g ht, h.expand f g]
theorem PS.cs {B} (h : PS B) (f g : TF) : B f g ^ 2 ≤ B f f * B g g := by
  have := discrim_le_zero (a := B f f) (b := 2 * B f g) (c := B g g) fun t => by
    --> t : ℝ  ⊢ 0 ≤ (B f) f * (t * t) + 2 * (B f) g * t + (B g) g
    have := h.pos (t • f + g)
    --> this : 0 ≤ (B (t • f + g)) (t • f + g)
    rw [h.expand] at this
    --> this : 0 ≤ (B (t • f)) (t • f) + 2 * (B (t • f)) g + (B g) g
    simp only [map_smul, LinearMap.smul_apply, smul_eq_mul] at this; /-> this : 0 ≤ t * (t * (B f) f) + 2 * (t * (B f) g) + (B g) g -/ linarith
  --> this : discrim ((B f) f) (2 * (B f) g) ((B g) g) ≤ 0
  unfold discrim at this; /-> this : (2 * (B f) g) ^ 2 - 4 * (B f) f * (B g) g ≤ 0 -/ linarith

def lc (n : ℕ) (y : ℕ → ℝ) (u : ℕ → TF) : TF := ∑ i ∈ range n, y i • u i
theorem lc_left (B : BF) (n y u g) : B (lc n y u) g = ∑ i ∈ range n, y i * B (u i) g := by simp [lc]
theorem lc_right (B : BF) (n y u g) : B g (lc n y u) = ∑ i ∈ range n, y i * B g (u i) := by simp [lc]
theorem lc_quad (B : BF) (n y u v) : B (lc n y u) (lc n y v) = quad n (fun i j => B (u i) (v j)) y := by
  rw [lc_left]; simp only [lc_right, quad, mul_sum]
  --> ⊢ ∑ x ∈ range n, ∑ i ∈ range n, y x * (y i * (B (u x)) (v i)) = ∑ x ∈ range n, ∑ x_1 ∈ range n, y x * (B (u x)) (v x_1) * y x_1
  exact sum_congr rfl fun i _ => sum_congr rfl fun j _ => by ring
theorem lc_map (L : TF →ₗ[ℝ] TF) (n y u) : L (lc n y u) = lc n y fun i => L (u i) := by simp [lc]
theorem lc_apply (n y u x) : lc n y u x = ∑ i ∈ range n, y i * u i x := by simp [lc]
theorem mul_lc (f : TF) (n y u) : f * lc n y u = lc n y fun i => f * u i := by simp [lc, mul_sum, mul_smul_comm]

def tm (w : Space → ℝ) (hw : Tempered w) : TF →ₗ[ℝ] TF where
  toFun f := .mk (fun x => w x * f x) (by fun_prop)
  map_add' f g := by ext; /-> x✝ : Space  ⊢ ↑(TF.mk (fun x => w x * ↑(f + g) x) ⋯) x✝ = ↑(TF.mk (fun x => w x * ↑f x) ⋯ + TF.mk (fun x => w x * ↑g x) ⋯) x✝ -/ simp [mul_add]
  map_smul' c f := by ext; simp; /-> x✝ : Space  ⊢ w x✝ * (c * ↑f x✝) = c * (w x✝ * ↑f x✝) -/ ring
@[simp] theorem tm_apply (w hw f x) : tm w hw f x = w x * f x := by simp [tm]

/-- `-Δ v = σ`. -/
def Pot (v σ : TF) : Prop := ∀ g, kin v g = ip σ g
theorem Pot.add {a b c d} (h : Pot a b) (k : Pot c d) : Pot (a + c) (b + d) := fun g => by simp [h g, k g]
theorem Pot.smul {a b} (h : Pot a b) (c : ℝ) : Pot (c • a) (c • b) := fun g => by simp [h g]
theorem Pot.sum {ι} (s : Finset ι) {a b : ι → TF} (h : ∀ i, Pot (a i) (b i)) : Pot (∑ i ∈ s, a i) (∑ i ∈ s, b i) :=
  fun g => by simp [h _ g]
theorem pot_of_lap {v σ : TF} (h1 : ∀ k, Trial (pd (unit k) v)) (h : ∀ x, σ x = -lap v x) : Pot v σ := by
  intro g
  --> g : TF  ⊢ (kin v) g = (ip σ) g
  simp only [kin_def, ip_def, h, lap, neg_mul, sum_mul, integral_neg]
  --> ⊢ ∑ k, ∫ (x : Space), pd (unit k) (↑v) x * pd (unit k) (↑g) x = -∫ (a : Space), ∑ i, pd (unit i) (pd (unit i) ↑v) a * ↑g a
  rw [integral_finsetSum _ fun k _ => intR (by simpa using (TF.mk _ (h1 k)).rapid_pd (unit k)) g.rapid, ← sum_neg_distrib]
  --> ⊢ … = ∑ x, -∫ (a : Space), pd (unit x) (pd (unit x) ↑v) a * ↑g a
  exact sum_congr rfl fun k _ => by_parts (h1 k).tempered g.trial _

def coul (y : Space) : BF := wp (fun x => 1 / ‖x - y‖) (by fun_prop)
theorem ps_coul (y) : PS (coul y) := ps_wp _ fun _ => by positivity
end HF
end
end

-- Module Axial
section
noncomputable section
namespace HF
open QM Finset Real
open Complex (I)
open ComplexConjugate

def ze (x : Space) : ℂ := x 0 + x 1 * I
def ss (x : Space) : ℝ := x 0 ^ 2 + x 1 ^ 2
def hh (m : ℕ) (w : ℂ) (x : Space) : ℝ := (w * ze x ^ m).re
theorem hh_succ (m w x) : hh (m + 1) w x = x 0 * hh m w x + x 1 * hh m (w * I) x := by
  simp only [hh, pow_succ]; generalize ze x ^ m = u; simp [ze]; /-> u : ℂ  ⊢ w.re * (u.re * x.ofLp 0 - u.im * x.ofLp 1) - w.im * (u.re * x.ofLp 1 + u.im * x.ofLp 0) = x.ofLp 0 * (w.re * u.re - w.im * u.im) + x.ofLp 1 * (-(w.im * u.re) - w.re * u.im) -/ ring
theorem hh_zero (w x) : hh 0 w x = w.re := by simp [hh]
@[fun_prop] theorem tempered_hh (m w) : Tempered fun x => hh m w x := by
  induction m generalizing w with
  --> ⊢ Tempered fun x => hh 0 w x
  | zero => simp only [hh_zero]; /-> ⊢ Tempered fun x => w.re -/ fun_prop
  --> ih : ∀ (w : ℂ), Tempered fun x => hh m w x  ⊢ Tempered fun x => hh (m + 1) w x
  | succ m ih => have := ih w; have := ih (w * I); simp only [hh_succ]; /-> this✝ : Tempered fun x => hh m w x;  this : Tempered fun x => hh m (w * I) x  ⊢ Tempered fun x => x.ofLp 0 * hh m w x + x.ofLp 1 * hh m (w * I) x -/ exact .add (.mul (by fun_prop) (ih _)) (.mul (by fun_prop) (ih _))
def hm (m : ℕ) (w : ℂ) : TF →ₗ[ℝ] TF := tm (hh m w) (tempered_hh m w)
def sm (k : ℕ) : TF →ₗ[ℝ] TF := tm (fun x => ss x ^ k) (by unfold ss; /-> ⊢ Tempered fun x => (x.ofLp 0 ^ 2 + x.ofLp 1 ^ 2) ^ k -/ fun_prop)
@[simp] theorem hm_apply (m w f x) : hm m w f x = hh m w x * f x := tm_apply ..
@[simp] theorem sm_apply (k f x) : sm k f x = ss x ^ k * f x := tm_apply ..
attribute [irreducible] hm sm
@[simp] theorem sm_zero (f) : sm 0 f = f := by ext; /-> x✝ : Space  ⊢ ↑((sm 0) f) x✝ = ↑f x✝ -/ simp
@[simp] theorem hm_zero (f) : hm 0 1 f = f := by ext; /-> x✝ : Space  ⊢ ↑((hm 0 1) f) x✝ = ↑f x✝ -/ simp [hh]
theorem mul_hm (m w) (f g : TF) : f * hm m w g = hm m w (f * g) := by ext; simp; /-> x✝ : Space  ⊢ ↑f x✝ * (hh m w x✝ * ↑g x✝) = hh m w x✝ * (↑f x✝ * ↑g x✝) -/ ring
theorem hm_split (m w f) : hm m w f = w.re • hm m 1 f + w.im • hm m I f := by ext; simp [hh]; /-> x✝ : Space  ⊢ (w.re * (ze x✝ ^ m).re - w.im * (ze x✝ ^ m).im) * ↑f x✝ = w.re * ((ze x✝ ^ m).re * ↑f x✝) + -(w.im * ((ze x✝ ^ m).im * ↑f x✝)) -/ ring

def Ax : Submodule ℝ TF where
  carrier := {f | ∀ x y, ss x = ss y → x 2 = y 2 → f x = f y}
  add_mem' := fun hf hg x y a b => by simp [hf x y a b, hg x y a b]
  zero_mem' := by simp
  smul_mem' := fun c f hf x y a b => by simp [hf x y a b]
theorem ax_mul {f g} (hf : f ∈ Ax) (hg : g ∈ Ax) : f * g ∈ Ax := fun x y a b => by simp [hf x y a b, hg x y a b]
theorem ax_sm {f} (k) (hf : f ∈ Ax) : sm k f ∈ Ax := fun x y a b => by simp [hf x y a b, a]
theorem ax_lc {n y u} (h : ∀ i, u i ∈ Ax) : lc n y u ∈ Ax := sum_mem fun i _ => Ax.smul_mem _ (h i)

def Inv (B : BF) : Prop := ∀ (R : Space ≃ₗᵢ[ℝ] Space) (f g f' g' : TF), (∀ x, f' x = f (R x)) → (∀ x, g' x = g (R x)) → B f' g' = B f g
theorem int_iso (R : Space ≃ₗᵢ[ℝ] Space) (f : Space → ℝ) : ∫ x, f (R x) = ∫ x, f x :=
  R.measurePreserving.integral_comp R.toHomeomorph.measurableEmbedding f
theorem inv_ip : Inv ip := fun R f g f' g' a b => by simp only [ip_def, a, b]; /-> ⊢ ∫ (x : Space), ↑f (R x) * ↑g (R x) = ∫ (x : Space), ↑f x * ↑g x -/ exact int_iso R fun x => f x * g x
theorem inv_cd : Inv cd := fun R f g f' g' a b => by
  --> ⊢ (cd f') g' = (cd f) g
  simp only [cd_def, a, b]; symm; rw [← int_iso R]; congr 1; ext x; rw [← int_iso R]
  --> x : Space
  --> ⊢ ∫ (x_1 : Space), ↑f (R x) * ↑g (R x_1) / ‖R x - R x_1‖ = ∫ (y : Space), ↑f (R x) * ↑g (R y) / ‖x - y‖
  simp only [← map_sub, R.norm_map]

theorem exists_rot (u : ℂ) (hu : ‖u‖ = 1) (e : ℝ) (he : e ^ 2 = 1) : ∃ R : Space ≃ₗᵢ[ℝ] Space,
    ∀ x, ze (R x) = u * (x 0 + e * x 1 * I) ∧ ss (R x) = ss x ∧ R x 2 = x 2 := by
  have h : u.re ^ 2 + u.im ^ 2 = 1 := by simpa [hu, Complex.normSq_apply, sq] using Complex.normSq_eq_norm_sq u
  have k (a b : ℝ) : (u.re * a - u.im * e * b) ^ 2 + (u.im * a + u.re * e * b) ^ 2 = a ^ 2 + b ^ 2 := by
    linear_combination (a ^ 2 + e ^ 2 * b ^ 2) * h + b ^ 2 * he
  let L : Space →ₗᵢ[ℝ] Space :=
    { toFun x := !₂[u.re * x 0 - u.im * e * x 1, u.im * x 0 + u.re * e * x 1, x 2]
      map_add' x y := by ext i; /-> x y : Space;  i : Fin 3  ⊢ !₂[u.re * (x + y).ofLp 0 - u.im * e * (x + y).ofLp 1, u.im * (x + y).ofLp 0 + u.re * e * (x + y).ofLp 1, (x + y).ofLp 2].ofLp i = (!₂[u.re * x.ofLp 0 - u.im * e * x.ofLp 1, u.im * x.ofLp 0 + u.re * e * x.ofLp 1, x.ofLp 2] + !₂[u.re * y.ofLp 0 - u.im * e * y.ofLp 1, u.im * y.ofLp 0 + u.re * e * y.ofLp 1, y.ofLp 2]).ofLp i -/ fin_cases i <;> simp <;> ring
      map_smul' c x := by ext i; /-> c : ℝ;  x : Space;  i : Fin 3  ⊢ !₂[u.re * (c • x).ofLp 0 - u.im * e * (c • x).ofLp 1, u.im * (c • x).ofLp 0 + u.re * e * (c • x).ofLp 1, (c • x).ofLp 2].ofLp i = ((RingHom.id ℝ) c • !₂[u.re * x.ofLp 0 - u.im * e * x.ofLp 1, u.im * x.ofLp 0 + u.re * e * x.ofLp 1, x.ofLp 2]).ofLp i -/ fin_cases i <;> simp <;> ring
      norm_map' x := by simp [EuclideanSpace.norm_eq, Fin.sum_univ_three, k] }
  refine ⟨L.toLinearIsometryEquiv rfl, fun x => ⟨?_, k _ _, rfl⟩⟩
  --> x : Space  ⊢ ze ((L.toLinearIsometryEquiv ⋯) x) = u * (↑(x.ofLp 0) + ↑e * ↑(x.ofLp 1) * I)
  show ((u.re * x 0 - u.im * e * x 1 : ℝ) : ℂ) + (u.im * x 0 + u.re * e * x 1 : ℝ) * I = _
  --> ⊢ ↑(u.re * x.ofLp 0 - u.im * e * x.ofLp 1) + ↑(u.im * x.ofLp 0 + u.re * e * x.ofLp 1) * I = …
  apply Complex.ext <;> simp <;> ring

def ang (m : ℕ) (w v : ℂ) : ℝ := w.re * v.re + if m = 0 then 0 else w.im * v.im
def cl (B : BF) (m : ℕ) : BF := B.compl₁₂ (hm m 1) (hm m 1)
theorem cl_def (B m f g) : cl B m f g = B (hm m 1 f) (hm m 1 g) := rfl
theorem PS.cl {B} (h : PS B) (m) : PS (cl B m) := ⟨fun _ _ => h.comm _ _, fun _ => h.pos _⟩
attribute [irreducible] cl

theorem Inv.block {B} (hB : Inv B) {f g} (hf : f ∈ Ax) (hg : g ∈ Ax) (m n : ℕ) (w v : ℂ) :
    B (hm m w f) (hm n v g) = if m = n then ang m w v * cl B m f g else 0 := by
  have c (w v : ℂ) : B (hm m (conj w) f) (hm n (conj v) g) = B (hm m w f) (hm n v g) := by
    obtain ⟨R, h⟩ := exists_rot 1 (by simp) (-1) (by simp)
    --> R : Space ≃ₗᵢ[ℝ] Space
    --> h : ∀ (x : Space), ze (R x) = 1 * (↑(x.ofLp 0) + ↑(-1) * ↑(x.ofLp 1) * I) ∧ ss (R x) = ss x ∧ (R x).ofLp 2 = x.ofLp 2
    have k (m w x) : hh m (conj w) x = hh m w (R x) := by
      rw [hh, hh, (h x).1, ← Complex.conj_re]; /-> ⊢ ((starRingEnd ℂ) ((starRingEnd ℂ) w * ze x ^ m)).re = (w * (1 * (↑(x.ofLp 0) + ↑(-1) * ↑(x.ofLp 1) * I)) ^ m).re -/ simp [ze]
    apply hB R <;> intro x <;> simp [k, hf _ _ (h x).2.1 (h x).2.2, hg _ _ (h x).2.1 (h x).2.2]
  have neg (m f) : hm m (-I) f = -hm m I f := by rw [hm_split]; /-> ⊢ (-I).re • (hm m 1) f + (-I).im • (hm m I) f = -(hm m I) f -/ simp
  have c1 : B (hm m 1 f) (hm n I g) = 0 := by have := c 1 I; simp [neg] at this; /-> this : -(B ((hm m 1) f)) ((hm n I) g) = (B ((hm m 1) f)) ((hm n I) g) -/ linarith
  have c2 : B (hm m I f) (hm n 1 g) = 0 := by have := c I 1; simp [neg] at this; /-> this : -(B ((hm m I) f)) ((hm n 1) g) = (B ((hm m I) f)) ((hm n 1) g) -/ linarith
  obtain ⟨a, b, e⟩ : ∃ a b, ∀ w v : ℂ, B (hm m w f) (hm n v g) = a * w.re * v.re + b * w.im * v.im :=
    ⟨B (hm m 1 f) (hm n 1 g), B (hm m I f) (hm n I g), fun w v => by rw [hm_split m w, hm_split n v]; simp [c1, c2]; /-> ⊢ w.re * (v.re * (B ((hm m 1) f)) ((hm n 1) g)) + w.im * (v.im * (B ((hm m I) f)) ((hm n I) g)) = (B ((hm m 1) f)) ((hm n 1) g) * w.re * v.re + (B ((hm m I) f)) ((hm n I) g) * w.im * v.im -/ ring⟩
  have r (t : ℝ) (w v : ℂ) : B (hm m (w * Complex.exp ((m * t : ℝ) * I)) f) (hm n (v * Complex.exp ((n * t : ℝ) * I)) g) = B (hm m w f) (hm n v g) := by
    obtain ⟨R, h⟩ := exists_rot (Complex.exp (t * I)) (by simp) 1 (by simp)
    --> R : Space ≃ₗᵢ[ℝ] Space
    --> h : ∀ (x : Space), ze (R x) = Complex.exp (↑t * I) * (↑(x.ofLp 0) + ↑1 * ↑(x.ofLp 1) * I) ∧ ss (R x) = ss x ∧ (R x).ofLp 2 = x.ofLp 2
    have k (m : ℕ) (w x) : hh m (w * Complex.exp ((m * t : ℝ) * I)) x = hh m w (R x) := by
      rw [hh, hh, (h x).1, mul_pow, ← Complex.exp_nat_mul]; congr 1; /-> ⊢ w * Complex.exp (↑(↑m * t) * I) * ze x ^ m = w * (Complex.exp (↑m * (↑t * I)) * (↑(x.ofLp 0) + ↑1 * ↑(x.ofLp 1) * I) ^ m) -/ simp [ze, mul_assoc]
    apply hB R <;> intro x <;> simp only [hm_apply, k, hf _ _ (h x).2.1 (h x).2.2, hg _ _ (h x).2.1 (h x).2.2]
  have r' (t : ℝ) : (a + b) * cos ((m - n) * t) = a + b ∧ (a - b) * cos ((m + n) * t) = a - b := by
    have p := r t 1 1; have q := r t I I
    --> p : (B ((hm m (1 * Complex.exp (↑(↑m * t) * I))) f)) ((hm n (1 * Complex.exp (↑(↑n * t) * I))) g) = (B ((hm m 1) f)) ((hm n 1) g)
    --> q : (B ((hm m (I * Complex.exp (↑(↑m * t) * I))) f)) ((hm n (I * Complex.exp (↑(↑n * t) * I))) g) = (B ((hm m I) f)) ((hm n I) g)
    simp only [e, one_mul, Complex.I_mul_re, Complex.I_mul_im, Complex.exp_ofReal_mul_I_re, Complex.exp_ofReal_mul_I_im, Complex.one_re, Complex.one_im, Complex.I_re, Complex.I_im] at p q
    --> p : a * cos (↑m * t) * cos (↑n * t) + b * sin (↑m * t) * sin (↑n * t) = a * 1 * 1 + b * 0 * 0
    --> q : a * -sin (↑m * t) * -sin (↑n * t) + b * cos (↑m * t) * cos (↑n * t) = a * 0 * 0 + b * 1 * 1
    rw [sub_mul (m : ℝ), add_mul (m : ℝ), cos_add, cos_sub]
    --> ⊢ (a + b) * (cos (↑m * t) * cos (↑n * t) + sin (↑m * t) * sin (↑n * t)) = a + b ∧ (a - b) * (cos (↑m * t) * cos (↑n * t) - sin (↑m * t) * sin (↑n * t)) = a - b
    constructor <;> linarith
  have p (h : m ≠ n) : a + b = 0 := by
    have := (r' (π / (m - n))).1
    --> this : (a + b) * cos ((↑m - ↑n) * (π / (↑m - ↑n))) = a + b
    rw [mul_div_cancel₀ _ (sub_ne_zero.2 (mod_cast h)), cos_pi] at this; /-> this : (a + b) * -1 = a + b -/ linarith
  have q (h : m + n ≠ 0) : b = a := by
    have := (r' (π / (m + n))).2
    --> this : (a - b) * cos ((↑m + ↑n) * (π / (↑m + ↑n))) = a - b
    rw [mul_div_cancel₀ _ (mod_cast h), cos_pi] at this; /-> this : (a - b) * -1 = a - b -/ linarith
  split_ifs with h
  --> h : m = n  ⊢ (B ((hm m w) f)) ((hm n v) g) = ang m w v * ((cl B m) f) g
  · subst h; rw [cl_def, e, e, ang]
    --> c : ∀ (w v : ℂ), (B ((hm m ((starRingEnd ℂ) w)) f)) ((hm m ((starRingEnd ℂ) v)) g) = (B ((hm m w) f)) ((hm m v) g)
    --> c1 : (B ((hm m 1) f)) ((hm m I) g) = 0;  c2 : (B ((hm m I) f)) ((hm m 1) g) = 0
    --> e : ∀ (w v : ℂ), (B ((hm m w) f)) ((hm m v) g) = a * w.re * v.re + b * w.im * v.im
    --> r : ∀ (t : ℝ) (w v : ℂ), … ((hm m (v * Complex.exp (↑(↑m * t) * I))) g) = (B ((hm m w) f)) ((hm m v) g)
    --> r' : ∀ (t : ℝ), (a + b) * cos ((↑m - ↑m) * t) = a + b ∧ (a - b) * cos ((↑m + ↑m) * t) = a - b
    --> p : m ≠ m → a + b = 0;  q : m + m ≠ 0 → b = a
    --> ⊢ a * w.re * v.re + b * w.im * v.im = (w.re * v.re + if m = 0 then 0 else w.im * v.im) * (a * Complex.re 1 * Complex.re 1 + b * Complex.im 1 * Complex.im 1)
    split_ifs with h
    --> h : m = 0  ⊢ a * w.re * v.re + b * w.im * v.im = (w.re * v.re + 0) * …
    · subst h; have := e I I
      --> c : ∀ (w v : ℂ), (B ((hm 0 ((starRingEnd ℂ) w)) f)) ((hm 0 ((starRingEnd ℂ) v)) g) = (B ((hm 0 w) f)) ((hm 0 v) g)
      --> c1 : (B ((hm 0 1) f)) ((hm 0 I) g) = 0;  c2 : (B ((hm 0 I) f)) ((hm 0 1) g) = 0
      --> e : ∀ (w v : ℂ), (B ((hm 0 w) f)) ((hm 0 v) g) = a * w.re * v.re + b * w.im * v.im
      --> r : ∀ (t : ℝ) (w v : ℂ), (B ((hm 0 (w * Complex.exp (↑(↑0 * t) * I))) f)) ((hm 0 (v * Complex.exp (↑(↑0 * t) * I))) g) = (B ((hm 0 w) f)) ((hm 0 v) g)
      --> r' : ∀ (t : ℝ), (a + b) * cos ((↑0 - ↑0) * t) = a + b ∧ (a - b) * cos ((↑0 + ↑0) * t) = a - b
      --> p : 0 ≠ 0 → a + b = 0;  q : 0 + 0 ≠ 0 → b = a
      --> this : (B ((hm 0 I) f)) ((hm 0 I) g) = a * I.re * I.re + b * I.im * I.im
      rw [show hm 0 I f = 0 by ext; simp [hh]] at this
      --> this : (B 0) ((hm 0 I) g) = a * I.re * I.re + b * I.im * I.im
      simp at this; simp [← this]; /-> this : 0 = b  ⊢ a * w.re * v.re = w.re * v.re * a -/ ring
    --> h : ¬m = 0  ⊢ a * w.re * v.re + b * w.im * v.im = (w.re * v.re + w.im * v.im) * …
    · simp [q (by omega)]; /-> ⊢ a * w.re * v.re + a * w.im * v.im = (w.re * v.re + w.im * v.im) * a -/ ring
  --> h : ¬m = n  ⊢ (B ((hm m w) f)) ((hm n v) g) = 0
  · have := p h; have b0 := q (by omega); rw [e, b0, show a = 0 by linarith]; /-> this : a + b = 0;  b0 : b = a  ⊢ 0 * w.re * v.re + 0 * w.im * v.im = 0 -/ simp

theorem ip_hm (m n w v f g) : ip (hm m w f) (hm n v g) = ip (hm n v f) (hm m w g) := ip_congr fun x => by simp; /-> ⊢ hh m w x * ↑f x * (hh n v x * ↑g x) = hh n v x * ↑f x * (hh m w x * ↑g x) -/ ring

/-- Channels: 0, 1c, 1s, 2c, 2s, ... -/
def cm (c : ℕ) : ℕ := (c + 1) / 2
def cw (c : ℕ) : ℂ := if c = 0 ∨ c % 2 = 1 then 1 else -I
def ch (c : ℕ) : TF →ₗ[ℝ] TF := hm (cm c) (cw c)
theorem Inv.chan {B} (hB : Inv B) {f g} (hf : f ∈ Ax) (hg : g ∈ Ax) (c d : ℕ) :
    B (ch c f) (ch d g) = if c = d then cl B (cm c) f g else 0 := by
  rw [ch, ch, hB.block hf hg]; generalize cl B (cm c) f g = t
  --> t : ℝ  ⊢ (if cm c = cm d then ang (cm c) (cw c) (cw d) * t else 0) = if c = d then t else 0
  unfold ang cw; /-> ⊢ (if cm c = cm d then ((if c = 0 ∨ c % 2 = 1 then 1 else -I).re * (if d = 0 ∨ d % 2 = 1 then 1 else -I).re + if cm c = 0 then 0 else (if c = 0 ∨ c % 2 = 1 then 1 else -I).im * (if d = 0 ∨ d % 2 = 1 then 1 else -I).im) * t else 0) = if c = d then t else 0 -/ split_ifs <;> first | (simp; done) | (exfalso; unfold cm at *; omega)
theorem Inv.chan_sum {B} (hB : Inv B) {f} {g : ℕ → TF} (hf : f ∈ Ax) (hg : ∀ d, g d ∈ Ax) {c n : ℕ} (h : c < n) :
    B (ch c f) (∑ d ∈ range n, ch d (g d)) = cl B (cm c) f (g c) := by
  simp [hB.chan hf (hg _), h]
theorem Inv.chan_sums {B} (hB : Inv B) {f g : ℕ → TF} (hf : ∀ d, f d ∈ Ax) (hg : ∀ d, g d ∈ Ax) (n : ℕ) :
    B (∑ d ∈ range n, ch d (f d)) (∑ d ∈ range n, ch d (g d)) = ∑ c ∈ range n, cl B (cm c) (f c) (g c) := by
  rw [map_sum B, LinearMap.sum_apply]; /-> ⊢ ∑ d ∈ range n, (B ((ch d) (f d))) (∑ d ∈ range n, (ch d) (g d)) = ∑ c ∈ range n, ((cl B (cm c)) (f c)) (g c) -/ exact sum_congr rfl fun c h => hB.chan_sum (hf c) hg (mem_range.1 h)

/-! Multiplying a channel by 1, x or y. The type `t` is 0 (same), 1 (raise) or 2 (lower). -/
def tq (m t : ℕ) : ℕ := if t = 0 then m else if t = 1 then m + 1 else m - 1
def tc (m t : ℕ) : ℝ := if t = 0 then 1 else if m = 0 then (if t = 1 then 1 else 0) else 1 / 2
def tw (m t : ℕ) : ℝ := if t = 0 then 1 else if m = 0 then (if t = 1 then 2 else 0) else if m = 1 ∧ t = 2 then 1 / 4 else 1 / 2
def ZZ (o c : ℕ) (E : ℕ → TF) : TF := if o = 0 then ch c (E 0) else
  tc (cm c) 1 • hm (cm c + 1) (cw o * cw c) (E 1) + tc (cm c) 2 • hm (cm c - 1) (conj (cw o) * cw c) (E 2)
theorem cm_cases (c) : c = 0 ∨ ∃ m, cm c = m + 1 := by
  rcases c with _ | c; simp; right; /-> ⊢ ∃ m, cm (c + 1) = m + 1 -/ exact ⟨c / 2, by unfold cm; /-> ⊢ (c + 1 + 1) / 2 = c / 2 + 1 -/ omega⟩
@[simp] theorem cm0 : cm 0 = 0 := rfl
@[simp] theorem cm1 : cm 1 = 1 := rfl
@[simp] theorem cm2 : cm 2 = 1 := rfl
@[simp] theorem cw0 : cw 0 = 1 := by simp [cw]
@[simp] theorem cw1 : cw 1 = 1 := by simp [cw]
@[simp] theorem cw2 : cw 2 = -I := by simp [cw]
@[simp] theorem ch0 (f) : ch 0 f = f := by simp [ch]
theorem ch_mul {o} (ho : o < 3) (c f g) : ch o f * ch c g = ZZ o c fun t => sm (t / 2) (f * g) := by
  ext x
  --> x : Space  ⊢ ↑((ch o) f * (ch c) g) x = ↑(ZZ o c fun t => (sm (t / 2)) (f * g)) x
  rcases cm_cases c with rfl | ⟨m, h⟩
  --> ⊢ ↑((ch o) f * (ch 0) g) x = ↑(ZZ o 0 fun t => (sm (t / 2)) (f * g)) x
  · interval_cases o <;> simp [ZZ, ch, tc, hh] <;> ring
  --> m : ℕ;  h : cm c = m + 1
  · have e : ∃ u, ze x ^ m = u := ⟨_, rfl⟩
    obtain ⟨u, e⟩ := e
    --> u : ℂ;  e : ze x ^ m = u
    interval_cases o <;> simp [ZZ, ch, tc, hh, h, pow_succ, e] <;> simp [ze, ss] <;> ring
theorem ch_ZZ (c f E) : ch 1 f * ZZ 1 c E + ch 2 f * ZZ 2 c E = ch c (tc (cm c) 1 • sm 1 (f * E 1) + tc (cm c) 2 • (f * E 2)) := by
  ext x
  --> x : Space  ⊢ ↑((ch 1) f * ZZ 1 c E + (ch 2) f * ZZ 2 c E) x = ↑((ch c) …) x
  rcases cm_cases c with rfl | ⟨m, h⟩
  --> ⊢ ↑((ch 1) f * ZZ 1 0 E + (ch 2) f * ZZ 2 0 E) x = ↑((ch 0) (tc (cm 0) 1 • (sm 1) (f * E 1) + tc (cm 0) 2 • (f * E 2))) x
  · simp [ZZ, ch, tc, hh, ze, ss]; /-> ⊢ x.ofLp 0 * ↑f x * (x.ofLp 0 * ↑(E 1) x) + x.ofLp 1 * ↑f x * (x.ofLp 1 * ↑(E 1) x) = (x.ofLp 0 ^ 2 + x.ofLp 1 ^ 2) * (↑f x * ↑(E 1) x) -/ ring
  --> m : ℕ;  h : cm c = m + 1
  · have e : ∃ u, ze x ^ m = u := ⟨_, rfl⟩
    obtain ⟨u, e⟩ := e
    --> u : ℂ;  e : ze x ^ m = u
    simp [ZZ, ch, tc, hh, h, pow_succ, e]; simp [ze, ss]; ring
theorem Inv.ZZ {B} (hB : Inv B) {E F : ℕ → TF} (hE : ∀ t, E t ∈ Ax) (hF : ∀ t, F t ∈ Ax) {c d : ℕ} (hc : c < 9) (hd : d < 9) :
    B (ZZ 1 c E) (ZZ 1 d F) + B (ZZ 2 c E) (ZZ 2 d F) = if c = d then
      tw (cm c) 1 * cl B (tq (cm c) 1) (E 1) (F 1) + tw (cm c) 2 * cl B (tq (cm c) 2) (E 2) (F 2) else 0 := by
  simp only [HF.ZZ, one_ne_zero, OfNat.ofNat_ne_zero, if_false, map_add, map_smul, LinearMap.add_apply, LinearMap.smul_apply, smul_eq_mul, hB.block (hE _) (hF _), cw1, cw2]
  obtain ⟨T, hT⟩ : ∃ T : ℕ → ℕ → ℕ → ℝ, ∀ m a b, cl B m (E a) (F b) = T m a b := ⟨_, fun _ _ _ => rfl⟩
  simp only [hT]
  clear hT hE hF hB
  interval_cases c <;> interval_cases d <;> simp [cm, cw, ang, tc, tw, tq] <;> ring

theorem Inv.ZZ_sum {B} (hB : Inv B) {E F : ℕ → ℕ → ℕ → ℕ → TF} (hE : ∀ o j c t, E o j c t ∈ Ax) (hF : ∀ o j c t, F o j c t ∈ Ax)
    (no : ℕ → ℕ) {n : ℕ} (hn : n ≤ 9) :
    ∑ o ∈ range 3, ∑ j ∈ range (no (cm o)), B (∑ c ∈ range n, HF.ZZ o c (E (cm o) j c)) (∑ c ∈ range n, HF.ZZ o c (F (cm o) j c)) =
    ∑ c ∈ range n, ∑ t ∈ range 3, ∑ j ∈ range (no (cm t)), tw (cm c) t * cl B (tq (cm c) t) (E (cm t) j c t) (F (cm t) j c t) := by
  simp only [sum_range_succ, sum_range_zero, zero_add, cm0, cm1, cm2, add_assoc]
  rw [sum_add_distrib]; congr 1
  --> ⊢ ∑ j ∈ range (no 0), (B (∑ c ∈ range n, HF.ZZ 0 c (E 0 j c))) (∑ c ∈ range n, HF.ZZ 0 c (F 0 j c)) = ∑ x ∈ range n, ∑ j ∈ range (no 0), tw (cm x) 0 * ((cl B (tq (cm x) 0)) (E 0 j x 0)) (F 0 j x 0)
  · rw [sum_comm]; refine sum_congr rfl fun j _ => ?_
    --> j : ℕ;  x✝ : j ∈ range (no 0)  ⊢ … = ∑ x ∈ range n, …
    simp only [HF.ZZ, tw, tq, if_true, one_mul]
    --> ⊢ (B (∑ c ∈ range n, (ch c) (E 0 j c 0))) (∑ c ∈ range n, (ch c) (F 0 j c 0)) = ∑ x ∈ range n, ((cl B (cm x)) (E 0 j x 0)) (F 0 j x 0)
    exact hB.chan_sums (fun _ => hE _ _ _ _) (fun _ => hF _ _ _ _) n
  --> ⊢ ∑ j ∈ range (no 1), (B (∑ c ∈ range n, HF.ZZ 1 c (E 1 j c))) (∑ c ∈ range n, HF.ZZ 1 c (F 1 j c)) + ∑ j ∈ range (no 1), (B (∑ c ∈ range n, HF.ZZ 2 c (E 1 j c))) (∑ c ∈ range n, HF.ZZ 2 c (F 1 j c)) = ∑ x ∈ range n, (∑ j ∈ range (no 1), tw (cm x) 1 * ((cl B (tq (cm x) 1)) (E 1 j x 1)) (F 1 j x 1) + ∑ j ∈ range (no 1), tw (cm x) 2 * ((cl B (tq (cm x) 2)) (E 1 j x 2)) (F 1 j x 2))
  · simp only [← sum_add_distrib]
    --> ⊢ ∑ x ∈ range (no 1), ((B (∑ c ∈ range n, HF.ZZ 1 c (E 1 x c))) (∑ c ∈ range n, HF.ZZ 1 c (F 1 x c)) + (B (∑ c ∈ range n, HF.ZZ 2 c (E 1 x c))) (∑ c ∈ range n, HF.ZZ 2 c (F 1 x c))) = ∑ x ∈ range n, ∑ x_1 ∈ range (no 1), (tw (cm x) 1 * ((cl B (tq (cm x) 1)) (E 1 x_1 x 1)) (F 1 x_1 x 1) + tw (cm x) 2 * ((cl B (tq (cm x) 2)) (E 1 x_1 x 2)) (F 1 x_1 x 2))
    rw [sum_comm]; refine sum_congr rfl fun j _ => ?_
    --> j : ℕ;  x✝ : j ∈ range (no 1)
    --> ⊢ (B (∑ c ∈ range n, HF.ZZ 1 c (E 1 j c))) (∑ c ∈ range n, HF.ZZ 1 c (F 1 j c)) + (B (∑ c ∈ range n, HF.ZZ 2 c (E 1 j c))) (∑ c ∈ range n, HF.ZZ 2 c (F 1 j c)) = ∑ x ∈ range n, (tw (cm x) 1 * ((cl B (tq (cm x) 1)) (E 1 j x 1)) (F 1 j x 1) + tw (cm x) 2 * ((cl B (tq (cm x) 2)) (E 1 j x 2)) (F 1 j x 2))
    simp only [map_sum B, LinearMap.sum_apply, ← sum_add_distrib]
    --> ⊢ ∑ x ∈ range n, ((B (HF.ZZ 1 x (E 1 j x))) … + (B (HF.ZZ 2 x (E 1 j x))) …) = …
    refine sum_congr rfl fun c hc => ?_
    --> c : ℕ;  hc : c ∈ range n
    --> ⊢ (B (HF.ZZ 1 c (E 1 j c))) … + (B (HF.ZZ 2 c (E 1 j c))) … = tw (cm c) 1 * ((cl B (tq (cm c) 1)) (E 1 j c 1)) (F 1 j c 1) + tw (cm c) 2 * ((cl B (tq (cm c) 2)) (E 1 j c 2)) (F 1 j c 2)
    rw [map_sum, map_sum, ← sum_add_distrib, sum_congr rfl fun d hd => hB.ZZ (hE _ _ _) (hF _ _ _) ((mem_range.1 hc).trans_le hn) ((mem_range.1 hd).trans_le hn), sum_ite_eq, if_pos hc]
end HF
end
end

-- Module Herm
section
noncomputable section
namespace HF
open QM Finset Real HermiteGaussian
open Complex (I)
open ComplexConjugate

inductive H2 : (ℝ → ℝ → ℝ → ℝ) → Prop
  | base (t u : ℕ) : H2 fun p x y => D t p x * D u p y
  | add {F G} (a b : ℝ) : H2 F → H2 G → H2 fun p x y => a * F p x y + b * G p x y
theorem H2.dx {F} (h : H2 F) : ∃ G, H2 G ∧ ∀ p x y, HasDerivAt (F p · y) (G p x y) x := by
  induction h with
  --> t u : ℕ
  --> ⊢ ∃ G, H2 G ∧ ∀ (p x y : ℝ), HasDerivAt (fun x => (fun p x y => D t p x * D u p y) p x y) (G p x y) x
  | base t u => exact ⟨_, .base (t + 1) u, fun p x y => (hasDerivAt_D t p x).mul_const _⟩
  | add a b _ _ f g =>
    --> a b : ℝ;  a✝¹ : H2 F✝;  a✝ : H2 G✝
    --> f : ∃ G, H2 G ∧ ∀ (p x y : ℝ), HasDerivAt (fun x => F✝ p x y) (G p x y) x
    --> g : ∃ G, H2 G ∧ ∀ (p x y : ℝ), HasDerivAt (fun x => G✝ p x y) (G p x y) x
    --> ⊢ ∃ G, H2 G ∧ ∀ (p x y : ℝ), HasDerivAt (fun x => (fun p x y => a * F✝ p x y + b * G✝ p x y) p x y) (G p x y) x
    obtain ⟨F, f1, f2⟩ := f; obtain ⟨G, g1, g2⟩ := g
    --> f1 : H2 F;  f2 : ∀ (p x y : ℝ), HasDerivAt (fun x => F✝ p x y) (F p x y) x;  G : ℝ → ℝ → ℝ → ℝ
    --> g1 : H2 G;  g2 : ∀ (p x y : ℝ), HasDerivAt (fun x => G✝ p x y) (G p x y) x
    exact ⟨_, .add a b f1 g1, fun p x y => ((f2 p x y).const_mul a).add ((g2 p x y).const_mul b)⟩
theorem H2.dy {F} (h : H2 F) : ∃ G, H2 G ∧ ∀ p x y, HasDerivAt (F p x ·) (G p x y) y := by
  induction h with
  --> t u : ℕ
  --> ⊢ ∃ G, H2 G ∧ ∀ (p x y : ℝ), HasDerivAt (fun x_1 => (fun p x y => D t p x * D u p y) p x x_1) (G p x y) y
  | base t u => exact ⟨_, .base t (u + 1), fun p x y => (hasDerivAt_D u p y).const_mul _⟩
  | add a b _ _ f g =>
    --> a b : ℝ;  a✝¹ : H2 F✝;  a✝ : H2 G✝
    --> f : ∃ G, H2 G ∧ ∀ (p x y : ℝ), HasDerivAt (fun x_1 => F✝ p x x_1) (G p x y) y
    --> g : ∃ G, H2 G ∧ ∀ (p x y : ℝ), HasDerivAt (fun x_1 => G✝ p x x_1) (G p x y) y
    --> ⊢ ∃ G, H2 G ∧ ∀ (p x y : ℝ), HasDerivAt (fun x_1 => (fun p x y => a * F✝ p x y + b * G✝ p x y) p x x_1) (G p x y) y
    obtain ⟨F, f1, f2⟩ := f; obtain ⟨G, g1, g2⟩ := g
    --> f1 : H2 F;  f2 : ∀ (p x y : ℝ), HasDerivAt (fun x_1 => F✝ p x x_1) (F p x y) y;  G : ℝ → ℝ → ℝ → ℝ
    --> g1 : H2 G;  g2 : ∀ (p x y : ℝ), HasDerivAt (fun x_1 => G✝ p x x_1) (G p x y) y
    exact ⟨_, .add a b f1 g1, fun p x y => ((f2 p x y).const_mul a).add ((g2 p x y).const_mul b)⟩
def h2 (m : ℕ) (w : ℂ) (x y : ℝ) : ℝ := (w * (x + y * I) ^ m).re
theorem h2_dx (m w x y) : HasDerivAt (h2 m w · y) (m * h2 (m - 1) w x y) x := by
  refine ((((hasDerivAt_id' (x : ℂ)).add_const (y * I)).fun_pow m).const_mul w).real_of_complex.congr_deriv ?_
  --> ⊢ (w * (↑m * (↑x + ↑y * I) ^ (m - 1) * 1)).re = ↑m * h2 (m - 1) w x y
  simp [h2]; /-> ⊢ w.re * (↑m * ((↑x + ↑y * I) ^ (m - 1)).re) - w.im * (↑m * ((↑x + ↑y * I) ^ (m - 1)).im) = ↑m * (w.re * ((↑x + ↑y * I) ^ (m - 1)).re - w.im * ((↑x + ↑y * I) ^ (m - 1)).im) -/ ring
theorem h2_dy (m w x y) : HasDerivAt (h2 m w x ·) (m * h2 (m - 1) (w * I) x y) y := by
  refine (((((hasDerivAt_id' (y : ℂ)).mul_const I).const_add (x : ℂ)).fun_pow m).const_mul w).real_of_complex.congr_deriv ?_
  --> ⊢ (w * (↑m * (↑x + ↑y * I) ^ (m - 1) * (1 * I))).re = ↑m * h2 (m - 1) (w * I) x y
  simp [h2]; /-> ⊢ -(w.re * (↑m * ((↑x + ↑y * I) ^ (m - 1)).im)) - w.im * (↑m * ((↑x + ↑y * I) ^ (m - 1)).re) = ↑m * (-(w.im * ((↑x + ↑y * I) ^ (m - 1)).re) - w.re * ((↑x + ↑y * I) ^ (m - 1)).im) -/ ring
def Good (m : ℕ) (f : ℝ → ℝ → ℝ) : Prop := ∀ w, H2 fun p x y => h2 m w x y * (f p (x ^ 2 + y ^ 2) * exp (-p * (x ^ 2 + y ^ 2)))
theorem Good.ders {m f} {f' : ℝ → ℝ → ℝ} (h : Good m f) (d : ∀ p s, HasDerivAt (f p) (f' p s) s) (w) :
    (H2 fun p x y => (m * h2 (m - 1) w x y * f p (x ^ 2 + y ^ 2) + 2 * x * h2 m w x y * (f' p (x ^ 2 + y ^ 2) - p * f p (x ^ 2 + y ^ 2))) * exp (-p * (x ^ 2 + y ^ 2))) ∧
    H2 fun p x y => (m * h2 (m - 1) (w * I) x y * f p (x ^ 2 + y ^ 2) + 2 * y * h2 m w x y * (f' p (x ^ 2 + y ^ 2) - p * f p (x ^ 2 + y ^ 2))) * exp (-p * (x ^ 2 + y ^ 2)) := by
  have e (p s) := (d p s).fun_mul ((hasDerivAt_id' s).const_mul (-p)).exp
  --> e : ∀ (p s : ℝ), HasDerivAt (fun i => f p i * rexp (-p * i)) (f' p s * rexp (-p * s) + f p s * (rexp (-p * s) * (-p * 1))) s
  constructor
  --> ⊢ H2 fun p x y => (↑m * h2 (m - 1) w x y * f p (x ^ 2 + y ^ 2) + 2 * x * h2 m w x y * (f' p (x ^ 2 + y ^ 2) - p * f p (x ^ 2 + y ^ 2))) * rexp (-p * (x ^ 2 + y ^ 2))
  · obtain ⟨G, a, b⟩ := (h w).dx
    --> G : ℝ → ℝ → ℝ → ℝ;  a : H2 G
    --> b : ∀ (p x y : ℝ), HasDerivAt (fun x => h2 m w x y * (f p (x ^ 2 + y ^ 2) * rexp (-p * (x ^ 2 + y ^ 2)))) (G p x y) x
    convert a using 1; ext p x y
    --> p x y : ℝ
    --> ⊢ (↑m * h2 (m - 1) w x y * f p (x ^ 2 + y ^ 2) + 2 * x * h2 m w x y * (f' p (x ^ 2 + y ^ 2) - p * f p (x ^ 2 + y ^ 2))) * rexp (-p * (x ^ 2 + y ^ 2)) = G p x y
    rw [(b p x y).unique ((h2_dx m w x y).mul ((e p _).comp x ((hasDerivAt_pow 2 x).add_const (y ^ 2))))]
    --> ⊢ … = ↑m * h2 (m - 1) w x y * (f p (x ^ 2 + y ^ 2) * rexp (-p * (x ^ 2 + y ^ 2))) + h2 m w x y * ((f' p (x ^ 2 + y ^ 2) * rexp (-p * (x ^ 2 + y ^ 2)) + f p (x ^ 2 + y ^ 2) * (rexp (-p * (x ^ 2 + y ^ 2)) * (-p * 1))) * (↑2 * x ^ (2 - 1)))
    simp; /-> ⊢ … * rexp (-(p * (x ^ 2 + y ^ 2))) = ↑m * h2 (m - 1) w x y * (f p (x ^ 2 + y ^ 2) * rexp (-(p * (x ^ 2 + y ^ 2)))) + h2 m w x y * ((f' p (x ^ 2 + y ^ 2) * rexp (-(p * (x ^ 2 + y ^ 2))) + -(f p (x ^ 2 + y ^ 2) * (rexp (-(p * (x ^ 2 + y ^ 2))) * p))) * (2 * x)) -/ ring
  --> ⊢ H2 fun p x y => (↑m * h2 (m - 1) (w * I) x y * f p (x ^ 2 + y ^ 2) + 2 * y * h2 m w x y * (f' p (x ^ 2 + y ^ 2) - p * f p (x ^ 2 + y ^ 2))) * rexp (-p * (x ^ 2 + y ^ 2))
  · obtain ⟨G, a, b⟩ := (h w).dy
    --> G : ℝ → ℝ → ℝ → ℝ;  a : H2 G
    --> b : ∀ (p x y : ℝ), HasDerivAt (fun x_1 => h2 m w x x_1 * (f p (x ^ 2 + x_1 ^ 2) * rexp (-p * (x ^ 2 + x_1 ^ 2)))) (G p x y) y
    convert a using 1; ext p x y
    --> p x y : ℝ
    --> ⊢ (↑m * h2 (m - 1) (w * I) x y * f p (x ^ 2 + y ^ 2) + 2 * y * h2 m w x y * (f' p (x ^ 2 + y ^ 2) - p * f p (x ^ 2 + y ^ 2))) * rexp (-p * (x ^ 2 + y ^ 2)) = G p x y
    rw [(b p x y).unique ((h2_dy m w x y).mul ((e p _).comp y ((hasDerivAt_pow 2 y).const_add (x ^ 2))))]
    --> ⊢ … = ↑m * h2 (m - 1) (w * I) x y * (f p (x ^ 2 + y ^ 2) * rexp (-p * (x ^ 2 + y ^ 2))) + h2 m w x y * ((f' p (x ^ 2 + y ^ 2) * rexp (-p * (x ^ 2 + y ^ 2)) + f p (x ^ 2 + y ^ 2) * (rexp (-p * (x ^ 2 + y ^ 2)) * (-p * 1))) * (↑2 * y ^ (2 - 1)))
    simp; /-> ⊢ … * rexp (-(p * (x ^ 2 + y ^ 2))) = ↑m * h2 (m - 1) (w * I) x y * (f p (x ^ 2 + y ^ 2) * rexp (-(p * (x ^ 2 + y ^ 2)))) + h2 m w x y * ((f' p (x ^ 2 + y ^ 2) * rexp (-(p * (x ^ 2 + y ^ 2))) + -(f p (x ^ 2 + y ^ 2) * (rexp (-(p * (x ^ 2 + y ^ 2))) * p))) * (2 * y)) -/ ring
theorem Good.up {m f g} {f' : ℝ → ℝ → ℝ} (h : Good m f) (d : ∀ p s, HasDerivAt (f p) (f' p s) s)
    (e : ∀ p s, g p s = 2 * (f' p s - p * f p s)) : Good (m + 1) g := by
  intro w
  --> w : ℂ  ⊢ H2 fun p x y => h2 (m + 1) w x y * (g p (x ^ 2 + y ^ 2) * rexp (-p * (x ^ 2 + y ^ 2)))
  convert H2.add 1 1 (h.ders d w).1 (h.ders d (w * I)).2 using 1; ext p x y
  --> p x y : ℝ
  --> ⊢ … = 1 * ((↑m * h2 (m - 1) w x y * f p (x ^ 2 + y ^ 2) + 2 * x * h2 m w x y * (f' p (x ^ 2 + y ^ 2) - p * f p (x ^ 2 + y ^ 2))) * rexp (-p * (x ^ 2 + y ^ 2))) + 1 * ((↑m * h2 (m - 1) (w * I * I) x y * f p (x ^ 2 + y ^ 2) + 2 * y * h2 m (w * I) x y * (f' p (x ^ 2 + y ^ 2) - p * f p (x ^ 2 + y ^ 2))) * rexp (-p * (x ^ 2 + y ^ 2)))
  simp only [h2, e, pow_succ _ m]
  generalize (x + y * I) ^ m = u; generalize (x + y * I) ^ (m - 1) = v
  --> u v : ℂ
  --> ⊢ (w * (u * (↑x + ↑y * I))).re * (2 * … * rexp (-p * (x ^ 2 + y ^ 2))) = 1 * ((↑m * (w * v).re * f p (x ^ 2 + y ^ 2) + 2 * x * (w * u).re * …) * rexp (-p * (x ^ 2 + y ^ 2))) + 1 * ((↑m * (w * I * I * v).re * f p (x ^ 2 + y ^ 2) + 2 * y * (w * I * u).re * (f' p (x ^ 2 + y ^ 2) - p * f p (x ^ 2 + y ^ 2))) * rexp (-p * (x ^ 2 + y ^ 2)))
  simp; /-> ⊢ (w.re * (u.re * x - u.im * y) - w.im * (u.re * y + u.im * x)) * (… * rexp (-(p * (x ^ 2 + y ^ 2)))) = (↑m * (w.re * v.re - w.im * v.im) * f p (x ^ 2 + y ^ 2) + 2 * x * (w.re * u.re - w.im * u.im) * …) * rexp (-(p * (x ^ 2 + y ^ 2))) + (↑m * (-(w.re * v.re) + w.im * v.im) * f p (x ^ 2 + y ^ 2) + 2 * y * (-(w.im * u.re) - w.re * u.im) * …) * rexp (-(p * (x ^ 2 + y ^ 2))) -/ ring
theorem Good.down {m f g} {f' : ℝ → ℝ → ℝ} (h : Good (m + 1) f) (d : ∀ p s, HasDerivAt (f p) (f' p s) s)
    (e : ∀ p s, g p s = 2 * ((m + 1) * f p s + s * (f' p s - p * f p s))) : Good m g := by
  intro w
  --> w : ℂ  ⊢ H2 fun p x y => h2 m w x y * (g p (x ^ 2 + y ^ 2) * rexp (-p * (x ^ 2 + y ^ 2)))
  convert H2.add 1 (-1) (h.ders d w).1 (h.ders d (w * I)).2 using 1; ext p x y
  --> p x y : ℝ
  --> ⊢ … = 1 * ((↑(m + 1) * h2 (m + 1 - 1) w x y * f p (x ^ 2 + y ^ 2) + 2 * x * h2 (m + 1) w x y * (f' p (x ^ 2 + y ^ 2) - p * f p (x ^ 2 + y ^ 2))) * rexp (-p * (x ^ 2 + y ^ 2))) + -1 * ((↑(m + 1) * h2 (m + 1 - 1) (w * I * I) x y * f p (x ^ 2 + y ^ 2) + 2 * y * h2 (m + 1) (w * I) x y * (f' p (x ^ 2 + y ^ 2) - p * f p (x ^ 2 + y ^ 2))) * rexp (-p * (x ^ 2 + y ^ 2)))
  simp only [h2, e, pow_succ _ m, Nat.add_sub_cancel]
  generalize (x + y * I) ^ m = u
  --> u : ℂ
  --> ⊢ (w * u).re * (2 * ((↑m + 1) * f p (x ^ 2 + y ^ 2) + (x ^ 2 + y ^ 2) * …) * rexp (-p * (x ^ 2 + y ^ 2))) = 1 * ((↑(m + 1) * (w * u).re * f p (x ^ 2 + y ^ 2) + 2 * x * (w * (u * (↑x + ↑y * I))).re * …) * rexp (-p * (x ^ 2 + y ^ 2))) + -1 * ((↑(m + 1) * (w * I * I * u).re * f p (x ^ 2 + y ^ 2) + 2 * y * (w * I * (u * (↑x + ↑y * I))).re * (f' p (x ^ 2 + y ^ 2) - p * f p (x ^ 2 + y ^ 2))) * rexp (-p * (x ^ 2 + y ^ 2)))
  simp; ring
def La (m k : ℕ) (p s : ℝ) : ℝ := (-2 * p) ^ m * if k = 0 then 1 else if k = 1 then 4 * p * (p * s - (m + 1)) else
  16 * p ^ 2 * ((p * s) ^ 2 - 2 * (m + 2) * (p * s) + (m + 1) * (m + 2))
theorem good_La (m k) : Good m (La m k) := by
  have g0 (m) : Good m fun p _ => (-2 * p) ^ m := by
    induction m with
    --> ⊢ Good 0 fun p x => (-2 * p) ^ 0
    | zero => intro w; convert H2.add w.re 0 (.base 0 0) (.base 0 0) using 1; ext p x y; /-> w : ℂ;  p x y : ℝ  ⊢ h2 0 w x y * ((fun p x => (-2 * p) ^ 0) p (x ^ 2 + y ^ 2) * rexp (-p * (x ^ 2 + y ^ 2))) = w.re * (D 0 p x * D 0 p y) + 0 * (D 0 p x * D 0 p y) -/ simp [h2, D_zero, mul_add, exp_add]
    --> ih : Good m fun p x => (-2 * p) ^ m  ⊢ Good (m + 1) fun p x => (-2 * p) ^ (m + 1)
    | succ m ih => exact ih.up (fun p s => hasDerivAt_const s _) fun p s => by ring
  --> g0 : ∀ (m : ℕ), Good m fun p x => (-2 * p) ^ m
  have g1 : Good m fun p s => (-2 * p) ^ m * (4 * p * (p * s - (m + 1))) :=
    (g0 (m + 1)).down (fun p s => hasDerivAt_const s _) fun p s => by ring
  have g2 : Good (m + 1) fun p s => (-2 * p) ^ (m + 1) * (4 * p * (p * s - (m + 2))) :=
    g1.up (fun p s => ((((hasDerivAt_id' s).const_mul p).sub_const _).const_mul _).const_mul _) fun p s => by ring
  unfold La; split_ifs
  --> h✝ : k = 0  ⊢ Good m fun p s => (-2 * p) ^ m * 1
  · simpa only [mul_one] using g0 m
  --> h✝¹ : ¬k = 0;  h✝ : k = 1  ⊢ Good m fun p s => (-2 * p) ^ m * (4 * p * (p * s - (↑m + 1)))
  · exact g1
  --> h✝¹ : ¬k = 0;  h✝ : ¬k = 1
  --> ⊢ Good m fun p s => (-2 * p) ^ m * (16 * p ^ 2 * ((p * s) ^ 2 - 2 * (↑m + 2) * (p * s) + (↑m + 1) * (↑m + 2)))
  · exact g2.down (fun p s => ((((hasDerivAt_id' s).const_mul p).sub_const _).const_mul _).const_mul _) fun p s => by ring

def Fam (F : ℝ → ℝ → ℝ → ℝ) (v : ℕ) (P p : ℝ) (x : Space) : ℝ := F p (x 0) (x 1) * D v p (P - x 2)
theorem fam_base (t u v P p) : Fam (fun p x y => D t p x * D u p y) v P p = fun x => (-1) ^ (t + u) * hermiteGauss p ![t, u, v] (!₂[0, 0, P] - x) := by
  ext x
  --> x : Space
  --> ⊢ Fam (fun p x y => D t p x * D u p y) v P p x = (-1) ^ (t + u) * hermiteGauss p ![t, u, v] (!₂[0, 0, P] - x)
  have a := D_neg t p (-x 0); have b := D_neg u p (-x 1)
  --> a : D t p (- -x.ofLp 0) = (-1) ^ t * D t p (-x.ofLp 0)
  --> b : D u p (- -x.ofLp 1) = (-1) ^ u * D u p (-x.ofLp 1)
  rw [neg_neg] at a b
  --> a : D t p (x.ofLp 0) = (-1) ^ t * D t p (-x.ofLp 0)
  --> b : D u p (x.ofLp 1) = (-1) ^ u * D u p (-x.ofLp 1)
  simp [Fam, hermiteGauss_eq_prod, Fin.prod_univ_three, a, b]; /-> ⊢ (-1) ^ t * D t p (-x.ofLp 0) * ((-1) ^ u * D u p (-x.ofLp 1)) * D v p (P - x.ofLp 2) = (-1) ^ (t + u) * (D t p (-x.ofLp 0) * D u p (-x.ofLp 1) * D v p (P - x.ofLp 2)) -/ ring
open Classical in
def mk' (f : Space → ℝ) : TF := if h : Trial f then .mk f h else 0
theorem mk'_apply {f} (h : Trial f) : (mk' f).fn = f := by simp [mk', h]
theorem H2.trial {F} (h : H2 F) (v P) {p} (hp : 0 < p) : Trial (Fam F v P p) := by
  induction h with
  --> t u : ℕ  ⊢ Trial (Fam (fun p x y => D t p x * D u p y) v P p)
  | base t u => rw [fam_base]; /-> ⊢ Trial fun x => (-1) ^ (t + u) * hermiteGauss p ![t, u, v] (!₂[0, 0, P] - x) -/ fun_prop (disch := assumption)
  --> a b : ℝ;  a✝¹ : H2 F✝;  a✝ : H2 G✝;  f : Trial (Fam F✝ v P p);  g : Trial (Fam G✝ v P p)
  --> ⊢ Trial (Fam (fun p x y => a * F✝ p x y + b * G✝ p x y) v P p)
  | add a b _ _ f g => convert (a • TF.mk _ f + b • TF.mk _ g).trial using 1; ext; simp [Fam]; /-> x✝ : Space  ⊢ (a * F✝ p (x✝.ofLp 0) (x✝.ofLp 1) + b * G✝ p (x✝.ofLp 0) (x✝.ofLp 1)) * D v p (P - x✝.ofLp 2) = a * (F✝ p (x✝.ofLp 0) (x✝.ofLp 1) * D v p (P - x✝.ofLp 2)) + b * (G✝ p (x✝.ofLp 0) (x✝.ofLp 1) * D v p (P - x✝.ofLp 2)) -/ ring
theorem fam_add {F G} (f : H2 F) (g : H2 G) (a b : ℝ) (v P) {p} (hp : 0 < p) :
    mk' (Fam (fun p x y => a * F p x y + b * G p x y) v P p) = a • mk' (Fam F v P p) + b • mk' (Fam G v P p) := by
  ext; simp [mk'_apply ((H2.add a b f g).trial v P hp), mk'_apply (f.trial v P hp), mk'_apply (g.trial v P hp), Fam]; /-> x✝ : Space  ⊢ (a * F p (x✝.ofLp 0) (x✝.ofLp 1) + b * G p (x✝.ofLp 0) (x✝.ofLp 1)) * D v p (P - x✝.ofLp 2) = a * (F p (x✝.ofLp 0) (x✝.ofLp 1) * D v p (P - x✝.ofLp 2)) + b * (G p (x✝.ofLp 0) (x✝.ofLp 1) * D v p (P - x✝.ofLp 2)) -/ ring

def Rel (F G : ℝ → TF) : Prop := ∃ O : ℝ → ℝ, Continuous O ∧ ∀ p > 0, ∀ q > 0,
  ip (F p) (G q) = √(π / (p + q)) ^ 3 * O (p * q / (p + q)) ∧
  cd (F p) (G q) = 2 * π ^ 2 * √(π / (p + q)) / (p * q) * ∫ w in (0:ℝ)..1, O (p * q / (p + q) * w ^ 2)
theorem Rel.symm {F G} (h : Rel F G) : Rel G F := by
  obtain ⟨O, c, h⟩ := h
  --> O : ℝ → ℝ;  c : Continuous O
  --> h : ∀ p > 0, ∀ q > 0, (ip (F p)) (G q) = √(π / (p + q)) ^ 3 * O (p * q / (p + q)) ∧ (cd (F p)) (G q) = 2 * π ^ 2 * √(π / (p + q)) / (p * q) * ∫ (w : ℝ) in 0..1, O (p * q / (p + q) * w ^ 2)
  refine ⟨O, c, fun p hp q hq => ?_⟩
  --> p : ℝ;  hp : p > 0;  q : ℝ;  hq : q > 0
  --> ⊢ (ip (G p)) (F q) = √(π / (p + q)) ^ 3 * O (p * q / (p + q)) ∧ (cd (G p)) (F q) = 2 * π ^ 2 * √(π / (p + q)) / (p * q) * ∫ (w : ℝ) in 0..1, O (p * q / (p + q) * w ^ 2)
  rw [ip_comm, cd_comm, add_comm p, mul_comm p]; /-> ⊢ (ip (F q)) (G p) = √(π / (q + p)) ^ 3 * O (q * p / (q + p)) ∧ (cd (F q)) (G p) = 2 * π ^ 2 * √(π / (q + p)) / (q * p) * ∫ (w : ℝ) in 0..1, O (q * p / (q + p) * w ^ 2) -/ exact h q hq p hp
theorem Rel.ind {v P G} (b : ∀ t u, Rel (fun p => mk' (Fam (fun p x y => D t p x * D u p y) v P p)) G) {F} (h : H2 F) :
    Rel (fun p => mk' (Fam F v P p)) G := by
  induction h with
  --> t u : ℕ  ⊢ Rel (fun p => mk' (Fam (fun p x y => D t p x * D u p y) v P p)) G
  | base t u => exact b t u
  | add a b f g f1 g1 =>
    --> a b : ℝ;  f : H2 F✝;  g : H2 G✝;  f1 : Rel (fun p => mk' (Fam F✝ v P p)) G
    --> g1 : Rel (fun p => mk' (Fam G✝ v P p)) G
    --> ⊢ Rel (fun p => mk' (Fam (fun p x y => a * F✝ p x y + b * G✝ p x y) v P p)) G
    obtain ⟨O, c, h⟩ := f1; obtain ⟨O', c', h'⟩ := g1
    --> O : ℝ → ℝ;  c : Continuous O
    --> h : ∀ p > 0, ∀ q > 0, (ip ((fun p => mk' (Fam F✝ v P p)) p)) (G q) = √(π / (p + q)) ^ 3 * O (p * q / (p + q)) ∧ (cd ((fun p => mk' (Fam F✝ v P p)) p)) (G q) = 2 * π ^ 2 * √(π / (p + q)) / (p * q) * ∫ (w : ℝ) in 0..1, O (p * q / (p + q) * w ^ 2)
    --> O' : ℝ → ℝ;  c' : Continuous O'
    --> h' : ∀ p > 0, ∀ q > 0, (ip ((fun p => mk' (Fam G✝ v P p)) p)) (G q) = √(π / (p + q)) ^ 3 * O' (p * q / (p + q)) ∧ (cd ((fun p => mk' (Fam G✝ v P p)) p)) (G q) = 2 * π ^ 2 * √(π / (p + q)) / (p * q) * ∫ (w : ℝ) in 0..1, O' (p * q / (p + q) * w ^ 2)
    refine ⟨fun x => a * O x + b * O' x, by fun_prop, fun p hp q hq => ?_⟩
    --> p : ℝ;  hp : p > 0;  q : ℝ;  hq : q > 0
    --> ⊢ (ip (… p)) (G q) = √(π / (p + q)) ^ 3 * (fun x => a * O x + b * O' x) (p * q / (p + q)) ∧ (cd ((fun p => mk' (Fam (fun p x y => a * F✝ p x y + b * G✝ p x y) v P p)) p)) (G q) = 2 * π ^ 2 * √(π / (p + q)) / (p * q) * ∫ (w : ℝ) in 0..1, (fun x => a * O x + b * O' x) (p * q / (p + q) * w ^ 2)
    simp only [fam_add f g a b v P hp, map_add, map_smul, LinearMap.add_apply, LinearMap.smul_apply, smul_eq_mul, h p hp q hq, h' p hp q hq]
    rw [intervalIntegral.integral_add (Continuous.intervalIntegrable (by fun_prop) _ _) (Continuous.intervalIntegrable (by fun_prop) _ _)]
    simp only [intervalIntegral.integral_const_mul]
    constructor <;> ring
theorem H2.rel {F G} (f : H2 F) (g : H2 G) (v P u Q) : Rel (fun p => mk' (Fam F v P p)) fun p => mk' (Fam G u Q p) := by
  refine Rel.ind (fun t1 t2 => (Rel.ind (fun s1 s2 => ?_) g).symm) f
  --> t1 t2 s1 s2 : ℕ
  --> ⊢ Rel (fun p => mk' (Fam (fun p x y => D s1 p x * D s2 p y) u Q p)) fun p => mk' (Fam (fun p x y => D t1 p x * D t2 p y) v P p)
  refine ⟨fun a => (-1) ^ (s1 + s2) * (-1) ^ (t1 + t2) * (-1) ^ (t1 + t2 + v) * hermiteGauss a (![s1, s2, u] + ![t1, t2, v]) (!₂[0, 0, Q] - !₂[0, 0, P]), by fun_prop, fun p hp q hq => ?_⟩
  --> p : ℝ;  hp : p > 0;  q : ℝ;  hq : q > 0  ⊢ (long)
  simp only [ip_def, cd_def, mk'_apply ((H2.base _ _).trial _ _ hp), mk'_apply ((H2.base _ _).trial _ _ hq)]
  simp only [fam_base, mul_mul_mul_comm ((-1 : ℝ) ^ (s1 + s2)) (hermiteGauss _ _ _), mul_div_assoc ((-1 : ℝ) ^ (s1 + s2) * _), integral_const_mul,
    intervalIntegral.integral_const_mul, hermiteGauss_overlap hp hq.le, hermiteGauss_repulsion hp hq, hermiteCoulomb, pow_zero, one_mul]
  constructor <;> simp <;> ring

theorem int_split (F : ℝ → ℝ → ℝ) (G : ℝ → ℝ) : ∫ x : Space, F (x 0) (x 1) * G (x 2) = (∫ p : ℝ × ℝ, F p.1 p.2) * ∫ z, G z := by
  have a := (PiLp.volume_preserving_toLp (Fin 3)).integral_comp (MeasurableEquiv.toLp 2 _).measurableEmbedding fun x : Space => F (x 0) (x 1) * G (x 2)
  --> a : ∫ (x : Fin 3 → ℝ), F ((WithLp.toLp 2 x).ofLp 0) ((WithLp.toLp 2 x).ofLp 1) * G ((WithLp.toLp 2 x).ofLp 2) ∂volume = ∫ (y : WithLp 2 (Fin 3 → ℝ)), F (y.ofLp 0) (y.ofLp 1) * G (y.ofLp 2) ∂volume
  have b := (volume_preserving_piFinSuccAbove (fun _ : Fin 3 => ℝ) 2).integral_comp' fun p => G p.1 * F (p.2 0) (p.2 1)
  --> b : ∫ (x : Fin (2 + 1) → ℝ), G ((MeasurableEquiv.piFinSuccAbove (fun x => ℝ) 2) x).1 * F (((MeasurableEquiv.piFinSuccAbove (fun x => ℝ) 2) x).2 0) (((MeasurableEquiv.piFinSuccAbove (fun x => ℝ) 2) x).2 1) ∂volume = ∫ (y : ℝ × (Fin 2 → ℝ)), G y.1 * F (y.2 0) (y.2 1) ∂volume
  have c := (volume_preserving_finTwoArrow ℝ).integral_comp' fun p => F p.1 p.2
  --> c : ∫ (x : Fin 2 → ℝ), F (MeasurableEquiv.finTwoArrow x).1 (MeasurableEquiv.finTwoArrow x).2 = ∫ (y : ℝ × ℝ), F y.1 y.2
  rw [← a, ← c, mul_comm, ← integral_prod_mul]
  --> ⊢ ∫ (x : Fin 3 → ℝ), F ((WithLp.toLp 2 x).ofLp 0) ((WithLp.toLp 2 x).ofLp 1) * G ((WithLp.toLp 2 x).ofLp 2) ∂volume = ∫ (z : ℝ × (Fin 2 → ℝ)), G z.1 * F (MeasurableEquiv.finTwoArrow z.2).1 (MeasurableEquiv.finTwoArrow z.2).2 ∂volume.prod volume
  refine Eq.trans ?_ b
  --> ⊢ … = ∫ (x : Fin (2 + 1) → ℝ), G ((MeasurableEquiv.piFinSuccAbove (fun x => ℝ) 2) x).1 * F (((MeasurableEquiv.piFinSuccAbove (fun x => ℝ) 2) x).2 0) (((MeasurableEquiv.piFinSuccAbove (fun x => ℝ) 2) x).2 1) ∂volume
  congr 1; ext x; /-> x : Fin 3 → ℝ  ⊢ F ((WithLp.toLp 2 x).ofLp 0) ((WithLp.toLp 2 x).ofLp 1) * G ((WithLp.toLp 2 x).ofLp 2) = G ((MeasurableEquiv.piFinSuccAbove (fun x => ℝ) 2) x).1 * F (((MeasurableEquiv.piFinSuccAbove (fun x => ℝ) 2) x).2 0) (((MeasurableEquiv.piFinSuccAbove (fun x => ℝ) 2) x).2 1) -/ exact mul_comm _ _
def rho (m k : ℕ) (P : ℝ) : ℝ := (if m = 0 then 1 else 1 / 2) * π * ((m + k).factorial : ℝ) / P ^ (m + k + 1)
theorem int_plane (m k : ℕ) {P : ℝ} (hP : 0 < P) :
    ∫ p : ℝ × ℝ, h2 m 1 p.1 p.2 ^ 2 * (p.1 ^ 2 + p.2 ^ 2) ^ k * exp (-P * (p.1 ^ 2 + p.2 ^ 2)) = rho m k P := by
  rw [← integral_comp_polarCoord_symm]
  --> ⊢ ∫ (p : ℝ × ℝ) in polarCoord.target, p.1 • (h2 m 1 (↑polarCoord.symm p).1 (↑polarCoord.symm p).2 ^ 2 * ((↑polarCoord.symm p).1 ^ 2 + (↑polarCoord.symm p).2 ^ 2) ^ k * rexp (-P * ((↑polarCoord.symm p).1 ^ 2 + (↑polarCoord.symm p).2 ^ 2))) = rho m k P
  trans (∫ r in Set.Ioi 0, r ^ (2 * (m + k) + 1) * exp (-P * r ^ 2)) * ∫ t in Set.Ioo (-π) π, cos (m * t) ^ 2
  --> ⊢ … = (∫ (r : ℝ) in Set.Ioi 0, r ^ (2 * (m + k) + 1) * rexp (-P * r ^ 2)) * ∫ (t : ℝ) in Set.Ioo (-π) π, cos (↑m * t) ^ 2
  · rw [← setIntegral_prod_mul]; refine integral_congr_ae (.of_forall fun ⟨r, t⟩ => ?_)
    --> x✝ : ℝ × ℝ;  r t : ℝ
    --> ⊢ (fun p => …) (r, t) = (fun z => z.1 ^ (2 * (m + k) + 1) * rexp (-P * z.1 ^ 2) * cos (↑m * z.2) ^ 2) (r, t)
    have a : (r * cos t) ^ 2 + (r * sin t) ^ 2 = r ^ 2 := by linear_combination r ^ 2 * sin_sq_add_cos_sq t
    have b : h2 m 1 (r * cos t) (r * sin t) = r ^ m * cos (m * t) := by
      rw [← Complex.exp_ofReal_mul_I_re (m * t), ← Complex.re_ofReal_mul, h2]; congr 1
      --> ⊢ 1 * (↑(r * cos t) + ↑(r * sin t) * I) ^ m = ↑(r ^ m) * Complex.exp (↑(↑m * t) * I)
      push_cast; rw [mul_assoc (m : ℂ), Complex.exp_nat_mul, Complex.exp_mul_I, ← mul_pow]; /-> ⊢ 1 * (↑r * Complex.cos ↑t + ↑r * Complex.sin ↑t * I) ^ m = (↑r * (Complex.cos ↑t + Complex.sin ↑t * I)) ^ m -/ ring
    simp only [polarCoord_symm_apply, a, b, smul_eq_mul]; /-> ⊢ r * ((r ^ m * cos (↑m * t)) ^ 2 * (r ^ 2) ^ k * rexp (-P * r ^ 2)) = r ^ (2 * (m + k) + 1) * rexp (-P * r ^ 2) * cos (↑m * t) ^ 2 -/ ring
  --> ⊢ (∫ (r : ℝ) in Set.Ioi 0, r ^ (2 * (m + k) + 1) * rexp (-P * r ^ 2)) * ∫ (t : ℝ) in Set.Ioo (-π) π, cos (↑m * t) ^ 2 = rho m k P
  have a := integral_rpow_mul_exp_neg_mul_rpow (p := 2) (q := (2 * (m + k) + 1 : ℕ)) two_pos (by linarith [Nat.cast_nonneg (α := ℝ) (2 * (m + k) + 1)]) hP
  --> a : ∫ (x : ℝ) in Set.Ioi 0, x ^ ↑(2 * (m + k) + 1) * rexp (-P * x ^ 2) = P ^ (-(↑(2 * (m + k) + 1) + 1) / 2) * (1 / 2) * Gamma ((↑(2 * (m + k) + 1) + 1) / 2)
  rw [neg_div, show (((2 * (m + k) + 1 : ℕ) : ℝ) + 1) / 2 = (m + k : ℕ) + 1 by push_cast; ring, Gamma_nat_eq_factorial, rpow_neg hP.le, ← Nat.cast_succ] at a
  --> a : … = (P ^ ↑(m + k).succ)⁻¹ * (1 / 2) * ↑(m + k).factorial
  simp only [rpow_natCast, rpow_two] at a
  --> a : ∫ (x : ℝ) in Set.Ioi 0, x ^ (2 * (m + k) + 1) * rexp (-P * x ^ 2) = (P ^ (m + k).succ)⁻¹ * (1 / 2) * ↑(m + k).factorial
  rw [a, ← integral_Ioc_eq_integral_Ioo, ← intervalIntegral.integral_of_le (by linarith [pi_pos]), rho]
  --> ⊢ (P ^ (m + k).succ)⁻¹ * (1 / 2) * ↑(m + k).factorial * ∫ (x : ℝ) in -π..π, cos (↑m * x) ^ 2 = (if m = 0 then 1 else 1 / 2) * π * ↑(m + k).factorial / P ^ (m + k + 1)
  split_ifs with h
  --> h : m = 0  ⊢ … = 1 * π * ↑(m + k).factorial / P ^ (m + k + 1)
  · simp [h]; /-> ⊢ (P ^ (k + 1))⁻¹ * 2⁻¹ * ↑k.factorial * (π + π) = π * ↑k.factorial / P ^ (k + 1) -/ ring
  --> h : ¬m = 0  ⊢ … = 1 / 2 * π * ↑(m + k).factorial / P ^ (m + k + 1)
  · have : (m : ℝ) ≠ 0 := mod_cast h
    rw [intervalIntegral.integral_comp_mul_left (fun x => cos x ^ 2) this, integral_cos_sq]
    --> ⊢ … * (↑m)⁻¹ • ((cos (↑m * π) * sin (↑m * π) - cos (↑m * -π) * sin (↑m * -π) + ↑m * π - ↑m * -π) / 2) = …
    simp; /-> ⊢ (P ^ (m + k + 1))⁻¹ * 2⁻¹ * ↑(m + k).factorial * ((↑m)⁻¹ * (↑m * π)) = 2⁻¹ * π * ↑(m + k).factorial / P ^ (m + k + 1) -/ field_simp
theorem cl_ip_sep (m k : ℕ) {P : ℝ} (hP : 0 < P) {f g : TF} (G : ℝ → ℝ) (h : ∀ x, f x * g x = ss x ^ k * exp (-P * ss x) * G (x 2)) :
    cl ip m f g = rho m k P * ∫ z, G z := by
  rw [cl_def, ip_def, ← int_plane m k hP, ← int_split fun x y => h2 m 1 x y ^ 2 * (x ^ 2 + y ^ 2) ^ k * exp (-P * (x ^ 2 + y ^ 2))]
  --> ⊢ ∫ (x : Space), ↑((hm m 1) f) x * ↑((hm m 1) g) x = ∫ (x : Space), h2 m 1 (x.ofLp 0) (x.ofLp 1) ^ 2 * (x.ofLp 0 ^ 2 + x.ofLp 1 ^ 2) ^ k * rexp (-P * (x.ofLp 0 ^ 2 + x.ofLp 1 ^ 2)) * G (x.ofLp 2)
  congr 1; ext x; rw [hm_apply, hm_apply, mul_mul_mul_comm, h]; simp only [hh, h2, ze, ss]; /-> x : Space  ⊢ (1 * (↑(x.ofLp 0) + ↑(x.ofLp 1) * I) ^ m).re * (1 * (↑(x.ofLp 0) + ↑(x.ofLp 1) * I) ^ m).re * ((x.ofLp 0 ^ 2 + x.ofLp 1 ^ 2) ^ k * … * G (x.ofLp 2)) = (1 * (↑(x.ofLp 0) + ↑(x.ofLp 1) * I) ^ m).re ^ 2 * (x.ofLp 0 ^ 2 + x.ofLp 1 ^ 2) ^ k * rexp (-P * (x.ofLp 0 ^ 2 + x.ofLp 1 ^ 2)) * G (x.ofLp 2) -/ ring

def TT (p P : ℝ) (k v : ℕ) : TF := sm k (mk' (Fam (fun p x y => D 0 p x * D 0 p y) v P p))
theorem TT_apply {p} (hp : 0 < p) (P k v x) : TT p P k v x = ss x ^ k * exp (-p * ss x) * D v p (P - x 2) := by
  rw [TT, sm_apply, mk'_apply ((H2.base _ _).trial _ _ hp)]
  --> ⊢ ss x ^ k * Fam (fun p x y => D 0 p x * D 0 p y) v P p x = ss x ^ k * rexp (-p * ss x) * D v p (P - x.ofLp 2)
  simp only [Fam, D_zero, ss, mul_add, exp_add]; /-> ⊢ (x.ofLp 0 ^ 2 + x.ofLp 1 ^ 2) ^ k * (rexp (-p * x.ofLp 0 ^ 2) * rexp (-p * x.ofLp 1 ^ 2) * D v p (P - x.ofLp 2)) = (x.ofLp 0 ^ 2 + x.ofLp 1 ^ 2) ^ k * (rexp (-p * x.ofLp 0 ^ 2) * rexp (-p * x.ofLp 1 ^ 2)) * D v p (P - x.ofLp 2) -/ ring
theorem ax_TT {p} (hp : 0 < p) (P k v) : TT p P k v ∈ Ax := fun x y a b => by simp [TT_apply hp, a, b]
def LL (m : ℕ) (p P : ℝ) (k v : ℕ) : TF := (-2 * p) ^ m • if k = 0 then TT p P 0 v else if k = 1 then
  (4 * p) • (p • TT p P 1 v - (m + 1 : ℝ) • TT p P 0 v) else
  (16 * p ^ 2) • (p ^ 2 • TT p P 2 v - (2 * (m + 2) * p) • TT p P 1 v + ((m + 1) * (m + 2) : ℝ) • TT p P 0 v)
theorem LL_fam {p} (hp : 0 < p) (m P k v) : mk' (Fam (fun p x y => h2 m 1 x y * (La m k p (x ^ 2 + y ^ 2) * exp (-p * (x ^ 2 + y ^ 2)))) v P p) = hm m 1 (LL m p P k v) := by
  ext x; rw [mk'_apply ((good_La m k 1).trial _ _ hp), hm_apply, show hh m 1 x = h2 m 1 (x 0) (x 1) from rfl]
  --> x : Space  ⊢ Fam … v P p x = h2 m 1 (x.ofLp 0) (x.ofLp 1) * ↑(LL m p P k v) x
  simp only [Fam, La, LL]; split_ifs <;> simp only [TF.smul_apply, TF.add_apply, TF.sub_apply, TT_apply hp, ss] <;> ring
theorem DD {p q} (hp : 0 < p) (hq : 0 < q) (P Q v u) : ∫ z, D v p (P - z) * D u q (Q - z) = (-1) ^ u * (√(π / (p + q)) * D (v + u) (p * q / (p + q)) (P - Q)) := by
  rw [← integral_D_mul_D hp hq.le, ← integral_const_mul]; congr 1; ext z
  --> z : ℝ  ⊢ D v p (P - z) * D u q (Q - z) = (-1) ^ u * (D v p (P - z) * D u q (z - Q))
  rw [← neg_sub z Q, D_neg]; /-> ⊢ D v p (P - z) * ((-1) ^ u * D u q (z - Q)) = (-1) ^ u * (D v p (P - z) * D u q (z - Q)) -/ ring
theorem TT_ip {p q} (hp : 0 < p) (hq : 0 < q) (m P Q k l v u) :
    cl ip m (TT p P k v) (TT q Q l u) = rho m (k + l) (p + q) * ((-1) ^ u * (√(π / (p + q)) * D (v + u) (p * q / (p + q)) (P - Q))) := by
  rw [← DD hp hq]; refine cl_ip_sep _ _ (by positivity) _ fun x => ?_
  --> x : Space
  --> ⊢ ↑(TT p P k v) x * ↑(TT q Q l u) x = ss x ^ (k + l) * rexp (-(p + q) * ss x) * (D v p (P - x.ofLp 2) * D u q (Q - x.ofLp 2))
  simp only [TT_apply hp, TT_apply hq, neg_add, add_mul, exp_add]; /-> ⊢ ss x ^ k * rexp (-p * ss x) * D v p (P - x.ofLp 2) * (ss x ^ l * rexp (-q * ss x) * D u q (Q - x.ofLp 2)) = ss x ^ (k + l) * (rexp (-p * ss x) * rexp (-q * ss x)) * … -/ ring
def gam (m k : ℕ) : ℝ := (if m = 0 then 1 else 1 / 2) * ((m + k).factorial : ℝ) * (-2) ^ m * 2 ^ k
theorem LL_ip {p} (hp : 0 < p) (m P Q v u) {k l} (hk : k < 3) (hl : l < 3) :
    cl ip m (LL m (2 * p) P k v) (LL m (2 * p) Q l u) = √(π / (4 * p)) ^ 3 * ((-1) ^ u * gam m (k + l) * ((-2 * p) ^ (m + (k + l)) * D (v + u) p (P - Q))) := by
  have h : 0 < 2 * p := by positivity
  have a : 2 * p + 2 * p = 4 * p := by ring
  have b : 2 * p * (2 * p) / (4 * p) = p := by field_simp; /-> ⊢ 2 ^ 2 = 4 -/ ring
  obtain ⟨R, r⟩ : ∃ R : ℕ → ℝ, ∀ n, rho m n (4 * p) = R n / (-2 * (2 * p)) ^ m / (-2 * (2 * p)) ^ m ∧ R n = gam m 0 * (-2 * p) ^ m * π * ((m + n).factorial / m.factorial) / (4 * p) ^ (n + 1) := by
    refine ⟨_, fun n => ⟨?_, rfl⟩⟩
    --> n : ℕ  ⊢ rho m n (4 * p) = … / (-2 * (2 * p)) ^ m / (-2 * (2 * p)) ^ m
    have e : (-2 * (2 * p)) ^ m * (-2 * (2 * p)) ^ m = (-2) ^ m * (-2 * p) ^ m * (4 * p) ^ m := by simp only [← mul_pow]; congr 1; /-> ⊢ -2 * (2 * p) * (-2 * (2 * p)) = -2 * (-2 * p) * (4 * p) -/ ring
    have : (-2 * p) ^ m ≠ 0 := by positivity
    rw [div_div _ ((-2 * (2 * p)) ^ m), e, rho, gam, add_assoc m, pow_add _ m, add_zero]
    --> ⊢ (if m = 0 then 1 else 1 / 2) * π * ↑(m + n).factorial / ((4 * p) ^ m * (4 * p) ^ (n + 1)) = (if m = 0 then 1 else 1 / 2) * ↑m.factorial * (-2) ^ m * 2 ^ 0 * (-2 * p) ^ m * π * (↑(m + n).factorial / ↑m.factorial) / (4 * p) ^ (n + 1) / ((-2) ^ m * (-2 * p) ^ m * (4 * p) ^ m)
    generalize (-2 * p) ^ m = t at *; /-> t : ℝ;  e : (-2 * (2 * p)) ^ m * (-2 * (2 * p)) ^ m = (-2) ^ m * t * (4 * p) ^ m;  this : t ≠ 0  ⊢ … = … * t * π * (↑(m + n).factorial / ↑m.factorial) / (4 * p) ^ (n + 1) / ((-2) ^ m * t * (4 * p) ^ m) -/ field_simp
  rw [pow_succ (√_) 2, sq_sqrt (by positivity)]
  --> ⊢ … = π / (4 * p) * √(π / (4 * p)) * …
  have n0 : (-2 * (2 * p)) ^ m ≠ 0 := by positivity
  interval_cases k <;> interval_cases l <;>
    simp only [LL, if_true, if_false, one_ne_zero, OfNat.ofNat_ne_zero, OfNat.ofNat_ne_one, map_add, map_sub, map_smul, LinearMap.add_apply, LinearMap.sub_apply, LinearMap.smul_apply, smul_eq_mul, TT_ip h h, a, b, r, gam, Nat.reduceAdd, add_zero, Nat.factorial_succ, pow_add _ m] <;>
    push_cast <;> generalize (-2 * (2 * p)) ^ m = t at n0 ⊢ <;> generalize (-2 * p) ^ m = t' <;> field_simp <;> ring
def Rz (n v : ℕ) (a d : ℝ) : ℝ := ∫ w in (0:ℝ)..1, (-2 * (a * w ^ 2)) ^ n * D v (a * w ^ 2) d
theorem LL_cd {p q} (hp : 0 < p) (hq : 0 < q) (m P Q v u) {k l} (hk : k < 3) (hl : l < 3) :
    cl cd m (LL m p P k v) (LL m q Q l u) = 2 * π ^ 2 * √(π / (p + q)) / (p * q) * ((-1) ^ u * gam m (k + l) * Rz (m + (k + l)) (v + u) (p * q / (p + q)) (P - Q)) := by
  obtain ⟨O, -, h⟩ := (good_La m k 1).rel (good_La m l 1) v P u Q
  --> O : ℝ → ℝ
  have := (h p hp q hq).2
  --> this : (cd ((fun p => mk' (Fam (fun p x y => h2 m 1 x y * (La m k p (x ^ 2 + y ^ 2) * rexp (-p * (x ^ 2 + y ^ 2)))) v P p)) p)) ((fun p => mk' (Fam (fun p x y => h2 m 1 x y * (La m l p (x ^ 2 + y ^ 2) * rexp (-p * (x ^ 2 + y ^ 2)))) u Q p)) q) = 2 * π ^ 2 * √(π / (p + q)) / (p * q) * ∫ (w : ℝ) in 0..1, O (p * q / (p + q) * w ^ 2)
  simp only [LL_fam hp, LL_fam hq] at this
  --> this : (cd ((hm m 1) (LL m p P k v))) ((hm m 1) (LL m q Q l u)) = …
  rw [cl_def, this, Rz, ← intervalIntegral.integral_const_mul (_ * gam _ _)]; congr 1
  --> ⊢ ∫ (w : ℝ) in 0..1, O (p * q / (p + q) * w ^ 2) = ∫ (x : ℝ) in 0..1, (-1) ^ u * gam m (k + l) * ((-2 * (p * q / (p + q) * x ^ 2)) ^ (m + (k + l)) * D (v + u) (p * q / (p + q) * x ^ 2) (P - Q))
  refine intervalIntegral.integral_congr_ae (.of_forall fun w hw => ?_)
  --> w : ℝ;  hw : w ∈ Set.uIoc 0 1
  --> ⊢ O (p * q / (p + q) * w ^ 2) = (-1) ^ u * gam m (k + l) * ((-2 * (p * q / (p + q) * w ^ 2)) ^ (m + (k + l)) * D (v + u) (p * q / (p + q) * w ^ 2) (P - Q))
  have w0 : 0 < w := by simp at hw; /-> hw : 0 < w ∧ w ≤ 1 -/ exact hw.1
  have a0 : 0 < p * q / (p + q) * w ^ 2 := by positivity
  generalize p * q / (p + q) * w ^ 2 = a at a0 ⊢
  --> a : ℝ;  a0 : 0 < a
  --> ⊢ O a = (-1) ^ u * gam m (k + l) * ((-2 * a) ^ (m + (k + l)) * D (v + u) a (P - Q))
  have a2 : 0 < 2 * a := by positivity
  have := (h _ a2 _ a2).1
  --> this : (ip ((fun p => mk' (Fam (fun p x y => h2 m 1 x y * (La m k p (x ^ 2 + y ^ 2) * rexp (-p * (x ^ 2 + y ^ 2)))) v P p)) (2 * a))) ((fun p => mk' (Fam (fun p x y => h2 m 1 x y * (La m l p (x ^ 2 + y ^ 2) * rexp (-p * (x ^ 2 + y ^ 2)))) u Q p)) (2 * a)) = √(π / (2 * a + 2 * a)) ^ 3 * O (2 * a * (2 * a) / (2 * a + 2 * a))
  simp only [LL_fam a2] at this
  --> this : (ip ((hm m 1) (LL m (2 * a) P k v))) ((hm m 1) (LL m (2 * a) Q l u)) = …
  rw [← cl_def, LL_ip a0 _ _ _ _ _ hk hl, show 2 * a + 2 * a = 4 * a by ring, show 2 * a * (2 * a) / (4 * a) = a by field_simp; ring] at this
  --> this : √(π / (4 * a)) ^ 3 * ((-1) ^ u * gam m (k + l) * ((-2 * a) ^ (m + (k + l)) * D (v + u) a (P - Q))) = √(π / (4 * a)) ^ 3 * O a
  exact (mul_left_cancel₀ (by positivity) this).symm
def lag (m k i : ℕ) (p : ℝ) : ℝ := (k.choose i : ℝ) * (∏ j ∈ range (k - i), ((m + i + j + 1 : ℕ) : ℝ)) / (p ^ k * (4 * p) ^ i * (-2 * p) ^ m)
theorem TT_LL {p} (hp : 0 < p) (m P v) {k} (hk : k < 3) : TT p P k v = lc (k + 1) (lag m k · p) (LL m p P · v) := by
  have n0 : (-2 * p) ^ m ≠ 0 := by positivity
  ext x; simp only [lc_apply, lag, LL]; generalize (-2 * p) ^ m = t at *
  --> x : Space;  t : ℝ;  n0 : t ≠ 0
  --> ⊢ ↑(TT p P k v) x = ∑ i ∈ range (k + 1), (↑(k.choose i) * ∏ j ∈ range (k - i), ↑(m + i + j + 1)) / (p ^ k * (4 * p) ^ i * t) * ↑(t • if i = 0 then TT p P 0 v else if i = 1 then (4 * p) • (p • TT p P 1 v - (↑m + 1) • TT p P 0 v) else (16 * p ^ 2) • (p ^ 2 • TT p P 2 v - (2 * (↑m + 2) * p) • TT p P 1 v + ((↑m + 1) * (↑m + 2)) • TT p P 0 v)) x
  interval_cases k <;> simp [sum_range_succ, prod_range_succ] <;> field_simp <;> ring
theorem TT_cd {p q} (hp : 0 < p) (hq : 0 < q) (m P Q v u) {k l} (hk : k < 3) (hl : l < 3) :
    cl cd m (TT p P k v) (TT q Q l u) = (-1) ^ u * ∑ i ∈ range (k + 1), lag m k i p * ∑ j ∈ range (l + 1), lag m l j q * gam m (i + j) *
      (2 * π ^ 2 * √(π / (p + q)) / (p * q) * Rz (m + (i + j)) (v + u) (p * q / (p + q)) (P - Q)) := by
  rw [TT_LL hp m P v hk, TT_LL hq m Q u hl, lc_left]; simp only [lc_right, mul_sum]
  --> ⊢ ∑ x ∈ range (k + 1), ∑ i ∈ range (l + 1), lag m k x p * (lag m l i q * ((cl cd m) (LL m p P x v)) (LL m q Q i u)) = ∑ x ∈ range (k + 1), ∑ i ∈ range (l + 1), (-1) ^ u * (lag m k x p * (lag m l i q * gam m (x + i) * (… * Rz (m + (x + i)) (v + u) (p * q / (p + q)) (P - Q))))
  refine sum_congr rfl fun i hi => sum_congr rfl fun j hj => ?_
  --> i : ℕ;  hi : i ∈ range (k + 1);  j : ℕ;  hj : j ∈ range (l + 1)
  --> ⊢ lag m k i p * (lag m l j q * ((cl cd m) (LL m p P i v)) (LL m q Q j u)) = (-1) ^ u * (lag m k i p * (lag m l j q * gam m (i + j) * (… * Rz (m + (i + j)) (v + u) (p * q / (p + q)) (P - Q))))
  rw [mem_range] at hi hj
  --> hi : i < k + 1;  hj : j < l + 1
  rw [LL_cd hp hq _ _ _ _ _ (by omega) (by omega)]; /-> ⊢ lag m k i p * (lag m l j q * (… * ((-1) ^ u * gam m (i + j) * …))) = (-1) ^ u * (lag m k i p * (lag m l j q * gam m (i + j) * (2 * π ^ 2 * √(π / (p + q)) / (p * q) * Rz (m + (i + j)) (v + u) (p * q / (p + q)) (P - Q)))) -/ ring
open Numerics in
theorem gc_scale (n t : ℕ) (x : ℝ) : qm_gauss_coefficient t n x = qm_gauss_coefficient t n 1 * x ^ (2 * n - t) := …  -- left out, as it's proved elsewhere
open Numerics in
theorem Rz_eq (n v : ℕ) (a d : ℝ) : Rz n v a d = ∑ i ∈ range (v / 2 + 1), qm_gauss_coefficient v (v - i) 1 * d ^ (v - 2 * i) *
    ((-2 * a) ^ (n + (v - i)) * boys (n + (v - i)) (a * d ^ 2)) := by
  have := hermiteCoulomb_eq_sum (n := n) (p := a) (l := ![0, 0, v]) (X := !₂[0, 0, d])
  have z : qm_gauss_coefficient 0 0 0 = 1 := by rw [qm_gauss_coefficient]; /-> ⊢ (if 0 < 0 ∨ 2 * 0 < 0 then 0 else if 0 = 0 then 1 else 0 * qm_gauss_coefficient (0 - 1) (0 - 1) 0 + ↑(0 - 1) * qm_gauss_coefficient (0 - 2) (0 - 1) 0) = 1 -/ simp
  trans ∑ i ∈ range (v + 1), qm_gauss_coefficient v i d * ((-2 * a) ^ (n + i) * boys (n + i) (a * d ^ 2))
  --> ⊢ Rz n v a d = ∑ i ∈ range (v + 1), qm_gauss_coefficient v i d * ((-2 * a) ^ (n + i) * boys (n + i) (a * d ^ 2))
  · simpa [Rz, hermiteCoulomb, hermiteGauss_eq_prod, Fin.prod_univ_three, D_zero, z] using this
  --> ⊢ ∑ i ∈ range (v + 1), qm_gauss_coefficient v i d * ((-2 * a) ^ (n + i) * boys (n + i) (a * d ^ 2)) = …
  rw [← sum_range_reflect]; symm
  --> ⊢ … = ∑ j ∈ range (v + 1), qm_gauss_coefficient v (v + 1 - 1 - j) d * ((-2 * a) ^ (n + (v + 1 - 1 - j)) * boys (n + (v + 1 - 1 - j)) (a * d ^ 2))
  refine sum_subset_zero_on_sdiff (range_mono (by omega)) (fun i h => ?_) fun i h => ?_
  --> i : ℕ;  h : i ∈ range (v + 1) \ range (v / 2 + 1)
  --> ⊢ qm_gauss_coefficient v (v + 1 - 1 - i) d * ((-2 * a) ^ (n + (v + 1 - 1 - i)) * boys (n + (v + 1 - 1 - i)) (a * d ^ 2)) = 0
  · simp at h; /-> h : i ≤ v ∧ v / 2 < i -/ rw [coefficient_eq_zero (.inr (by omega)), zero_mul]
  --> i : ℕ;  h : i ∈ range (v / 2 + 1)
  --> ⊢ … = qm_gauss_coefficient v (v + 1 - 1 - i) d * ((-2 * a) ^ (n + (v + 1 - 1 - i)) * boys (n + (v + 1 - 1 - i)) (a * d ^ 2))
  · rw [gc_scale _ _ d, Nat.add_sub_cancel, show 2 * (v - i) - v = v - 2 * i by omega]
end HF
end
end

-- Module Poisson
section
noncomputable section
namespace HF
open QM Finset Real Filter Topology

theorem gto0 (a : ℝ) (x : Space) : gto a x 0 = fun y => exp (-a * ‖y - x‖ ^ 2) := by ext; /-> ⊢ gto a x 0 x✝ = rexp (-a * ‖x✝ - x‖ ^ 2) -/ simp [gto]
theorem nsq (x : Space) : ‖x‖ ^ 2 = x 0 ^ 2 + x 1 ^ 2 + x 2 ^ 2 := by
  simp [EuclideanSpace.norm_sq_eq, Fin.sum_univ_three]
theorem Pot.gauss {v σ : TF} (h : Pot v σ) (x : Space) {a : ℝ} (ha : 0 < a) :
    ∫ y, exp (-a * ‖y - x‖ ^ 2) * σ y = ∫ y, ((6 * a - 4 * a ^ 2 * ‖y - x‖ ^ 2) * exp (-a * ‖y - x‖ ^ 2)) * v y := by
  have p : Pot (.mk (gto a x 0) (trial_gto ha)) (-.mk (lap (gto a x 0)) (trial_lap_gto ha)) :=
    pot_of_lap (by simpa using trial_pd_gto ha) (by simp)
  have := p v
  --> this : (kin (TF.mk (gto a x 0) ⋯)) v = (ip (-TF.mk (lap (gto a x 0)) ⋯)) v
  rw [kin_comm, h, ip_comm, ip_def, ip_def] at this
  --> this : ∫ (x_1 : Space), ↑(TF.mk (gto a x 0) ⋯) x_1 * ↑σ x_1 = ∫ (x_1 : Space), ↑(-TF.mk (lap (gto a x 0)) ⋯) x_1 * ↑v x_1
  convert this using 3 with y y
  --> y : Space  ⊢ rexp (-a * ‖y - x‖ ^ 2) * ↑σ y = ↑(TF.mk (gto a x 0) ⋯) y * ↑σ y
  · simp [gto]
  --> y : Space
  --> ⊢ (6 * a - 4 * a ^ 2 * ‖y - x‖ ^ 2) * rexp (-a * ‖y - x‖ ^ 2) * ↑v y = ↑(-TF.mk (lap (gto a x 0)) ⋯) y * ↑v y
  · simp [lap_gto, gto, Fin.sum_univ_three, Fin.prod_univ_three, nsq]; left; ring

theorem swap_cont (f : TF) {F : ℝ → Space → ℝ} (hF : Continuous fun p : ℝ × Space => F p.1 p.2) {n C : ℝ} (hn : 0 ≤ n)
    (hC : ∀ t ∈ Set.Ioc 0 n, ∀ y, |F t y| ≤ C) :
    ∫ y, (∫ t in 0..n, F t y) * f y = ∫ t in Set.Ioc 0 n, ∫ y, F t y * f y := by
  simp only [intervalIntegral.integral_of_le hn, ← integral_mul_const]
  --> ⊢ ∫ (y : Space), ∫ (a : ℝ) in Set.Ioc 0 n, F a y * ↑f y ∂volume = …
  symm; apply integral_integral_swap
  --> ⊢ Integrable (Function.uncurry fun x y => F x y * ↑f y) ((volume.restrict (Set.Ioc 0 n)).prod volume)
  have i : Integrable (fun x => f x) := by fun_prop
  refine ((integrable_const C).mul_prod i.abs).mono' (hF.mul (f.cont.comp continuous_snd)).aestronglyMeasurable ?_
  --> ⊢ ∀ᵐ (a : ℝ × Space) ∂… volume, ‖Function.uncurry (fun x y => F x y * ↑f y) a‖ ≤ C * |↑f a.2|
  filter_upwards [Measure.quasiMeasurePreserving_fst.ae (ae_restrict_mem measurableSet_Ioc)] with p hp
  --> p : ℝ × Space;  hp : p.1 ∈ Set.Ioc 0 n
  --> ⊢ ‖Function.uncurry (fun x y => F x y * ↑f y) p‖ ≤ C * |↑f p.2|
  simp only [Function.uncurry, norm_mul, norm_eq_abs]
  --> ⊢ |F p.1 p.2| * |↑f p.2| ≤ C * |↑f p.2|
  gcongr; /-> ⊢ |F p.1 p.2| ≤ C -/ exact hC _ hp _

theorem Pot.newton {v σ : TF} (h : Pot v σ) (x : Space) : ∫ y, σ y / ‖x - y‖ = 4 * π * v x := by
  have e (n : ℝ) (hn : 0 < n) : ∫ y, softCoulomb n ‖y - x‖ * σ y =
      4 / √π * ∫ y : Space, exp (-1 * ‖y‖ ^ 2) * v (n⁻¹ • y + x) := by
    have d (r : ℝ) : ∫ t in 0..n, (6 * t ^ 2 - 4 * (t ^ 2) ^ 2 * r) * exp (-t ^ 2 * r) = 2 * n ^ 3 * exp (-n ^ 2 * r) := by
      rw [intervalIntegral.integral_eq_sub_of_hasDerivAt (f := fun t => 2 * t ^ 3 * exp (-t ^ 2 * r))]
      --> ⊢ 2 * n ^ 3 * rexp (-n ^ 2 * r) - 2 * 0 ^ 3 * rexp (-0 ^ 2 * r) = 2 * n ^ 3 * rexp (-n ^ 2 * r)
      · simp
      --> ⊢ ∀ x ∈ Set.uIcc 0 n, HasDerivAt (fun t => 2 * t ^ 3 * rexp (-t ^ 2 * r)) ((6 * x ^ 2 - 4 * (x ^ 2) ^ 2 * r) * rexp (-x ^ 2 * r)) x
      · intro t _
        --> t : ℝ;  a✝ : t ∈ Set.uIcc 0 n
        --> ⊢ HasDerivAt (fun t => 2 * t ^ 3 * rexp (-t ^ 2 * r)) ((6 * t ^ 2 - 4 * (t ^ 2) ^ 2 * r) * rexp (-t ^ 2 * r)) t
        exact (((hasDerivAt_pow 3 t).const_mul 2).mul (((hasDerivAt_pow 2 t).fun_neg.mul_const r).exp)).congr_deriv (by simp; /-> ⊢ 2 * (3 * t ^ 2) * rexp (-(t ^ 2 * r)) + -(2 * t ^ 3 * (rexp (-(t ^ 2 * r)) * (2 * t * r))) = (6 * t ^ 2 - 4 * (t ^ 2) ^ 2 * r) * rexp (-(t ^ 2 * r)) -/ ring)
      --> ⊢ IntervalIntegrable (fun t => (6 * t ^ 2 - 4 * (t ^ 2) ^ 2 * r) * rexp (-t ^ 2 * r)) volume 0 n
      · exact Continuous.intervalIntegrable (by fun_prop) _ _
    have s1 := swap_cont σ (F := fun t y => exp (-t ^ 2 * ‖y - x‖ ^ 2)) (by fun_prop) (C := 1) hn.le
      (fun t _ y => by simp; /-> t : ℝ;  x✝ : t ∈ Set.Ioc 0 n;  y : Space  ⊢ 0 ≤ t ^ 2 * ‖y - x‖ ^ 2 -/ positivity)
    --> s1 : ∫ (y : Space), (∫ (t : ℝ) in 0..n, rexp (-t ^ 2 * ‖y - x‖ ^ 2)) * ↑σ y = ∫ (t : ℝ) in Set.Ioc 0 n, ∫ (y : Space), rexp (-t ^ 2 * ‖y - x‖ ^ 2) * ↑σ y
    have s2 := swap_cont v (F := fun t y => (6 * t ^ 2 - 4 * (t ^ 2) ^ 2 * ‖y - x‖ ^ 2) * exp (-t ^ 2 * ‖y - x‖ ^ 2))
      (by fun_prop) (C := n ^ 2 * 6) hn.le (fun t ht y => by
        --> t : ℝ;  ht : t ∈ Set.Ioc 0 n;  y : Space
        --> ⊢ |(6 * t ^ 2 - 4 * (t ^ 2) ^ 2 * ‖y - x‖ ^ 2) * rexp (-t ^ 2 * ‖y - x‖ ^ 2)| ≤ n ^ 2 * 6
        have u0 : 0 ≤ t ^ 2 * ‖y - x‖ ^ 2 := by positivity
        rw [show (6 * t ^ 2 - 4 * (t ^ 2) ^ 2 * ‖y - x‖ ^ 2) = t ^ 2 * (6 - 4 * (t ^ 2 * ‖y - x‖ ^ 2)) by ring, neg_mul, mul_assoc, abs_mul, abs_sq]
        --> ⊢ t ^ 2 * |(6 - 4 * (t ^ 2 * ‖y - x‖ ^ 2)) * rexp (-(t ^ 2 * ‖y - x‖ ^ 2))| ≤ n ^ 2 * 6
        generalize t ^ 2 * ‖y - x‖ ^ 2 = u at *
        --> u : ℝ;  u0 : 0 ≤ u  ⊢ t ^ 2 * |(6 - 4 * u) * rexp (-u)| ≤ n ^ 2 * 6
        have := ht.1; have := ht.2
        --> this✝ : 0 < t;  this : t ≤ n
        gcongr
        --> ⊢ |(6 - 4 * u) * rexp (-u)| ≤ 6
        rw [abs_mul, abs_exp, exp_neg, mul_inv_le_iff₀ (exp_pos _), abs_le]
        --> ⊢ -(6 * rexp u) ≤ 6 - 4 * u ∧ 6 - 4 * u ≤ 6 * rexp u
        constructor <;> linarith [add_one_le_exp u])
    --> s2 : ∫ (y : Space), (∫ (t : ℝ) in 0..n, (6 * t ^ 2 - 4 * (t ^ 2) ^ 2 * ‖y - x‖ ^ 2) * rexp (-t ^ 2 * ‖y - x‖ ^ 2)) * ↑v y = ∫ (t : ℝ) in Set.Ioc 0 n, ∫ (y : Space), (6 * t ^ 2 - 4 * (t ^ 2) ^ 2 * ‖y - x‖ ^ 2) * rexp (-t ^ 2 * ‖y - x‖ ^ 2) * ↑v y
    rw [setIntegral_congr_fun measurableSet_Ioc fun t ht => h.gauss x (pow_pos ht.1 2), ← s2] at s1
    --> s1 : … = ∫ (y : Space), (∫ (t : ℝ) in 0..n, (6 * t ^ 2 - 4 * (t ^ 2) ^ 2 * ‖y - x‖ ^ 2) * rexp (-t ^ 2 * ‖y - x‖ ^ 2)) * ↑v y
    simp only [d] at s1
    --> s1 : … = ∫ (y : Space), 2 * n ^ 3 * rexp (-n ^ 2 * ‖y - x‖ ^ 2) * ↑v y
    simp only [softCoulomb, mul_assoc (2 / √π), integral_const_mul, s1, mul_assoc (2 * n ^ 3)]
    --> ⊢ 2 / √π * (2 * n ^ 3 * ∫ (a : Space), rexp (-n ^ 2 * ‖a - x‖ ^ 2) * ↑v a) = …
    rw [← integral_add_right_eq_self _ x]
    --> ⊢ 2 / √π * (2 * n ^ 3 * ∫ (x_1 : Space), rexp (-n ^ 2 * ‖x_1 + x - x‖ ^ 2) * ↑v (x_1 + x) ∂volume) = …
    have := Measure.integral_comp_smul_of_nonneg (volume : Measure Space) (fun y => exp (-1 * ‖y‖ ^ 2) * v (n⁻¹ • y + x)) n (hR := hn.le)
    --> this : ∫ (x_1 : Space), rexp (-1 * ‖n • x_1‖ ^ 2) * ↑v (n⁻¹ • n • x_1 + x) = (n ^ Module.finrank ℝ Space)⁻¹ • ∫ (x_1 : Space), rexp (-1 * ‖x_1‖ ^ 2) * ↑v (n⁻¹ • x_1 + x)
    simp [norm_smul, mul_pow, hn.ne'] at this ⊢
    --> this : ∫ (x_1 : Space), rexp (-(n ^ 2 * ‖x_1‖ ^ 2)) * ↑v (x_1 + x) = (n ^ 3)⁻¹ * ∫ (x_1 : Space), rexp (-‖x_1‖ ^ 2) * ↑v (n⁻¹ • x_1 + x)
    --> ⊢ 2 / √π * (2 * n ^ 3 * ∫ (x_1 : Space), rexp (-(n ^ 2 * ‖x_1‖ ^ 2)) * ↑v (x_1 + x) ∂volume) = 4 / √π * ∫ (y : Space), rexp (-‖y‖ ^ 2) * ↑v (n⁻¹ • y + x)
    rw [this]; field_simp; /-> ⊢ 2 ^ 2 * ∫ (x_1 : Space), rexp (-‖x_1‖ ^ 2) * ↑v ((1 / n) • x_1 + x) = (∫ (x_1 : Space), rexp (-‖x_1‖ ^ 2) * ↑v ((1 / n) • x_1 + x)) * 4 -/ ring
  have t1 : Tendsto (fun n : ℝ => ∫ y, softCoulomb n ‖y - x‖ * σ y) atTop (𝓝 (∫ y, 1 / ‖y - x‖ * σ y)) := by
    have i : Integrable fun y => 1 / ‖y - x‖ * σ y := by fun_prop
    have a : ∀ᵐ y : Space, 0 < ‖y - x‖ := by filter_upwards [volume.ae_ne x] with y hy; /-> y : Space;  hy : y ≠ x -/ simpa [sub_eq_zero]
    refine tendsto_integral_filter_of_dominated_convergence _ (.of_forall fun n => Continuous.aestronglyMeasurable (by fun_prop)) ?_ i.norm ?_
    --> ⊢ ∀ᶠ (n : ℝ) in atTop, ∀ᵐ (a : Space), ‖softCoulomb n ‖a - x‖ * ↑σ a‖ ≤ ‖1 / ‖a - x‖ * ↑σ a‖
    · filter_upwards [eventually_ge_atTop 0] with n hn
      --> n : ℝ;  hn : 0 ≤ n
      filter_upwards [a] with y hy
      --> y : Space;  hy : 0 < ‖y - x‖  ⊢ ‖softCoulomb n ‖y - x‖ * ↑σ y‖ ≤ ‖1 / ‖y - x‖ * ↑σ y‖
      rw [norm_mul, norm_mul, norm_of_nonneg (softCoulomb_nonneg hn _)]
      --> ⊢ softCoulomb n ‖y - x‖ * ‖↑σ y‖ ≤ ‖1 / ‖y - x‖‖ * ‖↑σ y‖
      gcongr; /-> ⊢ softCoulomb n ‖y - x‖ ≤ ‖1 / ‖y - x‖‖ -/ exact (softCoulomb_le n hy).trans (le_abs_self _)
    --> ⊢ ∀ᵐ (a : Space), Tendsto (fun n => softCoulomb n ‖a - x‖ * ↑σ a) atTop (𝓝 (1 / ‖a - x‖ * ↑σ a))
    · filter_upwards [a] with y hy using (tendsto_softCoulomb hy).mul_const _
  have t2 : Tendsto (fun n : ℝ => ∫ y : Space, exp (-1 * ‖y‖ ^ 2) * v (n⁻¹ • y + x)) atTop (𝓝 (∫ y : Space, exp (-1 * ‖y‖ ^ 2) * v x)) := by
    obtain ⟨C, hC⟩ := v.rapid.decay 0
    --> C : ℝ;  hC : ∀ (x : Space), (1 + ‖x‖) ^ 0 * |↑v x| ≤ C
    have i : Integrable fun y : Space => exp (-1 * ‖y‖ ^ 2) := by fun_prop (disch := positivity)
    refine tendsto_integral_filter_of_dominated_convergence _ (.of_forall fun n => Continuous.aestronglyMeasurable (by fun_prop)) (.of_forall fun n => .of_forall fun y => ?_) (i.mul_const C) (.of_forall fun y => ?_)
    --> n : ℝ;  y : Space  ⊢ ‖rexp (-1 * ‖y‖ ^ 2) * ↑v (n⁻¹ • y + x)‖ ≤ rexp (-1 * ‖y‖ ^ 2) * C
    · rw [norm_mul, norm_of_nonneg (exp_pos _).le]; gcongr; /-> ⊢ ‖↑v (n⁻¹ • y + x)‖ ≤ C -/ simpa using hC _
    --> y : Space
    --> ⊢ Tendsto (fun n => rexp (-1 * ‖y‖ ^ 2) * ↑v (n⁻¹ • y + x)) atTop (𝓝 (rexp (-1 * ‖y‖ ^ 2) * ↑v x))
    · refine (v.cont.continuousAt.tendsto.comp ?_).const_mul _
      --> ⊢ Tendsto (fun n => n⁻¹ • y + x) atTop (𝓝 x)
      simpa using ((tendsto_inv_atTop_zero (𝕜 := ℝ)).smul_const y).add_const x
  have := tendsto_nhds_unique_of_eventuallyEq t1 (t2.const_mul (4 / √π)) ((eventually_gt_atTop 0).mono e)
  --> this : ∫ (y : Space), 1 / ‖y - x‖ * ↑σ y = 4 / √π * ∫ (y : Space), rexp (-1 * ‖y‖ ^ 2) * ↑v x
  rw [integral_mul_const, GaussianFourier.integral_rexp_neg_mul_sq_norm one_pos] at this
  --> this : ∫ (y : Space), 1 / ‖y - x‖ * ↑σ y = 4 / √π * ((π / 1) ^ (↑(Module.finrank ℝ Space) / 2) * ↑v x)
  have p : (π / 1) ^ ((Module.finrank ℝ Space : ℝ) / 2) = π * √π := by
    rw [sqrt_eq_rpow, ← rpow_one_add' pi_pos.le] <;> norm_num
  simp only [one_div_mul_eq_div, norm_sub_rev _ x] at this
  --> this : ∫ (y : Space), ↑σ y / ‖x - y‖ = 4 / √π * ((π / 1) ^ (↑(Module.finrank ℝ Space) / 2) * ↑v x)
  rw [this, p]; /-> ⊢ 4 / √π * (π * √π * ↑v x) = 4 * π * ↑v x -/ field_simp

theorem Pot.cd {v σ : TF} (h : Pot v σ) (f : TF) : cd f σ = 4 * π * ip f v := by
  simp only [cd_def, mul_div_assoc, integral_const_mul, h.newton, ip_def, mul_left_comm _ (4 * π)]

theorem test_pd {f : Space → ℝ} (h : Test f) (v) : Test (pd v f) :=
  ⟨Calculus.contDiff_pd h.1 v, h.2.fderiv_apply ℝ v⟩
theorem test_lap {f : Space → ℝ} (h : Test f) : Test (lap f) := by
  have k (k) := test_pd (test_pd h (unit k)) (unit k)
  unfold lap; simp only [Fin.sum_univ_three]; exact ((k 0).add (k 1)).add (k 2)
theorem test_pot {f : TF} (h : Test f.fn) : Pot f (-.mk _ (test_lap h).trial) :=
  pot_of_lap (fun _ => (test_pd h _).trial) (by simp)

def Ap (F : ℕ → TF) (f : TF) : Prop := Approximates (fun n => (F n).fn) f
theorem TF.ap (f : TF) : ∃ F, Ap F f := by
  obtain ⟨F, h⟩ := f.trial.exists_approximates
  --> F : ℕ → Space → ℝ;  h : Approximates F fun x => ↑f x
  exact ⟨fun n => .mk (F n) (h.test n).trial, by simpa [Ap]⟩
def Cv (F : ℕ → TF) (f : TF) : Prop := Converges (fun n => (F n).fn) f
theorem Ap.cv {F f} (h : Ap F f) : Cv F f := h.value
theorem TF.cv (f : TF) : Cv (fun _ => f) f := f.rapid.converges
theorem Cv.mul {F G f g} (h : Cv F f) (k : Cv G g) : Cv (fun n => F n * G n) (f * g) :=
  (Converges.mul h k).congr (by simp) (by simp)
theorem Cv.ip {F G f g} (h : Cv F f) (k : Cv G g) : Tendsto (fun n => ip (F n) (G n)) atTop (𝓝 (ip f g)) := by
  simp only [ip_def]; /-> ⊢ Tendsto (fun n => ∫ (x : Space), ↑(F n) x * ↑(G n) x) atTop (𝓝 (∫ (x : Space), ↑f x * ↑g x)) -/ exact (Converges.mul h k).integral
theorem Cv.wp {F G f g} (h : Cv F f) (k : Cv G g) (V hV) : Tendsto (fun n => wp V hV (F n) (G n)) atTop (𝓝 (wp V hV f g)) := by
  simp only [wp_def]; /-> ⊢ Tendsto (fun n => ∫ (x : Space), V x * (↑(F n) x * ↑(G n) x)) atTop (𝓝 (∫ (x : Space), V x * (↑f x * ↑g x))) -/ exact (Converges.mul h k).integral_mul hV
theorem Ap.kin {F f} (h : Ap F f) : Tendsto (fun n => kin (F n) (F n)) atTop (𝓝 (kin f f)) := by
  simp only [kin_self]; /-> ⊢ Tendsto (fun n => ∫ (x : Space), gradSq (↑(F n)) x) atTop (𝓝 (∫ (x : Space), gradSq (↑f) x)) -/ exact (Approximates.gradSq h).integral
theorem Cv.cd {F G f g} (h : Cv F f) (k : Cv G g) : Tendsto (fun n => cd (F n) (G n)) atTop (𝓝 (cd f g)) := by
  have : (volume : Measure (Space × Space)).IsAddHaarMeasure := Measure.prod.instIsAddHaarMeasure _ _
  have c : Converges (fun n (p : Space × Space) => F n p.1 * G n p.2) fun p => f p.1 * g p.2 := by
    refine ⟨fun n => Continuous.measurable (by fun_prop), fun j => ?_, ?_⟩
    --> j : ℕ  ⊢ ∃ C, ∀ (n : ℕ) (x : Space × Space), (1 + ‖x‖) ^ j * |↑(F n) x.1 * ↑(G n) x.2| ≤ C
    · obtain ⟨A, hA⟩ := h.decay j
      --> A : ℝ;  hA : ∀ (n : ℕ) (x : Space), (1 + ‖x‖) ^ j * |↑(F n) x| ≤ A
      obtain ⟨B, hB⟩ := k.decay j
      --> B : ℝ;  hB : ∀ (n : ℕ) (x : Space), (1 + ‖x‖) ^ j * |↑(G n) x| ≤ B
      refine ⟨A * B, fun n p => le_trans ?_ (mul_le_mul (hA n p.1) (hB n p.2) (by positivity) (le_trans (by positivity) (hA n p.1)))⟩
      --> n : ℕ;  p : Space × Space
      --> ⊢ (1 + ‖p‖) ^ j * |↑(F n) p.1 * ↑(G n) p.2| ≤ (1 + ‖p.1‖) ^ j * |↑(F n) p.1| * ((1 + ‖p.2‖) ^ j * |↑(G n) p.2|)
      rw [mul_mul_mul_comm, ← mul_pow, abs_mul]; gcongr
      --> ⊢ 1 + ‖p‖ ≤ (1 + ‖p.1‖) * (1 + ‖p.2‖)
      have : ‖p‖ ≤ ‖p.1‖ + ‖p.2‖ := by simp [Prod.norm_def]
      nlinarith [norm_nonneg p.1, norm_nonneg p.2]
    --> ⊢ ∀ᵐ (x : Space × Space), Tendsto (fun x_1 => ↑(F x_1) x.1 * ↑(G x_1) x.2) atTop (𝓝 (↑f x.1 * ↑g x.2))
    · filter_upwards [Measure.quasiMeasurePreserving_fst.ae h.tendsto, Measure.quasiMeasurePreserving_snd.ae k.tendsto] with p a b using a.mul b
  simp only [cd_def, cd_prod]
  --> ⊢ Tendsto (fun n => ∫ (p : Space × Space), ↑(F n) p.1 * ↑(G n) p.2 / ‖p.1 - p.2‖) atTop (𝓝 (∫ (p : Space × Space), ↑f p.1 * ↑g p.2 / ‖p.1 - p.2‖))
  simpa only [one_div_mul_eq_div] using c.integral_mul (HermiteGaussian.weight_coulomb.comp Onto.fst_sub_snd)

theorem dual_le (r g : TF) {d : ℝ} (hd : 0 < d) : 2 * ip r g ≤ d * kin g g + cd r r / (4 * π * d) := by
  obtain ⟨F, h⟩ := g.ap
  --> F : ℕ → TF;  h : Ap F g
  refine le_of_tendsto_of_tendsto' ((r.cv.ip h.cv).const_mul 2) ((h.kin.const_mul d).add_const _) fun n => ?_
  --> n : ℕ  ⊢ 2 * (ip r) (F n) ≤ d * (kin (F n)) (F n) + (cd r) r / (4 * π * d)
  have p := test_pot (h.test n)
  --> p : Pot (F n) (-TF.mk (lap ↑(F n)) ⋯)
  have := ps_cd.young r (-.mk _ (test_lap (h.test n)).trial) (t := 1 / (4 * π * d)⁻¹ * d⁻¹ ^ 2 / (4 * π)) (by positivity)
  --> this : 2 * (cd r) (-TF.mk (lap ↑(F n)) ⋯) ≤ 1 / (4 * π * d)⁻¹ * d⁻¹ ^ 2 / (4 * π) * (cd r) r + 1 / (1 / (4 * π * d)⁻¹ * d⁻¹ ^ 2 / (4 * π)) * (cd (-TF.mk (lap ↑(F n)) ⋯)) (-TF.mk (lap ↑(F n)) ⋯)
  rw [p.cd, p.cd, ← p] at this
  --> this : 2 * (4 * π * (ip r) (F n)) ≤ … + … * (4 * π * (kin (F n)) (F n))
  refine le_of_mul_le_mul_left ?_ (by positivity : 0 < 4 * π)
  --> ⊢ 4 * π * (2 * (ip r) (F n)) ≤ 4 * π * (d * (kin (F n)) (F n) + (cd r) r / (4 * π * d))
  refine le_trans (le_of_eq (by ring)) (this.trans (le_of_eq ?_))
  --> ⊢ 1 / (4 * π * d)⁻¹ * d⁻¹ ^ 2 / (4 * π) * (cd r) r + 1 / (1 / (4 * π * d)⁻¹ * d⁻¹ ^ 2 / (4 * π)) * (4 * π * (kin (F n)) (F n)) = …
  field_simp; /-> ⊢ (cd r) r + 4 * π * d ^ 2 * (kin (F n)) (F n) = 4 * π * d ^ 2 * (kin (F n)) (F n) + (cd r) r -/ ring

theorem test_le_sup {τ σ : TF} (hτ : Test τ.fn) {B : ℝ} (H : ∀ v : TF, Test v.fn → 2 * ip σ v - kin v v / (4 * π) ≤ B) :
    2 * cd σ τ - cd τ τ ≤ B := by
  let P (f : Space → ℝ) : Space → ℝ := convolution (fun x : Space => 1 / ‖x‖) f (.mul ℝ ℝ) volume
  have li : LocallyIntegrable fun x : Space => 1 / ‖x‖ := by
    obtain ⟨n, hn⟩ := HermiteGaussian.weight_coulomb
    --> n : ℕ;  hn : Integrable (fun x => (fun x => 1 / ‖x‖) x / (1 + ‖x‖) ^ n) volume
    rw [locallyIntegrable_iff]; intro K hK
    --> K : Set Space;  hK : IsCompact K  ⊢ IntegrableOn (fun x => 1 / ‖x‖) K volume
    refine (hn.integrableOn.mul_continuousOn (g' := fun x => (1 + ‖x‖) ^ n) (by fun_prop) hK).congr (.of_forall fun x => ?_)
    --> x : Space  ⊢ (fun x => (fun x => 1 / ‖x‖) x / (1 + ‖x‖) ^ n * (1 + ‖x‖) ^ n) x = (fun x => 1 / ‖x‖) x
    exact div_mul_cancel₀ _ (by positivity)
  have Pe (f x) : P f x = ∫ y, f y / ‖x - y‖ := by
    simp [P, convolution_eq_swap, div_eq_inv_mul]
  have Pd (f : Space → ℝ) (hf : Test f) (v) : pd v (P f) = P (pd v f) := by
    ext x
    --> x : Space  ⊢ pd v (P f) x = P (pd v f) x
    rw [pd, (hf.2.hasFDerivAt_convolution_right _ li (hf.1.of_le (by simp)) x).fderiv,
      convolution_precompR_apply _ li (hf.2.fderiv ℝ) (hf.1.continuous_fderiv (by simp))]
    --> ⊢ MeasureTheory.convolution (fun x => 1 / ‖x‖) (fun a => (fderiv ℝ f a) v) (ContinuousLinearMap.mul ℝ ℝ) volume x = P (pd v f) x
    rfl
  have sm : ContDiff ℝ (⊤ : ℕ∞) (P τ) := hτ.2.contDiff_convolution_right _ li hτ.1
  have iP (f : Space → ℝ) (hf : Rapid f) (x : Space) : Integrable fun y => f y / ‖x - y‖ := by
    have : Integrable fun y => 1 / ‖y - x‖ * f y := by fun_prop
    simpa only [one_div_mul_eq_div, norm_sub_rev] using this
  have lp (x) : lap (P τ) x = -(4 * π * τ x) := by
    rw [← (test_pot hτ).newton x]
    --> ⊢ lap (P ↑τ) x = -∫ (y : Space), ↑(-TF.mk (lap ↑τ) ⋯) y / ‖x - y‖
    simp only [lap, Pd _ hτ, Pd _ (test_pd hτ _), Pe, TF.neg_apply, TF.mk_apply, neg_div, integral_neg, neg_neg, sum_div]
    --> ⊢ ∑ x_1, ∫ (y : Space), pd (unit x_1) (pd (unit x_1) ↑τ) y / ‖x - y‖ = ∫ (a : Space), ∑ i, pd (unit i) (pd (unit i) ↑τ) a / ‖x - a‖
    exact (integral_finsetSum _ fun k _ => iP _ (test_pd (test_pd hτ _) _).trial.rapid x).symm
  have cde (f : TF) : cd f τ = ∫ x, f x * P τ x := by simp only [cd_def, Pe, mul_div_assoc, integral_const_mul]
  have iv (f : TF) : Integrable fun x => f x * P τ x := by
    simpa only [Pe, mul_div_assoc, integral_const_mul] using (Electrostatics.integrable f.rapid τ.rapid).integral_prod_left
  obtain ⟨C, hC⟩ : ∃ C, ∀ x, ‖x‖ * |P τ x| ≤ C := by
    obtain ⟨R, R0, hR⟩ := hτ.2.exists_pos_le_norm
    --> R : ℝ;  R0 : 0 < R;  hR : ∀ (x : Space), R ≤ ‖x‖ → ↑τ x = 0
    obtain ⟨C, hC⟩ := (isCompact_closedBall (0 : Space) (2 * R)).exists_bound_of_continuousOn (f := fun x => ‖x‖ * P τ x) (continuous_norm.mul sm.continuous).continuousOn
    --> C : ℝ;  hC : ∀ x ∈ Metric.closedBall 0 (2 * R), ‖‖x‖ * P (↑τ) x‖ ≤ C
    refine ⟨max C (∫ y, 2 * |τ y|), fun x => ?_⟩
    --> x : Space  ⊢ ‖x‖ * |P (↑τ) x| ≤ max C (∫ (y : Space), 2 * |↑τ y|)
    by_cases hx : ‖x‖ ≤ 2 * R
    --> hx : ‖x‖ ≤ 2 * R
    · exact le_max_of_le_left (by simpa using hC x (by simpa))
    --> hx : ¬‖x‖ ≤ 2 * R
    · apply le_max_of_le_right
      --> ⊢ ‖x‖ * |P (↑τ) x| ≤ ∫ (y : Space), 2 * |↑τ y|
      rw [← abs_norm x, ← abs_mul, Pe, ← integral_const_mul]
      --> ⊢ |∫ (a : Space), ‖x‖ * (↑τ a / ‖x - a‖)| ≤ ∫ (y : Space), 2 * |↑τ y|
      refine norm_integral_le_of_norm_le (G := ℝ) ((Integrable.abs (by fun_prop)).const_mul 2) (.of_forall fun y => ?_)
      --> y : Space  ⊢ ‖‖x‖ * (↑τ y / ‖x - y‖)‖ ≤ 2 * |↑τ y|
      by_cases hy : R ≤ ‖y‖
      --> hy : R ≤ ‖y‖
      · simp [hR y hy]
      --> hy : ¬R ≤ ‖y‖
      · have := norm_sub_norm_le x y
        --> this : ‖x‖ - ‖y‖ ≤ ‖x - y‖
        simp only [norm_mul, norm_div, norm_eq_abs, abs_norm]
        --> ⊢ ‖x‖ * (|↑τ y| / ‖x - y‖) ≤ 2 * |↑τ y|
        rw [← mul_div_assoc, div_le_iff₀ (by linarith)]
        --> ⊢ ‖x‖ * |↑τ y| ≤ 2 * |↑τ y| * ‖x - y‖
        nlinarith [abs_nonneg (τ y)]
  generalize P τ = v at *
  --> v : Space → ℝ;  sm : ContDiff ℝ (↑⊤) v;  lp : ∀ (x : Space), lap v x = -(4 * π * ↑τ x)
  --> cde : ∀ (f : TF), (cd f) τ = ∫ (x : Space), ↑f x * v x
  --> iv : ∀ (f : TF), Integrable (fun x => ↑f x * v x) volume;  hC : ∀ (x : Space), ‖x‖ * |v x| ≤ C
  obtain ⟨b, hb, b0, b1⟩ : ∃ b : Space → ℝ, Test b ∧ b 0 = 1 ∧ ∀ x, |b x| ≤ 1 := by
    let b : ContDiffBump (0 : Space) := default
    exact ⟨b, ⟨b.contDiff, b.hasCompactSupport⟩, b.one_of_mem_closedBall (by simp [b.rIn_pos.le]), fun x => by rw [abs_of_nonneg b.nonneg]; /-> x : Space  ⊢ ↑b x ≤ 1 -/ exact b.le_one⟩
  let c (n : ℕ) (x : Space) := b (Smoothing.radius n • x)
  have hc (n) : Test (c n) := Smoothing.test_scale hb n
  have tw (n) : Test fun x => c n x * v x := ⟨(hc n).1.mul sm, (hc n).2.mul_right⟩
  have lim (f : TF) (j : ℕ) : Tendsto (fun n => ∫ x, c n x ^ j * (f x * v x)) atTop (𝓝 (cd f τ)) := by
    rw [cde]
    --> ⊢ Tendsto (fun n => ∫ (x : Space), c n x ^ j * (↑f x * v x)) atTop (𝓝 (∫ (x : Space), ↑f x * v x))
    refine tendsto_integral_of_dominated_convergence _ (fun n => ((hc n).1.continuous.pow j).aestronglyMeasurable.mul (iv f).1) (iv f).norm (fun n => .of_forall fun x => ?_) (.of_forall fun x => ?_)
    --> n : ℕ;  x : Space  ⊢ ‖c n x ^ j * (↑f x * v x)‖ ≤ ‖↑f x * v x‖
    · rw [norm_mul (_ ^ _), norm_pow]; /-> ⊢ ‖c n x‖ ^ j * ‖↑f x * v x‖ ≤ ‖↑f x * v x‖ -/ exact mul_le_of_le_one_left (norm_nonneg _) (pow_le_one₀ (norm_nonneg _) (b1 _))
    --> x : Space  ⊢ Tendsto (fun n => c n x ^ j * (↑f x * v x)) atTop (𝓝 (↑f x * v x))
    · simpa [b0] using ((hb.1.continuous.continuousAt.tendsto.comp (Smoothing.radius_tendsto.smul_const x)).pow j).mul_const (f x * v x)
  let E := ∑ k, ∫ x, C ^ 2 * (1 / ‖x‖ ^ 2 * pd (unit k) b x ^ 2)
  have ke (n) : kin (.mk _ (tw n).trial) (.mk _ (tw n).trial) ≤ 4 * π * (∫ x, c n x ^ 2 * (τ x * v x)) + Smoothing.radius n * E := by
    have t2 : Test fun x => c n x * (c n x * v x) := ⟨(hc n).1.mul (tw n).1, (hc n).2.mul_right⟩
    have c1 (k) := Calculus.contDiff_pd sm (unit k)
    --> c1 : ∀ (k : Fin 3), ContDiff ℝ (↑⊤) (pd (unit k) v)
    have c2 (k) := (Calculus.contDiff_pd (c1 k) (unit k)).continuous
    --> c2 : ∀ (k : Fin 3), Continuous (pd (unit k) (pd (unit k) v))
    have : 4 * π * (∫ x, c n x ^ 2 * (τ x * v x)) = ∑ k, ∫ x, pd (unit k) v x * pd (unit k) (fun x => c n x * (c n x * v x)) x := by
      simp only [t2.by_parts ((c1 _).of_le (by simp)), sum_neg_distrib]
      --> ⊢ … = -∑ x, ∫ (x_1 : Space), pd (unit x) (pd (unit x) v) x_1 * (c n x_1 * (c n x_1 * v x_1))
      rw [← integral_finsetSum _ fun k _ => t2.integrable_mul (c2 k), ← integral_neg, ← integral_const_mul]
      --> ⊢ ∫ (a : Space), 4 * π * (c n a ^ 2 * (↑τ a * v a)) = ∫ (a : Space), -∑ i, pd (unit i) (pd (unit i) v) a * (c n a * (c n a * v a))
      congr 1; ext x; rw [← sum_mul]; have := lp x; unfold lap at this; rw [this]; /-> x : Space;  this : ∑ k, pd (unit k) (pd (unit k) v) x = -(4 * π * ↑τ x)  ⊢ 4 * π * (c n x ^ 2 * (↑τ x * v x)) = -(-(4 * π * ↑τ x) * (c n x * (c n x * v x))) -/ ring
    rw [this, kin_def, mul_sum, ← sum_add_distrib]
    --> ⊢ ∑ k, ∫ (x : Space), pd (unit k) (↑(TF.mk (fun x => c n x * v x) ⋯)) x * pd (unit k) (↑(TF.mk (fun x => c n x * v x) ⋯)) x ≤ ∑ x, ((∫ (x_1 : Space), pd (unit x) v x_1 * pd (unit x) (fun x => c n x * (c n x * v x)) x_1) + Smoothing.radius n * ∫ (x_1 : Space), C ^ 2 * (1 / ‖x_1‖ ^ 2 * pd (unit x) b x_1 ^ 2))
    refine sum_le_sum fun k _ => ?_
    --> k : Fin 3;  x✝ : k ∈ univ
    --> ⊢ … ≤ (∫ (x : Space), pd (unit k) v x * pd (unit k) (fun x => c n x * (c n x * v x)) x) + Smoothing.radius n * ∫ (x : Space), C ^ 2 * (1 / ‖x‖ ^ 2 * pd (unit k) b x ^ 2)
    have r0 := Smoothing.radius_pos n
    --> r0 : 0 < Smoothing.radius n
    have sc : Smoothing.radius n * ∫ x, C ^ 2 * (1 / ‖x‖ ^ 2 * pd (unit k) b x ^ 2) = ∫ x, C ^ 2 * (1 / ‖x‖ ^ 2 * pd (unit k) (c n) x ^ 2) := by
      have := Measure.integral_comp_smul_of_nonneg (volume : Measure Space) (fun x => C ^ 2 * (1 / ‖x‖ ^ 2 * pd (unit k) b x ^ 2)) _ (hR := r0.le)
      --> this : ∫ (x : Space), C ^ 2 * (1 / ‖Smoothing.radius n • x‖ ^ 2 * pd (unit k) b (Smoothing.radius n • x) ^ 2) = (Smoothing.radius n ^ Module.finrank ℝ Space)⁻¹ • ∫ (x : Space), C ^ 2 * (1 / ‖x‖ ^ 2 * pd (unit k) b x ^ 2)
      trans Smoothing.radius n ^ 4 * ∫ x : Space, C ^ 2 * (1 / ‖Smoothing.radius n • x‖ ^ 2 * pd (unit k) b (Smoothing.radius n • x) ^ 2)
      --> ⊢ … = Smoothing.radius n ^ 4 * ∫ (x : Space), C ^ 2 * (1 / ‖Smoothing.radius n • x‖ ^ 2 * pd (unit k) b (Smoothing.radius n • x) ^ 2)
      · rw [this]; simp only [finrank_euclideanSpace_fin, smul_eq_mul, ← mul_assoc (Smoothing.radius n ^ 4)]; congr 1; /-> ⊢ Smoothing.radius n = Smoothing.radius n ^ 4 * (Smoothing.radius n ^ 3)⁻¹ -/ field_simp
      --> ⊢ Smoothing.radius n ^ 4 * ∫ (x : Space), C ^ 2 * (1 / ‖Smoothing.radius n • x‖ ^ 2 * pd (unit k) b (Smoothing.radius n • x) ^ 2) = …
      · rw [← integral_const_mul]; congr 1; ext x
        --> x : Space  ⊢ Smoothing.radius n ^ 4 * (C ^ 2 * …) = …
        simp only [c, Smoothing.pd_scale, norm_smul, mul_pow, norm_eq_abs, sq_abs]; /-> ⊢ Smoothing.radius n ^ 4 * (C ^ 2 * (1 / (Smoothing.radius n ^ 2 * ‖x‖ ^ 2) * …)) = C ^ 2 * (1 / ‖x‖ ^ 2 * (Smoothing.radius n ^ 2 * pd (unit k) b (Smoothing.radius n • x) ^ 2)) -/ field_simp
    have i1 := (test_pd t2 (unit k)).integrable_mul (c1 k).continuous
    --> i1 : Integrable (fun x => pd (unit k) v x * pd (unit k) (fun x => c n x * (c n x * v x)) x) volume
    have i2 : Integrable fun x => C ^ 2 * (1 / ‖x‖ ^ 2 * pd (unit k) (c n) x ^ 2) := by
      have := (test_pd (hc n) (unit k)).trial.rapid
      --> this : Rapid (pd (unit k) (c n))
      generalize pd (unit k) (c n) = u at this; /-> u : Space → ℝ;  this : Rapid u  ⊢ Integrable (fun x => C ^ 2 * (1 / ‖x‖ ^ 2 * u x ^ 2)) volume -/ fun_prop
    rw [sc, ← integral_add i1 i2]
    --> ⊢ … ≤ ∫ (a : Space), pd (unit k) v a * pd (unit k) (fun x => c n x * (c n x * v x)) a + C ^ 2 * (1 / ‖a‖ ^ 2 * pd (unit k) (c n) a ^ 2)
    refine integral_mono_of_nonneg (.of_forall fun x => mul_self_nonneg _) (i1.add i2) ?_
    --> ⊢ (fun x => …) ≤ᵐ[volume] fun a => …
    filter_upwards [volume.ae_ne (0 : Space)] with x hx
    --> x : Space;  hx : x ≠ 0
    --> ⊢ … ≤ pd (unit k) v x * pd (unit k) (fun x => c n x * (c n x * v x)) x + C ^ 2 * (1 / ‖x‖ ^ 2 * pd (unit k) (c n) x ^ 2)
    have dv := sm.differentiable (by simp) x
    --> dv : DifferentiableAt ℝ v x
    have : v x ^ 2 ≤ C ^ 2 * (1 / ‖x‖ ^ 2) := by
      rw [mul_one_div, le_div_iff₀ (by positivity), ← sq_abs (v x), ← mul_pow, mul_comm]; gcongr; /-> ⊢ ‖x‖ * |v x| ≤ C -/ exact hC x
    simp only [TF.mk_apply]
    --> ⊢ pd (unit k) (fun x => c n x * v x) x * pd (unit k) (fun x => c n x * v x) x ≤ …
    rw [pd_mul ((hc n).differentiable x) ((tw n).differentiable x), pd_mul ((hc n).differentiable x) dv]
    --> ⊢ (pd (unit k) (c n) x * v x + c n x * pd (unit k) v x) * (pd (unit k) (c n) x * v x + c n x * pd (unit k) v x) ≤ pd (unit k) v x * (pd (unit k) (c n) x * (c n x * v x) + c n x * (pd (unit k) (c n) x * v x + c n x * pd (unit k) v x)) + …
    nlinarith [mul_le_mul_of_nonneg_right this (sq_nonneg (pd (unit k) (c n) x))]
  --> ke : ∀ (n : ℕ), (kin (TF.mk (fun x => c n x * v x) ⋯)) (TF.mk (fun x => c n x * v x) ⋯) ≤ (4 * π * ∫ (x : Space), c n x ^ 2 * (↑τ x * v x)) + Smoothing.radius n * E
  have := le_of_tendsto' (((lim σ 1).const_mul 2).sub ((((lim τ 2).const_mul (4 * π)).add (Smoothing.radius_tendsto.mul_const E)).div_const (4 * π))) (b := B) fun n => by
    --> n : ℕ
    --> ⊢ (2 * ∫ (x : Space), c n x ^ 1 * (↑σ x * v x)) - ((4 * π * ∫ (x : Space), c n x ^ 2 * (↑τ x * v x)) + Smoothing.radius n * E) / (4 * π) ≤ B
    refine le_trans ?_ (H (.mk _ (tw n).trial) (by simpa using tw n))
    --> ⊢ … ≤ 2 * (ip σ) (TF.mk (fun x => c n x * v x) ⋯) - (kin (TF.mk (fun x => c n x * v x) ⋯)) (TF.mk (fun x => c n x * v x) ⋯) / (4 * π)
    gcongr 2
    --> ⊢ ∫ (x : Space), c n x ^ 1 * (↑σ x * v x) ≤ (ip σ) (TF.mk (fun x => c n x * v x) ⋯)
    · simp [ip_def, mul_left_comm]
    --> ⊢ … ≤ (4 * π * ∫ (x : Space), c n x ^ 2 * (↑τ x * v x)) + Smoothing.radius n * E
    · exact ke n
  --> this : 2 * (cd σ) τ - (4 * π * (cd τ) τ + 0 * E) / (4 * π) ≤ B
  simpa using this

theorem cd_le_sup {σ : TF} {B : ℝ} (H : ∀ v : TF, Test v.fn → 2 * ip σ v - kin v v / (4 * π) ≤ B) : cd σ σ ≤ B := by
  obtain ⟨F, h⟩ := σ.ap
  --> F : ℕ → TF;  h : Ap F σ
  linarith [le_of_tendsto' (((σ.cv.cd h.cv).const_mul 2).sub (h.cv.cd h.cv)) fun n => test_le_sup (h.test n) H]
end HF
end
end

-- Module Shell
def Shell.Facts : Prop :=
  (((Numerics.«soff» (0 : ℕ)) = (0 : ℕ)) ∧ ((Numerics.«sdg» (Numerics.«NS»)) = (3 : ℕ))) ∧
  (∀ «s» : ℕ, «s» < (Numerics.«NS») → (((Numerics.«soff» («s» + (1 : ℕ))) = ((Numerics.«soff» «s») + (Numerics.«sdg» «s»))) ∧ ((Numerics.«sdg» «s») ≤ (5 : ℕ)))) ∧
  (∀ «s» : ℕ, «s» < (Numerics.«NS») → (∀ «j» : ℕ, «j» < (Numerics.«sdg» «s») → (((Numerics.«psh» ((Numerics.«soff» «s») + «j»)) = «s») ∧ ((Numerics.«pj» ((Numerics.«soff» «s») + «j»)) = «j»)))) ∧
  (∀ «i» : ℕ, «i» < Numerics.«NP» → (((Numerics.«psh» «i») < (Numerics.«NS»)) ∧ ((Numerics.«pj» «i») < (Numerics.«sdg» (Numerics.«psh» «i»))))) ∧
  True
section
noncomputable section
namespace HF
open QM Finset Real HermiteGaussian Numerics Gaussian
open Complex (I)

theorem sa_pos (s) : 0 < sa s := exp_pos _
theorem pp_pos (s t) : 0 < pp s t := by have := sa_pos s; have := sa_pos t; unfold pp sb; /-> this✝ : 0 < sa s;  this : 0 < sa t  ⊢ 0 < sa s + if t = NS then 0 else sa t -/ positivity
theorem gz_eq (a Z j x) : gto a !₂[0, 0, Z] ![0, 0, j] x = exp (-a * ss x) * line a Z j (x 2) := by
  rw [gto_eq_prod]; /-> ⊢ (fun x => ∏ k, line a (!₂[0, 0, Z].ofLp k) (![0, 0, j] k) (x.ofLp k)) x = … -/ simp [Fin.prod_univ_three, line, ss, mul_add, exp_add]
def gg (s j : ℕ) : TF := .mk (gto (sa s) !₂[0, 0, sz s] ![0, 0, j]) (trial_gto (sa_pos s))
theorem gg_apply (s j x) : gg s j x = exp (-sa s * ss x) * line (sa s) (sz s) j (x 2) := by rw [gg, TF.mk_apply, gz_eq]
def pr (i : ℕ) : TF := gg (psh i) (pj i)
def Lg (m s j : ℕ) : TF := (sa s * (4 * m + 4 * j + 6)) • gg s j - (4 * sa s ^ 2) • gg s (j + 2) - (j * (j - 1) : ℝ) • gg s (j - 2) - (4 * sa s ^ 2) • sm 1 (gg s j)
def Lp (m i : ℕ) : TF := Lg m (psh i) (pj i)
def vec (c : ℕ → ℝ) : TF := lc NP c pr
def Lv (m : ℕ) (c : ℕ → ℝ) : TF := lc NP c (Lp m)
theorem ax_gg (s j) : gg s j ∈ Ax := fun x y a b => by simp only [gg_apply, a, b]
theorem ax_pr (i) : pr i ∈ Ax := ax_gg _ _
theorem ax_Lp (m i) : Lp m i ∈ Ax := sub_mem (sub_mem (sub_mem (Ax.smul_mem _ (ax_gg _ _)) (Ax.smul_mem _ (ax_gg _ _))) (Ax.smul_mem _ (ax_gg _ _))) (Ax.smul_mem _ (ax_sm _ (ax_gg _ _)))
theorem ax_vec (c) : vec c ∈ Ax := ax_lc ax_pr
theorem ax_Lv (m c) : Lv m c ∈ Ax := ax_lc (ax_Lp m)

theorem pot_step {m : ℕ} {w} {f σ : TF} (hf : ContDiff ℝ (⊤ : ℕ∞) f.fn) (tf : ∀ k, Trial (pd (unit k) f)) (u : Space → ℝ)
    (h0 : ∀ x, pd (unit 0) f x = x 0 * u x) (h1 : ∀ x, pd (unit 1) f x = x 1 * u x) (hs : ∀ x, σ x = -lap f x - 2 * m * u x) :
    Pot (hm m w f) (hm m w σ) := by
  have ch (m w) : Differentiable ℝ fun x => hh m w x := by
    induction m generalizing w with
    --> hs : ∀ (x : Space), ↑σ x = -lap (↑f) x - 2 * ↑m * u x  ⊢ Differentiable ℝ fun x => hh 0 w x
    | zero => simp only [hh_zero]; /-> ⊢ Differentiable ℝ fun x => w.re -/ fun_prop
    --> ih : ∀ (w : ℂ), Differentiable ℝ fun x => hh m w x  ⊢ Differentiable ℝ fun x => hh (m + 1) w x
    | succ m ih => simp only [hh_succ]; /-> ⊢ Differentiable ℝ fun x => x.ofLp 0 * hh m w x + x.ofLp 1 * hh m (w * I) x -/ exact .add (.mul (by fun_prop) (ih _)) (.mul (by fun_prop) (ih _))
  have dh (m w k x) : pd (unit k) (fun x => hh m w x) x = m * hh (m - 1) (w * ze (unit k)) x := by
    apply pd_of_line (ch m w x)
    --> ⊢ HasDerivAt (fun t => hh m w (x + t • unit k)) (↑m * hh (m - 1) (w * ze (unit k)) x) 0
    have := (((((hasDerivAt_id' ((0:ℝ) : ℂ)).mul_const (ze (unit k))).const_add (ze x)).fun_pow m).const_mul w).real_of_complex
    --> this : HasDerivAt (fun x_1 => (w * (ze x + ↑x_1 * ze (unit k)) ^ m).re) (w * (↑m * (ze x + ↑0 * ze (unit k)) ^ (m - 1) * (1 * ze (unit k)))).re 0
    refine (this.congr_deriv ?_).congr_of_eventuallyEq (.of_forall fun t => ?_)
    --> ⊢ (w * (↑m * (ze x + ↑0 * ze (unit k)) ^ (m - 1) * (1 * ze (unit k)))).re = ↑m * hh (m - 1) (w * ze (unit k)) x
    · simp [hh]; /-> ⊢ w.re * (↑m * (ze x ^ (m - 1)).re * (ze (unit k)).re - ↑m * (ze x ^ (m - 1)).im * (ze (unit k)).im) - w.im * (↑m * (ze x ^ (m - 1)).re * (ze (unit k)).im + ↑m * (ze x ^ (m - 1)).im * (ze (unit k)).re) = ↑m * ((w.re * (ze (unit k)).re - w.im * (ze (unit k)).im) * (ze x ^ (m - 1)).re - (w.re * (ze (unit k)).im + w.im * (ze (unit k)).re) * (ze x ^ (m - 1)).im) -/ ring
    --> t : ℝ
    --> ⊢ (fun t => hh m w (x + t • unit k)) t = (fun x_1 => (w * (ze x + ↑x_1 * ze (unit k)) ^ m).re) t
    · simp only [hh]; congr 3; simp [ze]; /-> ⊢ ↑(x.ofLp 0) + ↑t * ↑((unit k).ofLp 0) + (↑(x.ofLp 1) + ↑t * ↑((unit k).ofLp 1)) * I = ↑(x.ofLp 0) + ↑(x.ofLp 1) * I + ↑t * (↑((unit k).ofLp 0) + ↑((unit k).ofLp 1) * I) -/ ring
  have df := hf.differentiable (by simp)
  --> df : Differentiable ℝ ↑f
  have df' (k) := (Calculus.contDiff_pd hf (unit k)).differentiable (by simp)
  --> df' : ∀ (k : Fin 3), Differentiable ℝ (pd (unit k) ↑f)
  have e (k) : pd (unit k) (hm m w f) = fun x => m * (hh (m - 1) (w * ze (unit k)) x * f x) + hh m w x * pd (unit k) f x := by
    ext x; rw [show (hm m w f).fn = fun x => hh m w x * f x by ext; simp, pd_mul (ch m w x) (df x), dh]; /-> x : Space  ⊢ ↑m * hh (m - 1) (w * ze (unit k)) x * ↑f x + hh m w x * pd (unit k) (↑f) x = … -/ ring
  refine pot_of_lap (fun k => ?_) fun x => ?_
  --> k : Fin 3  ⊢ Trial (pd (unit k) ↑((hm m w) f))
  · rw [e]; /-> ⊢ Trial fun x => ↑m * (hh (m - 1) (w * ze (unit k)) x * ↑f x) + hh m w x * pd (unit k) (↑f) x -/ simpa using ((m : ℝ) • hm (m - 1) (w * ze (unit k)) f + hm m w (.mk _ (tf k))).trial
  --> x : Space  ⊢ ↑((hm m w) σ) x = -lap (↑((hm m w) f)) x
  have e2 (k) : pd (unit k) (pd (unit k) (hm m w f)) x = m * (m - 1 : ℕ) * hh (m - 1 - 1) (w * ze (unit k) * ze (unit k)) x * f x + 2 * m * hh (m - 1) (w * ze (unit k)) x * pd (unit k) f x + hh m w x * pd (unit k) (pd (unit k) f) x := by
    rw [e, pd_add (((ch _ _ x).fun_mul (df x)).const_mul _) ((ch _ _ x).fun_mul (df' k x)), pd_const_mul, pd_mul (ch _ _ x) (df x), pd_mul (ch _ _ x) (df' k x), dh, dh]; /-> ⊢ ↑m * (↑(m - 1) * … * ↑f x + hh (m - 1) (w * ze (unit k)) x * pd (unit k) (↑f) x) + (↑m * hh (m - 1) (w * ze (unit k)) x * pd (unit k) (↑f) x + …) = ↑m * ↑(m - 1) * hh (m - 1 - 1) (w * ze (unit k) * ze (unit k)) x * ↑f x + 2 * ↑m * hh (m - 1) (w * ze (unit k)) x * pd (unit k) (↑f) x + hh m w x * pd (unit k) (pd (unit k) ↑f) x -/ ring
  have eu : m * hh m w x = m * (x 0 * hh (m - 1) w x + x 1 * hh (m - 1) (w * I) x) := by cases m <;> simp [hh_succ]
  have z0 : ze (unit 0) = 1 := by simp [ze, unit]
  have z1 : ze (unit 1) = I := by simp [ze, unit]
  have z2 : ze (unit 2) = 0 := by simp [ze, unit]
  have n1 (n) : hh n (w * I * I) x = -hh n w x := by simp [hh]; /-> ⊢ -(w.re * (ze x ^ n).re) + w.im * (ze x ^ n).im = w.im * (ze x ^ n).im - w.re * (ze x ^ n).re -/ ring
  have n2 (n) : hh n 0 x = 0 := by simp [hh]
  simp only [hm_apply, hs, lap, Fin.sum_univ_three, e2, z0, z1, z2, mul_one, mul_zero, n1, n2, h0 x, h1 x]
  linear_combination -2 * u x * eu
theorem pot_gg (m w s j) : Pot (hm m w (gg s j)) (hm m w (Lg m s j)) := by
  refine pot_step (u := fun x => -2 * sa s * gg s j x) ?_ ?_ ?_ ?_ ?_ <;> simp only [Lg, gg, TF.mk_apply, TF.sub_apply, TF.smul_apply, sm_apply]
  --> ⊢ ContDiff ℝ (↑⊤) (gto (sa s) !₂[0, 0, sz s] ![0, 0, j])
  · exact contDiff_gto
  --> ⊢ ∀ (k : Fin 3), Trial (pd (unit k) (gto (sa s) !₂[0, 0, sz s] ![0, 0, j]))
  · exact trial_pd_gto (sa_pos s)
  --> ⊢ ∀ (x : Space), pd (unit 0) (gto (sa s) !₂[0, 0, sz s] ![0, 0, j]) x = x.ofLp 0 * (-2 * sa s * gto (sa s) !₂[0, 0, sz s] ![0, 0, j] x)
  all_goals intro x
  --> x : Space
  all_goals simp only [pd_gto, lap_gto, Fin.sum_univ_three]; simp only [gto]; generalize exp _ = e; simp [Fin.prod_univ_three, ss]; ring
theorem pot_vec (m w c) : Pot (hm m w (vec c)) (hm m w (Lv m c)) := by
  rw [vec, Lv, lc_map, lc_map]; /-> ⊢ Pot (lc NP c fun i => (hm m w) (pr i)) (lc NP c fun i => (hm m w) (Lp m i)) -/ exact Pot.sum _ fun i => (pot_gg m w _ _).smul _

def TP (s t k v : ℕ) : TF := TT (pp s t) (pc s t) k v
theorem sm_TP (s t k v) : sm k (TP s t 0 v) = TP s t k v := by simp [TP, TT]
theorem prod_exp (s t j l n) (h : j + l < n) (x : Space) : gg s j x * (exp (-sb t * ss x) * line (sb t) (sz t) l (x 2)) =
    lc n (qm_product (sa s) (sz s) j (sb t) (sz t) l) (TP s t 0) x := by
  rw [gg_apply, mul_mul_mul_comm, line_mul (pp_pos s t).ne', mul_sum, lc_apply]
  --> ⊢ ∑ i ∈ range (j + l + 1), rexp (-sa s * ss x) * rexp (-sb t * ss x) * (qm_product (sa s) (sz s) j (sb t) (sz t) l i * D i (sa s + sb t) ((sa s * sz s + sb t * sz t) / (sa s + sb t) - x.ofLp 2)) = ∑ i ∈ range n, qm_product (sa s) (sz s) j (sb t) (sz t) l i * ↑(TP s t 0 i) x
  refine sum_subset_zero_on_sdiff (range_mono h) (fun i hi => ?_) fun i _ => ?_
  --> i : ℕ;  hi : i ∈ range n \ range (j + l + 1)
  --> ⊢ qm_product (sa s) (sz s) j (sb t) (sz t) l i * ↑(TP s t 0 i) x = 0
  · simp at hi; /-> hi : i < n ∧ j + l < i -/ rw [qm_product_eq_zero (by omega), zero_mul]
  --> i : ℕ;  x✝ : i ∈ range (j + l + 1)
  --> ⊢ rexp (-sa s * ss x) * rexp (-sb t * ss x) * (qm_product (sa s) (sz s) j (sb t) (sz t) l i * D i (sa s + sb t) ((sa s * sz s + sb t * sz t) / (sa s + sb t) - x.ofLp 2)) = qm_product (sa s) (sz s) j (sb t) (sz t) l i * ↑(TP s t 0 i) x
  · rw [TP, TT_apply (pp_pos s t), pp, pc, neg_add, add_mul, exp_add]; /-> ⊢ … = … * (ss x ^ 0 * (rexp (-sa s * ss x) * rexp (-sb t * ss x)) * D i (sa s + sb t) ((sa s * sz s + sb t * sz t) / (sa s + sb t) - x.ofLp 2)) -/ ring
theorem gg_exp (s k j n) (h : j < n) : sm k (gg s j) = lc n (E1 s j) (TP s NS k) := by
  have : gg s j = lc n (E1 s j) (TP s NS 0) := by
    ext x; refine Eq.trans ?_ (prod_exp s NS j 0 n h x); /-> x : Space  ⊢ ↑(gg s j) x = ↑(gg s j) x * (rexp (-sb NS * ss x) * line (sb NS) (sz NS) 0 (x.ofLp 2)) -/ simp [sb, line]
  rw [this, lc_map]; /-> ⊢ (lc n (E1 s j) fun i => (sm k) (TP s NS 0 i)) = lc n (E1 s j) (TP s NS k) -/ simp only [sm_TP]
theorem pr_exp (k i j n) (hj : psh j ≠ NS) (h : pj i + pj j < n) : sm k (pr i * pr j) = lc n (E2 i j) (TP (psh i) (psh j) k) := by
  have : pr i * pr j = lc n (E2 i j) (TP (psh i) (psh j) 0) := by
    ext x; refine Eq.trans ?_ (prod_exp _ _ _ _ n h x); /-> x : Space  ⊢ ↑(pr i * pr j) x = ↑(gg (psh i) (pj i)) x * (rexp (-sb (psh j) * ss x) * line (sb (psh j)) (sz (psh j)) (pj j) (x.ofLp 2)) -/ simp only [TF.mul_apply, pr, gg_apply, sb, if_neg hj]
  rw [this, lc_map]; /-> ⊢ (lc n (E2 i j) fun i_1 => (sm k) (TP (psh i) (psh j) 0 i_1)) = lc n (E2 i j) (TP (psh i) (psh j) k) -/ simp only [sm_TP]
theorem Lp_exp (m i n) (h : pj i + 2 < n) : Lp m i = ∑ k ∈ range 2, lc n (EL m i k) (TP (psh i) NS k) := by
  have g (j h) := gg_exp (psh i) 0 j n h
  --> g : ∀ j < n, (sm 0) (gg (psh i) j) = lc n (E1 (psh i) j) (TP (psh i) NS 0)
  simp only [sm_zero] at g
  --> g : ∀ j < n, gg (psh i) j = lc n (E1 (psh i) j) (TP (psh i) NS 0)
  rw [Lp, Lg, gg_exp _ _ _ n (by omega), g _ (by omega), g _ (by omega), g _ (by omega)]
  --> ⊢ (sa (psh i) * (4 * ↑m + 4 * ↑(pj i) + 6)) • lc n (E1 (psh i) (pj i)) (TP (psh i) NS 0) - (4 * sa (psh i) ^ 2) • lc n (E1 (psh i) (pj i + 2)) (TP (psh i) NS 0) - (↑(pj i) * (↑(pj i) - 1)) • lc n (E1 (psh i) (pj i - 2)) (TP (psh i) NS 0) - (4 * sa (psh i) ^ 2) • lc n (E1 (psh i) (pj i)) (TP (psh i) NS 1) = …
  simp only [sum_range_succ _ 1, sum_range_one, lc, smul_sum, ← sum_sub_distrib, ← sum_add_distrib]
  --> ⊢ ∑ x ∈ range n, (… • E1 (psh i) (pj i) x • TP (psh i) NS 0 x - (4 * sa (psh i) ^ 2) • E1 (psh i) (pj i + 2) x • TP (psh i) NS 0 x - (↑(pj i) * (↑(pj i) - 1)) • E1 (psh i) (pj i - 2) x • TP (psh i) NS 0 x - (4 * sa (psh i) ^ 2) • E1 (psh i) (pj i) x • TP (psh i) NS 1 x) = ∑ x ∈ range n, (EL m i 0 x • TP (psh i) NS 0 x + EL m i 1 x • TP (psh i) NS 1 x)
  refine sum_congr rfl fun v _ => ?_
  --> v : ℕ;  x✝ : v ∈ range n
  --> ⊢ … • E1 (psh i) (pj i) v • TP (psh i) NS 0 v - (4 * sa (psh i) ^ 2) • E1 (psh i) (pj i + 2) v • TP (psh i) NS 0 v - (↑(pj i) * (↑(pj i) - 1)) • E1 (psh i) (pj i - 2) v • TP (psh i) NS 0 v - (4 * sa (psh i) ^ 2) • E1 (psh i) (pj i) v • TP (psh i) NS 1 v = EL m i 0 v • TP (psh i) NS 0 v + EL m i 1 v • TP (psh i) NS 1 v
  simp only [EL, if_true, one_ne_zero, if_false]; /-> ⊢ … = (sa (psh i) * (4 * ↑m + 4 * ↑(pj i) + 6) * E1 (psh i) (pj i) v - 4 * sa (psh i) ^ 2 * E1 (psh i) (pj i + 2) v - ↑(pj i) * (↑(pj i) - 1) * E1 (psh i) (pj i - 2) v) • TP (psh i) NS 0 v + (-4 * sa (psh i) ^ 2 * E1 (psh i) (pj i) v) • TP (psh i) NS 1 v -/ module
theorem sum_off {M} [AddCommMonoid M] (o d : ℕ → ℕ) (n) (h0 : o 0 = 0) (h : ∀ s < n, o (s + 1) = o s + d s) (f : ℕ → M) :
    ∑ i ∈ range (o n), f i = ∑ s ∈ range n, ∑ j ∈ range (d s), f (o s + j) := by
  induction n with
  | zero => simp [h0]
  | succ n ih => rw [h n (by omega), sum_range_add, ih fun s _ => h s (by omega), sum_range_succ]

variable (F : Shell.Facts)
include F
theorem TP_ip (m s t k v) {i} (hi : i < NP) (hv : v + 1 < sdg s + sdg t) : cl ip m (TP s t k v) (pr i) = nrho m k (pp s t + sa (psh i)) * ZH s t v i := by
  have := gg_exp (psh i) 0 (pj i) _ (Nat.lt_succ_self _)
  --> this : (sm 0) (gg (psh i) (pj i)) = lc (pj i).succ (E1 (psh i) (pj i)) (TP (psh i) NS 0)
  rw [sm_zero] at this
  --> this : gg (psh i) (pj i) = lc (pj i).succ (E1 (psh i) (pj i)) (TP (psh i) NS 0)
  rw [pr, this, lc_right, ZH, mul_sum]; refine sum_congr rfl fun u hu => ?_
  --> u : ℕ;  hu : u ∈ range (pj i + 1)
  --> ⊢ E1 (psh i) (pj i) u * ((cl ip m) (TP s t k v)) (TP (psh i) NS 0 u) = nrho m k (pp s t + sa (psh i)) * (ES i u * DT s t (psh i) (v + u))
  have := (F.2.2.2.1 i hi).2; rw [mem_range] at hu
  --> hu : u < pj i + 1;  this : pj i < sdg (psh i)
  have a : pp (psh i) NS = sa (psh i) := by simp [pp, sb]
  have b : pc (psh i) NS = sz (psh i) := by simp [pc, sb, (sa_pos _).ne']
  rw [TP, TP, TT_ip (pp_pos _ _) (pp_pos _ _), a, b, ES, DT, if_pos (by omega), DT0, D, show nrho = rho from rfl, add_zero]; ring
theorem lcTP_ip (m s t k n c) {i} (hi : i < NP) (hv : n < sdg s + sdg t) :
    cl ip m (lc n c (TP s t k)) (pr i) = nrho m k (pp s t + sa (psh i)) * ∑ v ∈ range n, c v * ZH s t v i := by
  rw [lc_left, mul_sum]; refine sum_congr rfl fun v h => ?_
  --> v : ℕ;  h : v ∈ range n
  --> ⊢ c v * ((cl ip m) (TP s t k v)) (pr i) = nrho m k (pp s t + sa (psh i)) * (c v * ZH s t v i)
  rw [mem_range] at h; rw [TP_ip F _ _ _ _ _ hi (by omega)]; /-> h : v < n  ⊢ c v * (nrho m k (pp s t + sa (psh i)) * ZH s t v i) = nrho m k (pp s t + sa (psh i)) * (c v * ZH s t v i) -/ ring
theorem SM_eq (m k) {i j} (hi : i < NP) (hj : j < NP) : cl ip m (sm k (pr i)) (pr j) = SM m k i j := by
  have := (F.2.2.2.1 i hi).2; have := F.1.2
  --> this✝ : pj i < sdg (psh i);  this : sdg NS = 3
  rw [pr.eq_1 i, gg_exp _ _ _ (pj i + 1) (by omega), lcTP_ip F _ _ _ _ _ _ hj (by omega), SM]
theorem KM_eq (m) {i j} (hi : i < NP) (hj : j < NP) : cl ip m (Lp m i) (pr j) = KM m i j := by
  have := (F.2.2.2.1 i hi).2; have := F.1.2
  --> this✝ : pj i < sdg (psh i);  this : sdg NS = 3
  rw [Lp_exp _ _ (pj i + 3) (by omega), map_sum, LinearMap.sum_apply]
  --> ⊢ ∑ d ∈ range 2, ((cl ip m) (lc (pj i + 3) (EL m i d) (TP (psh i) NS d))) (pr j) = KM m i j
  exact sum_congr rfl fun k _ => lcTP_ip F _ _ _ _ _ _ hj (by omega)
theorem tri_eq (m k c) {j l} (hj : j < NP) (hl : l < NP) : cl ip m (sm k (vec c * pr j)) (pr l) =
    (if m = 0 then 1 else 1 / 2) * ∑ i ∈ range NP, c i * (Z3 j l i * RH (m + k) (psh j) (psh l) (psh i)) := by
  rw [mul_comm (vec c), vec, mul_lc, lc_map (sm k), lc_left, mul_sum]; refine sum_congr rfl fun i hi => ?_
  --> i : ℕ;  hi : i ∈ range NP
  --> ⊢ c i * ((cl ip m) ((sm k) (pr j * pr i))) (pr l) = (if m = 0 then 1 else 1 / 2) * (c i * …)
  have := F.2.2.2.1 i (mem_range.1 hi); have := F.2.2.2.1 j hj
  --> this✝ : psh i < NS ∧ pj i < sdg (psh i);  this : psh j < NS ∧ pj j < sdg (psh j)
  rw [mul_comm (pr j), pr_exp _ _ _ (pj i + pj j + 1) (by omega) (by omega), lcTP_ip F _ _ _ _ _ _ hl (by omega), Z3]
  --> ⊢ c i * (nrho m k (pp (psh i) (psh j) + sa (psh l)) * ∑ v ∈ range (pj i + pj j + 1), E2 i j v * ZH (psh i) (psh j) v l) = (if m = 0 then 1 else 1 / 2) * (c i * ((∑ v ∈ range (pj i + pj j + 1), E2 i j v * ZH (psh i) (psh j) v l) * RH (m + k) (psh j) (psh l) (psh i)))
  simp only [RH, nrho, if_true, zero_add]; /-> ⊢ c i * ((if m = 0 then 1 else 1 / 2) * π * ↑(m + k).factorial / (pp (psh i) (psh j) + sa (psh l)) ^ (m + k + 1) * …) = (if m = 0 then 1 else 1 / 2) * (c i * (… * (1 * π * ↑(m + k).factorial / (pp (psh i) (psh j) + sa (psh l)) ^ (m + k + 1)))) -/ ring
theorem vec_ip (m k c) {j} (hj : j < NP) : cl ip m (sm k (vec c)) (pr j) = ∑ i ∈ range NP, c i * SM m k i j := by
  rw [vec, lc_map (sm k), lc_left]; /-> ⊢ ∑ i ∈ range NP, c i * ((cl ip m) ((sm k) (pr i))) (pr j) = ∑ i ∈ range NP, c i * SM m k i j -/ exact sum_congr rfl fun i hi => by rw [SM_eq F _ _ (mem_range.1 hi) hj]
theorem vec_ip0 (m c) {j} (hj : j < NP) : cl ip m (vec c) (pr j) = ∑ i ∈ range NP, c i * SM m 0 i j := by
  rw [← vec_ip F _ _ _ hj, sm_zero]
theorem Lv_ip (m c) {j} (hj : j < NP) : cl ip m (Lv m c) (pr j) = ∑ i ∈ range NP, c i * KM m i j := by
  rw [Lv, lc_left]; /-> ⊢ ∑ i ∈ range NP, c i * ((cl ip m) (Lp m i)) (pr j) = ∑ i ∈ range NP, c i * KM m i j -/ exact sum_congr rfl fun i hi => by rw [KM_eq F _ (mem_range.1 hi) hj]
omit F in
theorem on_vec {B : BF} {f} {t : ℕ → ℝ} (h : ∀ j < NP, B f (pr j) = t j) (c) : B f (vec c) = ∑ j ∈ range NP, c j * t j := by
  rw [vec, lc_right]; /-> ⊢ ∑ i ∈ range NP, c i * (B f) (pr i) = ∑ j ∈ range NP, c j * t j -/ exact sum_congr rfl fun j hj => by rw [h j (mem_range.1 hj)]

omit F in
def TX (x : ℕ) : TF := TP (x / 27 / (NS + 1)) (x / 27 % (NS + 1)) (x % 27 / 9) (x % 27 % 9)
/-- The Hermite coefficients of a sum of products. -/
def hcP (C : ℕ → ℕ → ℝ) (s t v : ℕ) : ℝ := ∑ j ∈ range (sdg s), ∑ l ∈ range (sdg t),
  if j + l < v then 0 else (if t < s then C (soff s + j) (soff t + l) + C (soff t + l) (soff s + j) else C (soff s + j) (soff t + l)) * E2 (soff s + j) (soff t + l) v
def hcG (m k0 k1 : ℕ) (C : ℕ → ℕ → ℕ → ℝ) (S : ℕ → ℕ → ℝ) (L : ℕ → ℝ) (s t k v : ℕ) : ℝ :=
  if t = NS then ∑ j ∈ range (sdg s), (S k (soff s + j) * E1 s j v + L (soff s + j) * EL m (soff s + j) k v)
  else if t ≤ s ∧ k0 ≤ k ∧ k < k1 ∧ v + 1 < sdg s + sdg t then hcP (C k) s t v else 0
def PP (C : ℕ → ℕ → ℝ) : TF := ∑ i ∈ range NP, ∑ j ∈ range NP, C i j • (pr i * pr j)
theorem sum_prim {M} [AddCommMonoid M] (f : ℕ → M) : ∑ i ∈ range NP, f i = ∑ s ∈ range NS, ∑ j ∈ range (sdg s), f (soff s + j) :=
  sum_off _ _ _ F.1.1 (fun s h => (F.2.1 s h).1) f
theorem PP_exp (k C) : sm k (PP C) = ∑ s ∈ range NS, ∑ t ∈ range NS, lc 9 (fun v => if t ≤ s ∧ v + 1 < sdg s + sdg t then hcP C s t v else 0) (TP s t k) := by
  let X (s t) := ∑ j ∈ range (sdg s), ∑ l ∈ range (sdg t), C (soff s + j) (soff t + l) • sm k (pr (soff s + j) * pr (soff t + l))
  trans ∑ s ∈ range NS, ∑ t ∈ range NS, X s t
  --> ⊢ (sm k) (PP C) = ∑ s ∈ range NS, ∑ t ∈ range NS, X s t
  · simp only [PP, sum_prim F, map_sum, map_smul]; /-> ⊢ ∑ x ∈ range NS, ∑ x_1 ∈ range (sdg x), ∑ x_2 ∈ range NS, ∑ x_3 ∈ range (sdg x_2), C (soff x + x_1) (soff x_2 + x_3) • (sm k) (pr (soff x + x_1) * pr (soff x_2 + x_3)) = … -/ exact sum_congr rfl fun s _ => sum_comm
  --> ⊢ ∑ s ∈ range NS, ∑ t ∈ range NS, X s t = …
  trans ∑ s ∈ range NS, ∑ t ∈ range NS, ((if t ≤ s then X s t else 0) + if t < s then X t s else 0)
  --> ⊢ … = ∑ s ∈ range NS, ∑ t ∈ range NS, ((if t ≤ s then X s t else 0) + if t < s then X t s else 0)
  · simp only [sum_add_distrib]; rw [sum_comm (f := fun s t => if t < s then X t s else 0)]
    --> ⊢ … = (∑ x ∈ range NS, ∑ x_1 ∈ range NS, if x_1 ≤ x then X x x_1 else 0) + ∑ y ∈ range NS, ∑ x ∈ range NS, if y < x then X y x else 0
    simp only [← sum_add_distrib]; refine sum_congr rfl fun s _ => sum_congr rfl fun t _ => ?_
    --> s : ℕ;  x✝¹ : s ∈ range NS;  t : ℕ;  x✝ : t ∈ range NS
    --> ⊢ X s t = (if t ≤ s then X s t else 0) + if s < t then X s t else 0
    split_ifs <;> first | omega | simp
  --> ⊢ ∑ s ∈ range NS, ∑ t ∈ range NS, ((if t ≤ s then X s t else 0) + if t < s then X t s else 0) = …
  refine sum_congr rfl fun s hs => sum_congr rfl fun t ht => ?_
  --> s : ℕ;  hs : s ∈ range NS;  t : ℕ;  ht : t ∈ range NS
  --> ⊢ ((if t ≤ s then X s t else 0) + if t < s then X t s else 0) = lc 9 (fun v => if t ≤ s ∧ v + 1 < sdg s + sdg t then hcP C s t v else 0) (TP s t k)
  rw [mem_range] at hs ht
  --> hs : s < NS;  ht : t < NS
  by_cases h : t ≤ s
  swap; /-> h : ¬t ≤ s -/ simp [h, lc, show ¬t < s by omega]
  --> h : t ≤ s
  trans lc 9 (hcP C s t) (TP s t k)
  swap
  --> ⊢ lc 9 (hcP C s t) (TP s t k) = …
  · congr 1; ext v; split_ifs; /-> v : ℕ;  h✝ : t ≤ s ∧ v + 1 < sdg s + sdg t  ⊢ hcP C s t v = hcP C s t v -/ rfl
    --> v : ℕ;  h✝ : ¬(t ≤ s ∧ v + 1 < sdg s + sdg t)  ⊢ hcP C s t v = 0
    refine sum_eq_zero fun j hj => sum_eq_zero fun l hl => if_pos ?_
    --> j : ℕ;  hj : j ∈ range (sdg s);  l : ℕ;  hl : l ∈ range (sdg t)  ⊢ j + l < v
    rw [mem_range] at hj hl; /-> hj : j < sdg s;  hl : l < sdg t -/ omega
  --> ⊢ ((if t ≤ s then X s t else 0) + if t < s then X t s else 0) = lc 9 (hcP C s t) (TP s t k)
  trans ∑ j ∈ range (sdg s), ∑ l ∈ range (sdg t), (if t < s then C (soff s + j) (soff t + l) + C (soff t + l) (soff s + j) else C (soff s + j) (soff t + l)) • sm k (pr (soff s + j) * pr (soff t + l))
  --> ⊢ … = ∑ j ∈ range (sdg s), ∑ l ∈ range (sdg t), (if t < s then C (soff s + j) (soff t + l) + C (soff t + l) (soff s + j) else C (soff s + j) (soff t + l)) • (sm k) (pr (soff s + j) * pr (soff t + l))
  · rw [if_pos h]; split_ifs
    --> h✝ : t < s
    --> ⊢ X s t + X t s = ∑ x ∈ range (sdg s), ∑ x_1 ∈ range (sdg t), (C (soff s + x) (soff t + x_1) + C (soff t + x_1) (soff s + x)) • (sm k) (pr (soff s + x) * pr (soff t + x_1))
    · simp only [add_smul, sum_add_distrib, X]; congr 1; rw [sum_comm]; /-> ⊢ ∑ y ∈ range (sdg s), ∑ x ∈ range (sdg t), C (soff t + x) (soff s + y) • (sm k) (pr (soff t + x) * pr (soff s + y)) = ∑ x ∈ range (sdg s), ∑ x_1 ∈ range (sdg t), C (soff t + x_1) (soff s + x) • … -/ simp only [mul_comm]
    --> h✝ : ¬t < s
    --> ⊢ X s t + 0 = ∑ x ∈ range (sdg s), ∑ x_1 ∈ range (sdg t), C (soff s + x) (soff t + x_1) • (sm k) (pr (soff s + x) * pr (soff t + x_1))
    · simp [X]
  --> ⊢ ∑ j ∈ range (sdg s), ∑ l ∈ range (sdg t), (if t < s then C (soff s + j) (soff t + l) + C (soff t + l) (soff s + j) else C (soff s + j) (soff t + l)) • (sm k) (pr (soff s + j) * pr (soff t + l)) = lc 9 (hcP C s t) (TP s t k)
  simp only [lc, hcP, sum_smul]; rw [sum_comm (s := range 9)]; refine sum_congr rfl fun j hj => ?_
  --> j : ℕ;  hj : j ∈ range (sdg s)
  --> ⊢ … = ∑ x ∈ range 9, ∑ i ∈ range (sdg t), (if j + i < x then 0 else (if t < s then C (soff s + j) (soff t + i) + C (soff t + i) (soff s + j) else C (soff s + j) (soff t + i)) * E2 (soff s + j) (soff t + i) x) • TP s t k x
  rw [sum_comm]; refine sum_congr rfl fun l hl => ?_
  --> l : ℕ;  hl : l ∈ range (sdg t)
  --> ⊢ … = ∑ x ∈ range 9, (if j + l < x then 0 else (if t < s then C (soff s + j) (soff t + l) + C (soff t + l) (soff s + j) else C (soff s + j) (soff t + l)) * E2 (soff s + j) (soff t + l) x) • TP s t k x
  rw [mem_range] at hj hl
  --> hj : j < sdg s;  hl : l < sdg t
  have a := F.2.2.1 s hs j hj; have b := F.2.2.1 t ht l hl; have := F.2.1 s hs; have := F.2.1 t ht
  --> a : psh (soff s + j) = s ∧ pj (soff s + j) = j;  b : psh (soff t + l) = t ∧ pj (soff t + l) = l
  --> this✝ : soff (s + 1) = soff s + sdg s ∧ sdg s ≤ 5;  this : soff (t + 1) = soff t + sdg t ∧ sdg t ≤ 5
  rw [pr_exp _ _ _ 9 (by omega) (by omega), lc, smul_sum, a.1, b.1]; refine sum_congr rfl fun v _ => ?_
  --> v : ℕ;  x✝ : v ∈ range 9
  --> ⊢ … • E2 (soff s + j) (soff t + l) v • TP s t k v = (if j + l < v then 0 else … * E2 (soff s + j) (soff t + l) v) • TP s t k v
  by_cases hv : j + l < v
  --> hv : j + l < v
  · rw [if_pos hv, E2, qm_product_eq_zero (by omega)]; /-> ⊢ … • 0 • TP s t k v = 0 • TP s t k v -/ simp
  --> hv : ¬j + l < v
  · rw [if_neg hv, mul_smul]
theorem hcG_eq (m k0 k1 C S L) : ∑ k ∈ range 3, (if k0 ≤ k ∧ k < k1 then sm k (PP (C k)) else 0) + (∑ k ∈ range 3, sm k (vec (S k)) + Lv m L) =
    lc (NS * (NS + 1) * 27) (fun x => hcG m k0 k1 C S L (x / 27 / (NS + 1)) (x / 27 % (NS + 1)) (x % 27 / 9) (x % 27 % 9)) TX := by
  trans ∑ s ∈ range NS, ∑ t ∈ range (NS + 1), ∑ k ∈ range 3, lc 9 (hcG m k0 k1 C S L s t k) (TP s t k)
  swap
  --> ⊢ ∑ s ∈ range NS, ∑ t ∈ range (NS + 1), ∑ k ∈ range 3, lc 9 (hcG m k0 k1 C S L s t k) (TP s t k) = …
  · simp only [lc, ← sum_range_div_mod 3 9]; rw [← sum_range_div_mod NS, ← sum_range_div_mod]; /-> ⊢ ∑ p ∈ range (NS * (NS + 1) * (3 * 9)), hcG m k0 k1 C S L (p / (3 * 9) / (NS + 1)) (p / (3 * 9) % (NS + 1)) (p % (3 * 9) / 9) (p % (3 * 9) % 9) • TP (p / (3 * 9) / (NS + 1)) (p / (3 * 9) % (NS + 1)) (p % (3 * 9) / 9) (p % (3 * 9) % 9) = ∑ x ∈ range (NS * (NS + 1) * 27), … • TX x -/ rfl
  --> ⊢ … = ∑ s ∈ range NS, ∑ t ∈ range (NS + 1), ∑ k ∈ range 3, lc 9 (hcG m k0 k1 C S L s t k) (TP s t k)
  simp only [sum_range_succ _ NS, sum_add_distrib]; congr 1
  --> ⊢ … = ∑ x ∈ range NS, ∑ t ∈ range NS, ∑ k ∈ range 3, lc 9 (hcG m k0 k1 C S L x t k) (TP x t k)
  · simp only [sum_comm (t := range 3)]; refine sum_congr rfl fun k _ => ?_
    --> k : ℕ;  x✝ : k ∈ range 3
    --> ⊢ (if k0 ≤ k ∧ k < k1 then (sm k) (PP (C k)) else 0) = ∑ x ∈ range NS, ∑ x_1 ∈ range NS, lc 9 (hcG m k0 k1 C S L x x_1 k) (TP x x_1 k)
    split_ifs with h
    --> h : k0 ≤ k ∧ k < k1
    --> ⊢ (sm k) (PP (C k)) = ∑ x ∈ range NS, ∑ x_1 ∈ range NS, lc 9 (hcG m k0 k1 C S L x x_1 k) (TP x x_1 k)
    · rw [PP_exp F]; refine sum_congr rfl fun s _ => sum_congr rfl fun t ht => ?_
      --> s : ℕ;  x✝ : s ∈ range NS;  t : ℕ;  ht : t ∈ range NS
      --> ⊢ lc 9 (fun v => if t ≤ s ∧ v + 1 < sdg s + sdg t then hcP (C k) s t v else 0) (TP s t k) = lc 9 (hcG m k0 k1 C S L s t k) (TP s t k)
      congr 1; ext v; /-> v : ℕ  ⊢ (if t ≤ s ∧ v + 1 < sdg s + sdg t then hcP (C k) s t v else 0) = hcG m k0 k1 C S L s t k v -/ simp only [hcG, if_neg (mem_range.1 ht).ne, h, true_and]
    --> h : ¬(k0 ≤ k ∧ k < k1)
    --> ⊢ 0 = ∑ x ∈ range NS, ∑ x_1 ∈ range NS, lc 9 (hcG m k0 k1 C S L x x_1 k) (TP x x_1 k)
    · refine (sum_eq_zero fun s _ => sum_eq_zero fun t ht => sum_eq_zero fun v _ => ?_).symm
      --> s : ℕ;  x✝¹ : s ∈ range NS;  t : ℕ;  ht : t ∈ range NS;  v : ℕ;  x✝ : v ∈ range 9
      --> ⊢ hcG m k0 k1 C S L s t k v • TP s t k v = 0
      rw [hcG, if_neg (mem_range.1 ht).ne, if_neg (by omega), zero_smul]
  --> ⊢ ∑ k ∈ range 3, (sm k) (vec (S k)) + Lv m L = ∑ x ∈ range NS, ∑ k ∈ range 3, lc 9 (hcG m k0 k1 C S L x NS k) (TP x NS k)
  · simp only [vec, Lv, lc, map_sum, map_smul]; rw [sum_comm, ← sum_add_distrib, sum_prim F]
    --> ⊢ ∑ s ∈ range NS, ∑ j ∈ range (sdg s), (∑ x ∈ range 3, S x (soff s + j) • (sm x) (pr (soff s + j)) + L (soff s + j) • Lp m (soff s + j)) = ∑ x ∈ range NS, ∑ k ∈ range 3, ∑ i ∈ range 9, hcG m k0 k1 C S L x NS k i • TP x NS k i
    refine sum_congr rfl fun s hs => ?_
    --> s : ℕ;  hs : s ∈ range NS
    --> ⊢ … = ∑ k ∈ range 3, ∑ i ∈ range 9, hcG m k0 k1 C S L s NS k i • TP s NS k i
    simp only [hcG, if_true, sum_smul, sum_comm (t := range (sdg s))]; refine sum_congr rfl fun j hj => ?_
    --> j : ℕ;  hj : j ∈ range (sdg s)
    --> ⊢ … + L (soff s + j) • Lp m (soff s + j) = ∑ x ∈ range 3, ∑ x_1 ∈ range 9, (S x (soff s + j) * E1 s j x_1 + L (soff s + j) * EL m (soff s + j) x x_1) • TP s NS x x_1
    rw [mem_range] at hs hj
    --> hs : s < NS;  hj : j < sdg s
    have a := F.2.2.1 s hs j hj; have := F.2.1 s hs
    --> a : psh (soff s + j) = s ∧ pj (soff s + j) = j;  this : soff (s + 1) = soff s + sdg s ∧ sdg s ≤ 5
    simp only [add_smul, sum_add_distrib, mul_smul, ← smul_sum]; congr 1
    --> ⊢ … = ∑ x ∈ range 3, S x (soff s + j) • ∑ x_1 ∈ range 9, E1 s j x_1 • TP s NS x x_1
    · simp only [pr, a, gg_exp s _ j 9 (by omega), lc]
    --> ⊢ L (soff s + j) • Lp m (soff s + j) = L (soff s + j) • ∑ x ∈ range 3, ∑ x_1 ∈ range 9, EL m (soff s + j) x x_1 • TP s NS x x_1
    · rw [Lp_exp _ _ 9 (by omega), sum_range_succ _ 2, a.1]
      --> ⊢ L (soff s + j) • ∑ k ∈ range 2, lc 9 (EL m (soff s + j) k) (TP s NS k) = L (soff s + j) • (∑ x ∈ range 2, … + ∑ x ∈ range 9, EL m (soff s + j) 2 x • TP s NS 2 x)
      simp only [show ∀ v, EL m (soff s + j) 2 v = 0 from fun _ => rfl, zero_smul, sum_const_zero, add_zero, lc]
end HF
end
end

-- Module Ops
section
noncomputable section
namespace HF
open QM Finset Real Numerics

theorem vec_add (a b : ℕ → ℝ) : vec (fun i => a i + b i) = vec a + vec b := by simp [vec, lc, add_smul, sum_add_distrib]
theorem vec_sub (a b : ℕ → ℝ) : vec (fun i => a i - b i) = vec a - vec b := by simp [vec, lc, sub_smul]
theorem vec_mul (c : ℝ) (a : ℕ → ℝ) : vec (fun i => c * a i) = c • vec a := by simp [vec, lc, mul_smul, smul_sum]
theorem vec_zero : vec (fun _ => 0) = 0 := by simp [vec, lc]
theorem lc_lc (N n) (y : ℕ → ℝ) (a : ℕ → ℕ → ℝ) (u) : lc N (fun i => ∑ j ∈ range n, y j * a j i) u = lc n y fun j => lc N (a j) u := by
  simp only [lc, sum_smul, smul_sum, mul_smul]; /-> ⊢ ∑ x ∈ range N, ∑ x_1 ∈ range n, y x_1 • a x_1 x • u x = ∑ i ∈ range n, ∑ x ∈ range N, y i • a i x • u x -/ exact sum_comm
theorem vec_sum (n) (y : ℕ → ℝ) (a : ℕ → ℕ → ℝ) : vec (fun i => ∑ j ∈ range n, y j * a j i) = lc n y fun j => vec (a j) := lc_lc ..
def xi (m k : ℕ) : TF := (EPS / 2) • Lv m (xa m k) + CST • vec (xa m k)
theorem ax_xi (m k) : xi m k ∈ Ax := add_mem (Ax.smul_mem _ (ax_Lv _ _)) (Ax.smul_mem _ (ax_vec _))
/-- An operator of finite rank that commutes with rotations. -/
def FR (C : ℕ) (n : ℕ → ℕ) (u : ℕ → ℕ → TF) : TF →ₗ[ℝ] TF :=
  ∑ c ∈ range C, ∑ k ∈ range (n (cm c)), (ip (ch c (u (cm c) k))).smulRight (ch c (u (cm c) k))
theorem FR_apply (C n u f) : FR C n u f = ∑ c ∈ range C, ∑ k ∈ range (n (cm c)), ip (ch c (u (cm c) k)) f • ch c (u (cm c) k) := by simp [FR]
attribute [irreducible] FR
theorem FR_ch {C n u f} (hu : ∀ m k, u m k ∈ Ax) (hf : f ∈ Ax) (c) :
    FR C n u (ch c f) = ch c (lc (if c < C then n (cm c) else 0) (fun k => cl ip (cm c) (u (cm c) k) f) (u (cm c))) := by
  simp only [FR_apply, inv_ip.chan (hu _ _) hf, ite_smul, zero_smul, sum_ite_irrel, sum_const_zero, sum_ite_eq', mem_range]
  --> ⊢ (if c < C then ∑ x ∈ range (n (cm c)), ((cl ip (cm c)) (u (cm c) x)) f • (ch c) (u (cm c) x) else 0) = …
  split_ifs <;> simp [lc]
def Af : BF := (EPS / 2) • kin + CINF • ip + ip.comp (LinearMap.mulLeft ℝ (vec cvec)) - ip.comp (FR 5 nA xi)
theorem Af_def (f g) : Af f g = EPS / 2 * kin f g + CINF * ip f g + ip (vec cvec * f) g - ip (FR 5 nA xi f) g := rfl
attribute [irreducible] Af
def BO : Prop := ∀ y f, coul y f f / 2 + ip (FR 5 nA xi f) f ≤ EPS / 2 * kin f f + (CINF + vec cvec y) * ip f f
def eta (m b : ℕ) : TF := ∑ k ∈ range 3, sm k (vec (eco m b k))
theorem ax_eta (m b) : eta m b ∈ Ax := sum_mem fun _ _ => ax_sm _ (ax_vec _)
def Kf (n : ℕ → ℕ) (u : ℕ → ℕ → TF) (f : TF) : ℝ := ∑ o ∈ range 3, ∑ j ∈ range (n (cm o)), cd (ch o (u (cm o) j) * f) (ch o (u (cm o) j) * f)
def ph (o j : ℕ) : TF := vec (phi o j)
theorem ph_eq (o j) : ph o j = lc (nT 0) (gcm o j) (eta o) := by
  rw [ph]; unfold phi; rw [vec_sum]; refine sum_congr rfl fun b _ => ?_
  --> b : ℕ;  x✝ : b ∈ range (nT 0)  ⊢ gcm o j b • (fun j => vec (eco o j 0)) b = gcm o j b • eta o b
  unfold gcm; split_ifs with h
  --> h : bel b < 2  ⊢ gco o j b • (fun j => vec (eco o j 0)) b = gco o j b • eta o b
  · have (k : ℕ) : eco o b (k + 1) = fun _ => 0 := by ext i; /-> i : ℕ  ⊢ eco o b (k + 1) i = 0 -/ exact if_neg (by omega)
    --> this : ∀ (k : ℕ), eco o b (k + 1) = fun x => 0
    simp [eta, sum_range_succ, this, vec_zero]
  --> h : ¬bel b < 2  ⊢ 0 • (fun j => vec (eco o j 0)) b = 0 • eta o b
  · simp
def Orth (g : TF) : Prop := ∀ c < 9, ∀ b < nT 0, ip (ch c (eta (cm c) b)) g = 0
def Crude (w k t : ℝ) : Prop := ∀ g, Orth g → t * Kf (nO 0) ph g ≤ w / 2 * kin g g + ip ((vec vtot - vec cvec) * g) g + k * ip g g
def cen (a : ℕ) : Space := !₂[0, 0, RC a]
theorem cen_sq (a x) : ‖x - cen a‖ ^ 2 = ss x + (x 2 - RC a) ^ 2 := by simp [nsq, cen, ss]
theorem gg_rad (s j x) : gg s j x = (x 2 - RC (sat s)) ^ j * exp (-sa s * ‖x - cen (sat s)‖ ^ 2) := by
  rw [gg_apply, cen_sq, Gaussian.line, sz, mul_add, exp_add]; /-> ⊢ rexp (-sa s * ss x) * ((x.ofLp 2 - RC (sat s)) ^ j * rexp (-sa s * (x.ofLp 2 - RC (sat s)) ^ 2)) = (x.ofLp 2 - RC (sat s)) ^ j * (rexp (-sa s * ss x) * rexp (-sa s * (x.ofLp 2 - RC (sat s)) ^ 2)) -/ ring
theorem vec_apply (F : Shell.Facts) (c x) : vec c x = ∑ s ∈ range NS, ∑ j ∈ range (sdg s), c (soff s + j) * gg s j x := by
  rw [vec, lc_apply, sum_prim F]; refine sum_congr rfl fun s hs => sum_congr rfl fun j hj => ?_
  --> s : ℕ;  hs : s ∈ range NS;  j : ℕ;  hj : j ∈ range (sdg s)
  --> ⊢ c (soff s + j) * ↑(pr (soff s + j)) x = c (soff s + j) * ↑(gg s j) x
  simp only [pr, F.2.2.1 s (mem_range.1 hs) j (mem_range.1 hj)]
theorem vec_one (F : Shell.Facts) (n) (c : ℕ → ℝ) (x) : vec (fun i => if pj i = n then c (psh i) else 0) x = ∑ s ∈ range NS, if n < sdg s then c s * gg s n x else 0 := by
  rw [vec_apply F]; refine sum_congr rfl fun s hs => ?_
  --> s : ℕ;  hs : s ∈ range NS
  --> ⊢ ∑ j ∈ range (sdg s), (if pj (soff s + j) = n then c (psh (soff s + j)) else 0) * ↑(gg s j) x = …
  rw [sum_congr rfl (g := fun j => if j = n then c s * gg s j x else 0) fun j hj => by simp [F.2.2.1 s (mem_range.1 hs) j (mem_range.1 hj)]]
  --> ⊢ (∑ j ∈ range (sdg s), if j = n then c s * ↑(gg s j) x else 0) = if n < sdg s then c s * ↑(gg s n) x else 0
  simp
theorem tail_le {a R r : ℝ} (ha : 0 < a) (h1 : 1 ≤ R) (h : R ≤ r) (n : ℕ) : r ^ n * exp (-a * r ^ 2) ≤ n.factorial * (2 / a) ^ n * exp (-a / 2 * R ^ 2) := by
  have b := pow_div_factorial_le_exp (a / 2 * r ^ 2) (by positivity) n
  --> b : (a / 2 * r ^ 2) ^ n / ↑n.factorial ≤ rexp (a / 2 * r ^ 2)
  have : r ^ n ≤ n.factorial * (2 / a) ^ n * exp (a / 2 * r ^ 2) := by
    calc r ^ n ≤ (r ^ 2) ^ n := by gcongr; linarith; /-> ⊢ r ≤ r ^ 2 -/ nlinarith
      _ = n.factorial * (2 / a) ^ n * ((a / 2 * r ^ 2) ^ n / n.factorial) := by simp only [mul_pow, div_pow]; /-> ⊢ (r ^ 2) ^ n = ↑n.factorial * (2 ^ n / a ^ n) * (a ^ n / 2 ^ n * (r ^ 2) ^ n / ↑n.factorial) -/ field_simp
      _ ≤ _ := by gcongr
  refine (mul_le_mul_of_nonneg_right this (exp_pos _).le).trans ?_
  --> ⊢ ↑n.factorial * (2 / a) ^ n * rexp (a / 2 * r ^ 2) * rexp (-a * r ^ 2) ≤ …
  rw [mul_assoc _ (exp _), ← exp_add]; gcongr
  --> ⊢ a / 2 * r ^ 2 + -a * r ^ 2 ≤ -a / 2 * R ^ 2
  have : R ^ 2 ≤ r ^ 2 := by gcongr
  nlinarith
end HF
end
end

-- Module Gram
def Gram.Facts : Prop :=
  (∀ «e» : ℕ, «e» < (Numerics.«NE») → (∀ «c» : ℕ, «c» < ((«e» + (1 : ℕ)) - (Numerics.«eof» (Numerics.«ecl» «e»))) → ((Numerics.«erow» (16 : ℕ) (0 : ℕ) (Numerics.«NE») ((Numerics.«ego» «e») + «c»)) = «e»))) ∧
  True
section
noncomputable section
namespace HF
open QM Finset Real Numerics

theorem BA_eq (p q n) : BA p q n = qpre p q * ((-2 * qal p q) ^ n * boys n (qal p q * (qc p - qc q) ^ 2)) := by
  unfold BA; extract_lets t; split_ifs with h k
  --> t : ℕ;  h : p = q  ⊢ BD p n = qpre p q * ((-2 * qal p q) ^ n * boys n (qal p q * (qc p - qc q) ^ 2))
  · simp [h, BD, boys_at_zero]
  --> t : ℕ;  h : ¬p = q;  k : qpr (tA t) = p ∧ qpr (tB t) = q ∧ n ≤ tL t
  --> ⊢ BT t n = qpre p q * ((-2 * qal p q) ^ n * boys n (qal p q * (qc p - qc q) ^ 2))
  · rw [BT, if_pos k.2.2, tE, tT, boys_down k.2.2, tP, tX, k.1, k.2.1]
  --> t : ℕ;  h : ¬p = q;  k : ¬(qpr (tA t) = p ∧ qpr (tB t) = q ∧ n ≤ tL t)
  --> ⊢ … = qpre p q * ((-2 * qal p q) ^ n * boys n (qal p q * (qc p - qc q) ^ 2))
  · rfl
theorem Gf_eq (m x y) : cl cd m (TX x) (TX y) = Gf m x y := by
  have r (p q n v) : RZ p q n v (qc p - qc q) = qpre p q * Rz n v (qal p q) (qc p - qc q) := by
    simp only [RZ, Rz_eq, BA_eq, mul_sum, GC]; /-> ⊢ ∑ i ∈ range (v / 2 + 1), qm_gauss_coefficient v (v - i) 1 * (qc p - qc q) ^ (v - 2 * i) * (qpre p q * ((-2 * qal p q) ^ (n + (v - i)) * boys (n + (v - i)) (qal p q * (qc p - qc q) ^ 2))) = ∑ i ∈ range (v / 2 + 1), qpre p q * (qm_gauss_coefficient v (v - i) 1 * (qc p - qc q) ^ (v - 2 * i) * ((-2 * qal p q) ^ (n + (v - i)) * boys (n + (v - i)) (qal p q * (qc p - qc q) ^ 2))) -/ exact sum_congr rfl fun _ _ => by ring
  have s (n : ℕ) (g : ℝ) : (if n % 2 = 0 then g else -g) = (-1) ^ n * g := by
    rw [neg_one_pow_eq_pow_mod_two]; /-> ⊢ (if n % 2 = 0 then g else -g) = (-1) ^ (n % 2) * g -/ rcases Nat.mod_two_eq_zero_or_one n with h | h <;> simp [h]
  simp only [Gf, r, s]
  --> ⊢ ((cl cd m) (TX x)) (TX y) = (-1) ^ (y % 27 % 9) * ∑ x_1 ∈ range (x % 27 / 9 + 1), nlag m (x / 27) (x % 27 / 9) x_1 * ∑ x_2 ∈ range (y % 27 / 9 + 1), nlag m (y / 27) (y % 27 / 9) x_2 * ngam m (x_1 + x_2) * (qpre (x / 27) (y / 27) * Rz (m + (x_1 + x_2)) (x % 27 % 9 + y % 27 % 9) (qal (x / 27) (y / 27)) (qc (x / 27) - qc (y / 27)))
  exact TT_cd (pp_pos _ _) (pp_pos _ _) _ _ _ _ _ (by omega) (by omega)
theorem GTab_eq (G : Gram.Facts) {e f m} (h : e < NE) (a : ecl e = m) (b : eof m ≤ f) (c : f ≤ e) :
    GTab (ego e + (f - eof m)) = cl cd m (TX (exx e)) (TX (exx f)) := by
  subst a
  --> b : eof (ecl e) ≤ f  ⊢ GTab (ego e + (f - eof (ecl e))) = ((cl cd (ecl e)) (TX (exx e))) (TX (exx f))
  simp only [GTab, G.1 e h (f - eof (ecl e)) (by omega), Gf_eq]; congr 2; /-> ⊢ eof (ecl e) + (ego e + (f - eof (ecl e)) - ego e) = f -/ omega

theorem PS.tri {B} (h : PS B) (n) (y d : ℕ → ℝ) (u : ℕ → TF) (hd : ∀ i < n, 0 ≤ d i ∧ B (u i) (u i) ≤ d i ^ 2) :
    B (lc n y u) (lc n y u) ≤ (∑ i ∈ range n, |y i| * d i) ^ 2 := by
  rw [lc_quad, sq, sum_mul_sum]; refine sum_le_sum fun i hi => sum_le_sum fun j hj => ?_
  --> i : ℕ;  hi : i ∈ range n;  j : ℕ;  hj : j ∈ range n
  --> ⊢ y i * (fun i j => (B (u i)) (u j)) i j * y j ≤ |y i| * d i * (|y j| * d j)
  obtain ⟨a, b⟩ := hd i (mem_range.1 hi); obtain ⟨c, e⟩ := hd j (mem_range.1 hj)
  --> a : 0 ≤ d i;  b : (B (u i)) (u i) ≤ d i ^ 2;  c : 0 ≤ d j;  e : (B (u j)) (u j) ≤ d j ^ 2
  have : |B (u i) (u j)| ≤ d i * d j := abs_le_of_sq_le_sq ((h.cs _ _).trans (by rw [mul_pow]; exact mul_le_mul b e (h.pos _) (sq_nonneg _))) (by positivity)
  refine (le_abs_self _).trans ?_
  --> ⊢ |y i * (fun i j => (B (u i)) (u j)) i j * y j| ≤ |y i| * d i * (|y j| * d j)
  simp only [abs_mul]; /-> ⊢ |y i| * |(B (u i)) (u j)| * |y j| ≤ |y i| * d i * (|y j| * d j) -/ linarith [mul_le_mul_of_nonneg_left this (by positivity : 0 ≤ |y i| * |y j|)]

theorem gram_le {B} (hB : PS B) (T : ℕ → TF) (N len n : ℕ) (idx pos : ℕ → ℕ) (h : ℕ → ℕ → ℝ) (ok : ∀ q < len, idx q < N ∧ pos (idx q) = q)
    (G : ℕ → ℕ → ℝ) (dr w : ℕ → ℝ) (hw : ∀ a, 0 < w a)
    (hG : ∀ a < n, ∀ b < n, G a b = ∑ q ∈ range len, h a (idx q) * (B (T (idx q)) (T (idx q)) * h b (idx q) + 2 * ∑ r ∈ range q, B (T (idx q)) (T (idx r)) * h b (idx r)))
    (hd : ∀ a < n, dr a = ∑ x ∈ range N, if pos x < len ∧ idx (pos x) = x then 0 else |h a x| * √(B (T x) (T x))) (y : ℕ → ℝ) :
    B (lc n y fun a => lc N (h a) T) (lc n y fun a => lc N (h a) T) ≤
      quad n (fun a b => 1.25 * G a b + if a = b then 5 * (∑ c ∈ range n, dr c * w c) * dr a / w a else 0) y := by
  let K (a) := lc len (fun q => h a (idx q)) fun q => T (idx q)
  let D (a) := lc N (fun x => if pos x < len ∧ idx (pos x) = x then 0 else h a x) T
  have s (a) : lc N (h a) T = K a + D a := by
    simp only [K, D, lc, ite_smul, zero_smul]
    --> ⊢ ∑ i ∈ range N, h a i • T i = ∑ x ∈ range len, h a (idx x) • T (idx x) + ∑ x ∈ range N, if pos x < len ∧ idx (pos x) = x then 0 else h a x • T x
    rw [sum_ite, sum_const_zero, zero_add, ← sum_filter_add_sum_filter_not (range N) fun x => pos x < len ∧ idx (pos x) = x]; congr 1
    --> ⊢ ∑ x ∈ range N with pos x < len ∧ idx (pos x) = x, h a x • T x = ∑ x ∈ range len, h a (idx x) • T (idx x)
    apply sum_nbij' pos idx <;> simp +contextual [ok]
  have e : (lc n y fun a => lc N (h a) T) = lc n y K + lc n y D := by simp only [s]; /-> ⊢ (lc n y fun a => K a + D a) = lc n y K + lc n y D -/ simp only [lc, smul_add, sum_add_distrib]
  have k : B (lc n y K) (lc n y K) = quad n G y := by
    have : ∀ a < n, ∀ b < n, B (K a) (K b) = 1 / 2 * G a b + 1 / 2 * G b a := by
      intro a ha b hb; rw [hG a ha b hb, hG b hb a ha]; simp only [K]; clear * - hB
      --> a b : ℕ
      --> ⊢ (B (lc len (fun q => h a (idx q)) fun q => T (idx q))) (lc len (fun q => h b (idx q)) fun q => T (idx q)) = 1 / 2 * ∑ q ∈ range len, h a (idx q) * ((B (T (idx q))) (T (idx q)) * h b (idx q) + 2 * ∑ r ∈ range q, (B (T (idx q))) (T (idx r)) * h b (idx r)) + 1 / 2 * ∑ q ∈ range len, h b (idx q) * ((B (T (idx q))) (T (idx q)) * h a (idx q) + 2 * ∑ r ∈ range q, (B (T (idx q))) (T (idx r)) * h a (idx r))
      induction len with
      --> ⊢ (B (lc 0 (fun q => h a (idx q)) fun q => T (idx q))) (lc 0 (fun q => h b (idx q)) fun q => T (idx q)) = 1 / 2 * ∑ q ∈ range 0, … + 1 / 2 * ∑ q ∈ range 0, …
      | zero => simp [lc]
      | succ l ih =>
        --> l : ℕ
        --> ih : (B (lc l (fun q => h a (idx q)) fun q => T (idx q))) (lc l (fun q => h b (idx q)) fun q => T (idx q)) = 1 / 2 * ∑ q ∈ range l, h a (idx q) * ((B (T (idx q))) (T (idx q)) * h b (idx q) + 2 * ∑ r ∈ range q, (B (T (idx q))) (T (idx r)) * h b (idx r)) + 1 / 2 * ∑ q ∈ range l, h b (idx q) * ((B (T (idx q))) (T (idx q)) * h a (idx q) + 2 * ∑ r ∈ range q, (B (T (idx q))) (T (idx r)) * h a (idx r))
        --> ⊢ (B (lc (l + 1) (fun q => h a (idx q)) fun q => T (idx q))) (lc (l + 1) (fun q => h b (idx q)) fun q => T (idx q)) = 1 / 2 * ∑ q ∈ range (l + 1), … + 1 / 2 * ∑ q ∈ range (l + 1), …
        have (y : ℕ → ℝ) (u : ℕ → TF) : lc (l + 1) y u = lc l y u + y l • u l := sum_range_succ _ _
        rw [this, this, sum_range_succ _ l, sum_range_succ _ l]
        simp only [map_add, map_smul, LinearMap.add_apply, LinearMap.smul_apply, smul_eq_mul, ih]
        rw [hB.comm (lc _ _ _)]; simp only [lc_right, mul_comm (B _ _)]; ring
    rw [lc_quad, quad_congr this, quad_add, quad_mul, quad_mul, quad_transpose (A := G)]; /-> ⊢ 1 / 2 * quad n G y + 1 / 2 * quad n G y = quad n G y -/ ring
  have d0 (a) (ha : a < n) : 0 ≤ dr a := by rw [hd a ha]; /-> ⊢ 0 ≤ ∑ x ∈ range N, if pos x < len ∧ idx (pos x) = x then 0 else |h a x| * √((B (T x)) (T x)) -/ positivity
  have d := hB.tri n y dr D fun a ha => ⟨d0 a ha, (hB.tri N _ (fun x => √(B (T x) (T x))) T fun x _ => ⟨sqrt_nonneg _, (sq_sqrt (hB.pos _)).ge⟩).trans_eq (by
    --> a : ℕ;  ha : a < n
    --> ⊢ (∑ i ∈ range N, |if pos i < len ∧ idx (pos i) = i then 0 else h a i| * √((B (T i)) (T i))) ^ 2 = dr a ^ 2
    rw [hd a ha]; congr 1; refine sum_congr rfl fun x _ => ?_; /-> x : ℕ;  x✝ : x ∈ range N  ⊢ |if pos x < len ∧ idx (pos x) = x then 0 else h a x| * √((B (T x)) (T x)) = if pos x < len ∧ idx (pos x) = x then 0 else |h a x| * √((B (T x)) (T x)) -/ split_ifs <;> simp)⟩
  --> d : (B (lc n y D)) (lc n y D) ≤ (∑ i ∈ range n, |y i| * dr i) ^ 2
  have c := sum_sq_le_sum_mul_sum_of_sq_le_mul (range n) (r := fun a => |y a| * dr a) (f := fun a => dr a * w a) (g := fun a => dr a / w a * y a ^ 2)
    (fun a h => by have := d0 a (mem_range.1 h); have := hw a; positivity) (fun a h => by have := d0 a (mem_range.1 h); have := hw a; positivity)
    (fun a _ => by have := hw a; rw [mul_pow, sq_abs]; apply le_of_eq; /-> a : ℕ;  x✝ : a ∈ range n;  this : 0 < w a  ⊢ y a ^ 2 * dr a ^ 2 = dr a * w a * (dr a / w a * y a ^ 2) -/ field_simp)
  --> c : (∑ i ∈ range n, |y i| * dr i) ^ 2 ≤ (∑ i ∈ range n, dr i * w i) * ∑ i ∈ range n, dr i / w i * y i ^ 2
  rw [e, quad_add, quad_mul, quad_diagonal]
  --> ⊢ (B (lc n y K + lc n y D)) (lc n y K + lc n y D) ≤ 1.25 * quad n G y + ∑ i ∈ range n, (5 * ∑ c ∈ range n, dr c * w c) * dr i / w i * y i ^ 2
  simp only [mul_div_assoc, mul_assoc, ← mul_sum]
  --> ⊢ … ≤ 1.25 * quad n G y + 5 * ((∑ c ∈ range n, dr c * w c) * ∑ i ∈ range n, dr i / w i * y i ^ 2)
  linarith [hB.add_le (lc n y K) (lc n y D) (t := 1 / 4) (by norm_num)]
end HF
end
end

-- Module Job
def Job.Facts : Prop :=
  (∀ «u» : ℕ, «u» < (2 : ℕ) → (∀ «o» : ℕ, «o» < (2 : ℕ) → (∀ «j» : ℕ, «j» < (Numerics.«nO» («u» + (2 : ℕ)) «o») → ((0 : ℝ) < ((∑ «l» ∈ Finset.range Numerics.«NP», ((Numerics.«raw» «u» «o» «j» «l») * (Numerics.«SR» «u» «o» «j» «l»))) - (∑ «k» ∈ Finset.range «j», ((∑ «l» ∈ … (the rest restates the numerics in Lean)
section
noncomputable section
namespace HF
open QM Finset Real Numerics

theorem Lv_add (m) (a b : ℕ → ℝ) : Lv m (fun i => a i + b i) = Lv m a + Lv m b := by simp [Lv, lc, add_smul, sum_add_distrib]
theorem Lv_sub (m) (a b : ℕ → ℝ) : Lv m (fun i => a i - b i) = Lv m a - Lv m b := by simp [Lv, lc, sub_smul]
theorem Lv_mul (m) (c : ℝ) (a : ℕ → ℝ) : Lv m (fun i => c * a i) = c • Lv m a := by simp [Lv, lc, mul_smul, smul_sum]
theorem Lv_zero (m) : Lv m (fun _ => 0) = 0 := by simp [Lv, lc]
theorem Lv_sum (m n) (y : ℕ → ℝ) (a : ℕ → ℕ → ℝ) : Lv m (fun i => ∑ j ∈ range n, y j * a j i) = lc n y fun j => Lv m (a j) := lc_lc ..
theorem PP_one (a b : ℕ → ℝ) : PP (fun i j => a i * b j) = vec a * vec b := by
  simp only [PP, vec, lc, sum_mul_sum, smul_mul_smul_comm]
theorem PP_sub (a b : ℕ → ℕ → ℝ) : PP (fun i j => a i j - b i j) = PP a - PP b := by simp [PP, sub_smul]
theorem PP_zero : PP (fun _ _ => 0) = 0 := by simp [PP]
theorem PP_mul (c : ℝ) (a : ℕ → ℕ → ℝ) : PP (fun i j => c * a i j) = c • PP a := by simp [PP, mul_smul, smul_sum]
theorem PP_sum (n) (a : ℕ → ℕ → ℕ → ℝ) : PP (fun i j => ∑ k ∈ range n, a k i j) = ∑ k ∈ range n, PP (a k) := by
  simp only [PP, sum_smul]; rw [sum_comm (s := range n)]; /-> ⊢ ∑ x ∈ range NP, ∑ x_1 ∈ range NP, ∑ i ∈ range n, a i x x_1 • (pr x * pr x_1) = ∑ y ∈ range NP, ∑ x ∈ range n, ∑ j ∈ range NP, a x y j • (pr y * pr j) -/ exact sum_congr rfl fun _ _ => sum_comm
def GF (K a : ℕ) : TF := lc NX (hc K a) TX
def psi (u m t j a : ℕ) : TF := sm (t / 2) (vec (orb u (cm t) j) * vec (vx u m a))
def fV (u m t j a : ℕ) : TF := vec (fit (jid u m t j) a)
def fL (u m t j a : ℕ) : TF := Lv (tq m t) (fit (jid u m t j) a)
def RR (z m a : ℕ) : TF := vec (RS z m a) + Lv m (RL z m a) + vec vtot * vec (chi m a) - vec cvec * vec (dch z m a)
theorem ax_RR (z m a) : RR z m a ∈ Ax := sub_mem (add_mem (add_mem (ax_vec _) (ax_Lv _ _)) (ax_mul (ax_vec _) (ax_vec _))) (ax_mul (ax_vec _) (ax_vec _))
theorem ax_GF (K a) : GF K a ∈ Ax := ax_lc fun _ => ax_TT (pp_pos _ _) _ _ _
def EXr (m a : ℕ) : TF := ∑ t ∈ range 3, tc m t • sm (t % 2) (∑ j ∈ range (nO 0 (cm t)), ph (cm t) j * fV 0 m t j a)
def nuc (w : ℕ) : TF := lc 4 (nz w) fun a => pr (npi w a)
def rhoU : TF := ∑ k ∈ range 2, sm k (∑ u ∈ range 2, ∑ j ∈ range (nO (u + 2) k), vec (orb (u + 2) k j) * vec (orb (u + 2) k j))

variable (F : Shell.Facts) (G : Gram.Facts) (J : Job.Facts)
include G J in
theorem GG_le {K} (hK : K < NG) (y) : cl cd (gq K) (lc (gn K) y (GF K)) (lc (gn K) y (GF K)) ≤ quad (gn K) (GG K) y := by
  have ⟨_, _, _, _, j5, j6, _⟩ := J
  --> left✝³ : ∀ u < 2, ∀ o < 2, ∀ j < nO (u + 2) o, 0 < ∑ l ∈ range NP, raw u o j l * SR u o j l - ∑ k ∈ range j, (∑ l ∈ range NP, GS u o k l * SR u o j l) ^ 2
  --> left✝² : ∀ u < 4, ∀ m < if u = 0 then 5 else 2, ∀ t < 3, ∀ j < nN u ((t + 1) / 2), jid u m t j < NJ ∧ ju (jid u m t j) = u ∧ jm (jid u m t j) = m ∧ jt (jid u m t j) = t ∧ jj (jid u m t j) = j ∧ (0 < u ∨ jid u m t j + 7 < NG)
  --> left✝¹ : ∀ J < NJ, ∀ a < nX (ju J) (jm J), ∀ i < NP, (pj i + jm J < sdg (psh i) ∨ vx (ju J) (jm J) a i = 0) ∧ (pj i + min (jq J) 4 < sdg (psh i) ∨ fit J a i = 0)
  --> left✝ : ∀ w < 2, ∀ a < 4, npi w a < NP ∧ pj (npi w a) = 0 ∧ sat (psh (npi w a)) = a
  --> j5 : ∀ K < NG, ∀ a < gn K, fK (gf K + a) = K
  --> j6 : ∀ K < NG, ∀ q < glen K, exx (gle K q) < NX ∧ gpo K (erk (gq K) (exx (gle K q))) = q ∧ gle K q < NE ∧ ecl (gle K q) = gq K ∧ eof (gq K) ≤ gle K q ∧ ∀ r < q, gle K r ≤ gle K q
  --> right✝ : True
  have j5 := j5 K hK; have j6 := j6 K hK
  --> j5 : ∀ a < gn K, fK (gf K + a) = K
  --> j6 : ∀ q < glen K, exx (gle K q) < NX ∧ gpo K (erk (gq K) (exx (gle K q))) = q ∧ gle K q < NE ∧ ecl (gle K q) = gq K ∧ eof (gq K) ≤ gle K q ∧ ∀ r < q, gle K r ≤ gle K q
  refine gram_le (ps_cd.cl _) TX NX (glen K) (gn K) (fun q => exx (gle K q)) (fun x => gpo K (erk (gq K) x)) (hc K) (fun q h => ⟨(j6 q h).1, (j6 q h).2.1⟩)
    (fun a b => ∑ q ∈ range (glen K), HT (gf K + a) q * YT (gf K + b) q) (fun a => DR (gf K + a)) (gw K) (fun _ => exp_pos _) (fun a ha b hb => ?_) (fun a ha => ?_) y
  --> a : ℕ;  ha : a < gn K;  b : ℕ;  hb : b < gn K
  --> ⊢ ∑ q ∈ range (glen K), HT (gf K + a) q * YT (gf K + b) q = ∑ q ∈ range (glen K), hc K a (exx (gle K q)) * (((cl cd (gq K)) (TX (exx (gle K q)))) (TX (exx (gle K q))) * hc K b (exx (gle K q)) + 2 * ∑ r ∈ range q, ((cl cd (gq K)) (TX (exx (gle K q)))) (TX (exx (gle K r))) * hc K b (exx (gle K r)))
  · have ht (a) (ha : a < gn K) (q) (hq : q < glen K) : HT (gf K + a) q = hc K a (exx (gle K q)) := by rw [HT, j5 a ha, if_pos hq, Nat.add_sub_cancel_left]
    refine sum_congr rfl fun q hq => ?_; rw [mem_range] at hq
    --> q : ℕ;  hq : q < glen K  ⊢ HT (gf K + a) q * YT (gf K + b) q = …
    obtain ⟨_, _, p1, p2, p3, p4⟩ := j6 q hq
    --> left✝¹ : exx (gle K q) < NX;  left✝ : gpo K (erk (gq K) (exx (gle K q))) = q;  p1 : gle K q < NE
    --> p2 : ecl (gle K q) = gq K;  p3 : eof (gq K) ≤ gle K q;  p4 : ∀ r < q, gle K r ≤ gle K q
    simp only [YT, j5 b hb, if_pos hq, ht a ha q hq, ht b hb q hq, GTab_eq G p1 p2 p3 le_rfl]; congr 3
    --> ⊢ ∑ x ∈ range q, GTab (ego (gle K q) + (gle K x - eof (gq K))) * HT (gf K + b) x = …
    refine sum_congr rfl fun r hr => ?_; rw [mem_range] at hr
    --> r : ℕ;  hr : r < q  ⊢ GTab (ego (gle K q) + (gle K r - eof (gq K))) * HT (gf K + b) r = …
    rw [ht b hb r (hr.trans hq), GTab_eq G p1 p2 (j6 r (hr.trans hq)).2.2.2.2.1 (p4 r hr)]
  --> a : ℕ;  ha : a < gn K
  --> ⊢ DR (gf K + a) = ∑ x ∈ range NX, if gpo K (erk (gq K) x) < glen K ∧ exx (gle K (gpo K (erk (gq K) x))) = x then 0 else |hc K a x| * √(((cl cd (gq K)) (TX x)) (TX x))
  · simp only [Gf_eq]; change _ = ∑ x ∈ range (NS * (NS + 1) * 27), drt K a x
    --> ⊢ DR (gf K + a) = ∑ x ∈ range (NS * (NS + 1) * 27), drt K a x
    have := sum_range_div_mod (NS * (NS + 1)) 27 fun p r => drt K a (27 * p + r)
    --> this : ∑ p ∈ range (NS * (NS + 1) * 27), drt K a (27 * (p / 27) + p % 27) = ∑ i ∈ range (NS * (NS + 1)), ∑ j ∈ range 27, drt K a (27 * i + j)
    simp only [Nat.div_add_mod] at this
    --> this : ∑ x ∈ range (NS * (NS + 1) * 27), drt K a x = …
    rw [this, DR, j5 a ha, Nat.add_sub_cancel_left]; refine sum_congr rfl fun p _ => ?_
    --> p : ℕ;  x✝ : p ∈ range (NS * (NS + 1))
    --> ⊢ (if p / (NS + 1) < p % (NS + 1) ∧ p % (NS + 1) < NS then 0 else ∑ r ∈ range 27, drt K a (27 * p + r)) = ∑ j ∈ range 27, drt K a (27 * p + j)
    split_ifs with h; swap; /-> h : ¬(p / (NS + 1) < p % (NS + 1) ∧ p % (NS + 1) < NS)  ⊢ ∑ r ∈ range 27, drt K a (27 * p + r) = ∑ r ∈ range 27, drt K a (27 * p + r) -/ rfl
    --> h : p / (NS + 1) < p % (NS + 1) ∧ p % (NS + 1) < NS  ⊢ 0 = ∑ r ∈ range 27, drt K a (27 * p + r)
    refine (sum_eq_zero fun r hr => ?_).symm; rw [mem_range] at hr
    --> r : ℕ;  hr : r < 27  ⊢ drt K a (27 * p + r) = 0
    rw [drt, hc, show (27 * p + r) / 27 = p by omega, hcs, if_neg h.2.ne, if_neg (fun k => h.1.not_ge k.1 : ¬(_ ≤ _ ∧ _))]; /-> ⊢ (if gpo K (erk (gq K) (27 * p + r)) < glen K ∧ exx (gle K (gpo K (erk (gq K) (27 * p + r)))) = 27 * p + r then 0 else |0| * nrm (gq K) (27 * p + r)) = 0 -/ simp
include F
theorem GF_eq (K a) : GF K a = ∑ k ∈ range 3, (if gk0 K ≤ k ∧ k < gk1 K then sm k (PP (gC K a k)) else 0) + (∑ k ∈ range 3, sm k (vec (gS K a k)) + Lv (gq K) (gL K a)) := by
  rw [hcG_eq F]; /-> ⊢ GF K a = lc (NS * (NS + 1) * 27) (fun x => hcG (gq K) (gk0 K) (gk1 K) (gC K a) (gS K a) (gL K a) (x / 27 / (NS + 1)) (x / 27 % (NS + 1)) (x % 27 / 9) (x % 27 % 9)) TX -/ rfl
theorem GF_res {m a} (hm : m < 5) (ha : a < nT m) : GF m a = RR 1 m a - (4 * π) • EXr m a - lc (nT 0) (lam m a) (eta m) := by
  have e (t) : PP (EXC m a t) = (4 * π * tc m t) • ∑ j ∈ range (nO 0 (cm t)), ph (cm t) j * fV 0 m t j a := by
    unfold EXC; rw [PP_mul, PP_sum]; simp only [PP_one]; /-> ⊢ (4 * π * ntc m t) • ∑ x ∈ range (nO 0 ((t + 1) / 2)), vec (phi ((t + 1) / 2) x) * vec (fit (jid 0 m t x) a) = … -/ rfl
  have e2 : lc (nT 0) (lam m a) (eta m) = ∑ k ∈ range 3, sm k (lc (nT 0) (lam m a) fun b => vec (eco m b k)) := by
    simp only [lc, eta, map_sum, map_smul, smul_sum]; /-> ⊢ ∑ i ∈ range (nT 0), ∑ x ∈ range 3, lam m a i • (sm x) (vec (eco m i x)) = ∑ x ∈ range 3, ∑ x_1 ∈ range (nT 0), lam m a x_1 • (sm x) (vec (eco m x_1 x)) -/ exact sum_comm
  rw [GF_eq F, e2]; unfold gC gS gL RCo RSo
  simp only [gk0, gk1, gq, if_pos hm, if_pos (by omega : m < 7), if_pos ha, EXr, RR, sum_range_succ _ 2, sum_range_succ _ 1, sum_range_one]
  simp +decide only [if_true, if_false, PP_sub, PP_one, PP_zero, e, vec_sub, vec_zero, vec_sum, map_sub, map_zero, map_smul, sm_zero, Nat.reduceMod]
  module
theorem GF_six : GF 6 0 = rhoU := by
  rw [GF_eq F]; unfold gC gS gL UC
  simp +decide only [gk0, gk1, rhoU, if_true, if_false, PP_sum, PP_one, vec_zero, Lv_zero, map_zero, false_and, sum_const_zero, add_zero]
  --> ⊢ (∑ x ∈ range 3, if 0 ≤ x ∧ x < 2 then (sm x) (∑ x_1 ∈ range 2, ∑ x_2 ∈ range (nO (x_1 + 2) x), vec (orb (x_1 + 2) x x_2) * vec (orb (x_1 + 2) x x_2)) else 0) = ∑ k ∈ range 2, (sm k) (∑ u ∈ range 2, ∑ j ∈ range (nO (u + 2) k), vec (orb (u + 2) k j) * vec (orb (u + 2) k j))
  simp [sum_range_succ]
include J in
theorem GF_five : GF 5 0 = rhoU - (nuc 0 + (1 / (4 * π)) • Lv 0 vup) := by
  have : nuc 0 = lc 4 (nz 0) fun b => vec fun i => if i = npi 0 b then 1 else 0 := by
    rw [nuc, lc, lc]; refine sum_congr rfl fun b hb => ?_
    --> b : ℕ;  hb : b ∈ range 4
    --> ⊢ nz 0 b • pr (npi 0 b) = nz 0 b • vec fun i => if i = npi 0 b then 1 else 0
    simp [vec, lc, (J.2.2.2.1 0 (by omega) b (mem_range.1 hb)).1]
  rw [← GF_six F, GF_eq F, GF_eq F, this]; unfold gC gS gL
  simp +decide only [gk0, gk1, gq, sum_range_succ _ 2, sum_range_succ _ 1, sum_range_one, if_true, if_false, vec_zero, Lv_zero, map_zero, vec_sub, vec_sum, Lv_sub, Lv_mul, sm_zero]
  --> ⊢ (PP fun i l => UC 0 i l) + (sm 1) (PP fun i l => UC 1 i l) + 0 + ((0 - lc 4 (nz 0) fun j => vec fun i => if i = npi 0 j then 1 else 0) + 0 + 0 + (0 - (1 / (4 * π)) • Lv 0 vup)) = (PP fun i l => UC 0 i l) + (sm 1) (PP fun i l => UC 1 i l) + 0 + (0 + 0 + 0 + 0) - ((lc 4 (nz 0) fun j => vec fun i => if i = npi 0 j then 1 else 0) + (1 / (4 * π)) • Lv 0 vup)
  abel
theorem VM_eq (w m c) {l} (hl : l < NP) : cl ip m (vec (pots w) * vec c) (pr l) = ∑ j ∈ range NP, c j * VM w m j l := by
  rw [vec.eq_1 c, mul_lc, lc_left]; refine sum_congr rfl fun j hj => ?_
  --> j : ℕ;  hj : j ∈ range NP  ⊢ c j * ((cl ip m) (vec (pots w) * pr j)) (pr l) = c j * VM w m j l
  have := tri_eq F m 0 (pots w) (mem_range.1 hj) hl
  --> this : ((cl ip m) ((sm 0) (vec (pots w) * pr j))) (pr l) = (if m = 0 then 1 else 1 / 2) * ∑ i ∈ range NP, pots w i * (Z3 j l i * RH (m + 0) (psh j) (psh l) (psh i))
  rw [sm_zero] at this; /-> this : ((cl ip m) (vec (pots w) * pr j)) (pr l) = … -/ simp only [this, VM, mul_assoc, add_zero]
theorem XP_eq (m k) {l} (hl : l < NP) : cl ip m (xi m k) (pr l) = XP m k l := by
  simp only [xi, XP, map_add, map_smul, LinearMap.add_apply, LinearMap.smul_apply, smul_eq_mul, Lv_ip F _ _ hl, vec_ip0 F _ _ hl]
theorem RP_eq (m a) {l} (hl : l < NP) : cl ip m (RR 2 m a) (pr l) = RP m a l := by
  simp only [RR, RP, map_add, map_sub, LinearMap.add_apply, LinearMap.sub_apply, Lv_ip F _ _ hl, vec_ip0 F _ _ hl, ← VM_eq F _ _ _ hl]; /-> ⊢ ∑ i ∈ range NP, RS 2 m a i * SM m 0 i l + ∑ i ∈ range NP, RL 2 m a i * KM m i l + ((cl ip m) (vec vtot * vec (chi m a))) (pr l) - ((cl ip m) (vec cvec * vec (dch 2 m a))) (pr l) = ∑ i ∈ range NP, RS 2 m a i * SM m 0 i l + ∑ i ∈ range NP, RL 2 m a i * KM m i l + ((cl ip m) (vec (pots 0) * vec (chi m a))) (pr l) - ((cl ip m) (vec (pots 1) * vec (dch 2 m a))) (pr l) -/ rfl
omit F in
def G0 : TF →ₗ[ℝ] TF := FR 3 (nO 0) ph
omit F in
def MM : TF →ₗ[ℝ] TF := FR 9 nM fun m k => vec (mv m k)
omit F in
def Bz (z : ℕ) : BF := (TAU / 2) • kin - MU • ip + ip.comp (LinearMap.mulLeft ℝ (vec vtot)) + ip.comp MM - Af.comp (LinearMap.id - (z : ℝ) • G0)
omit F in
theorem Bz_def (z f g) : Bz z f g = TAU / 2 * kin f g - MU * ip f g + ip (vec vtot * f) g + ip (MM f) g - Af (f - (z : ℝ) • G0 f) g := rfl
attribute [irreducible] Bz
omit F in
theorem Af_ch (c d g) : Af (ch c (vec d)) g = ip (ch c ((EPS / 2) • Lv (cm c) d + CINF • vec d + vec cvec * vec d - lc (nAm (cm c)) (fun k => cl ip (cm c) (xi (cm c) k) (vec d)) (xi (cm c)))) g := by
  rw [Af_def, FR_ch ax_xi (ax_vec _), show (if c < 5 then nA (cm c) else 0) = nAm (cm c) from if_congr (by unfold cm; omega) rfl rfl, ch, pot_vec _ _ _ g, mul_hm]
  --> ⊢ EPS / 2 * (ip ((hm (cm c) (cw c)) (Lv (cm c) d))) g + CINF * (ip ((hm (cm c) (cw c)) (vec d))) g + (ip ((hm (cm c) (cw c)) (vec cvec * vec d))) g - (ip ((hm (cm c) (cw c)) (lc (nAm (cm c)) … (xi (cm c))))) g = (ip ((hm (cm c) (cw c)) ((EPS / 2) • Lv (cm c) d + CINF • vec d + vec cvec * vec d - lc (nAm (cm c)) (fun k => ((cl ip (cm c)) (xi (cm c) k)) (vec d)) (xi (cm c))))) g
  simp only [map_add, map_sub, map_smul, LinearMap.add_apply, LinearMap.sub_apply, LinearMap.smul_apply, smul_eq_mul]
theorem Bz_ch (z a g) {c} (hc : c < 9) : Bz z (ch c (vec (chi (cm c) a))) g = ip (ch c (RR z (cm c) a)) g := by
  have d : ch c (vec (chi (cm c) a)) - (z : ℝ) • G0 (ch c (vec (chi (cm c) a))) = ch c (vec (dch z (cm c) a)) := by
    unfold dch
    --> ⊢ … = (ch c) (vec fun i => chi (cm c) a i - ↑z * ∑ k ∈ range (nPm (cm c)), cP (cm c) a k * phi (cm c) k i)
    rw [G0, FR_ch (u := ph) (fun _ _ => ax_vec _) (ax_vec _), show (if c < 3 then nO 0 (cm c) else 0) = nPm (cm c) from if_congr (by unfold cm; omega) rfl rfl, vec_sub, vec_mul, vec_sum, map_sub, map_smul]
    --> ⊢ (ch c) (vec (chi (cm c) a)) - ↑z • (ch c) (lc (nPm (cm c)) (fun k => ((cl ip (cm c)) (ph (cm c) k)) (vec (chi (cm c) a))) (ph (cm c))) = (ch c) (vec (chi (cm c) a)) - ↑z • (ch c) (lc (nPm (cm c)) (cP (cm c) a) fun j => vec (phi (cm c) j))
    congr 3; refine sum_congr rfl fun k hk => ?_
    --> k : ℕ;  hk : k ∈ range (nPm (cm c))
    --> ⊢ … k • ph (cm c) k = cP (cm c) a k • (fun j => vec (phi (cm c) j)) k
    simp only [cP, if_pos (mem_range.1 hk), ph]; rw [on_vec fun j => vec_ip0 F _ _]; /-> ⊢ (∑ j ∈ range NP, chi (cm c) a j * ∑ i ∈ range NP, phi (cm c) k i * SM (cm c) 0 i j) • vec (phi (cm c) k) = (∑ l ∈ range NP, chi (cm c) a l * FP (cm c) k l) • vec (phi (cm c) k) -/ rfl
  have x : lc (nAm (cm c)) (fun k => cl ip (cm c) (xi (cm c) k) (vec (dch z (cm c) a))) (xi (cm c)) =
      (EPS / 2) • (lc (nAm (cm c)) (cX z (cm c) a) fun k => Lv (cm c) (xa (cm c) k)) + CST • lc (nAm (cm c)) (cX z (cm c) a) fun k => vec (xa (cm c) k) := by
    simp only [lc, smul_sum, ← sum_add_distrib]; refine sum_congr rfl fun k hk => ?_
    --> k : ℕ;  hk : k ∈ range (nAm (cm c))
    --> ⊢ … • xi (cm c) k = (EPS / 2) • cX z (cm c) a k • Lv (cm c) (xa (cm c) k) + CST • cX z (cm c) a k • vec (xa (cm c) k)
    rw [on_vec fun j => XP_eq F _ _, cX, if_pos (mem_range.1 hk), xi]; /-> ⊢ (∑ j ∈ range NP, dch z (cm c) a j * XP (cm c) k j) • ((EPS / 2) • Lv (cm c) (xa (cm c) k) + CST • vec (xa (cm c) k)) = (EPS / 2) • (∑ l ∈ range NP, dch z (cm c) a l * XP (cm c) k l) • Lv (cm c) (xa (cm c) k) + CST • (∑ l ∈ range NP, dch z (cm c) a l * XP (cm c) k l) • vec (xa (cm c) k) -/ module
  have m (k) : cl ip (cm c) (vec (mv (cm c) k)) (vec (chi (cm c) a)) = cM (cm c) a k := on_vec (fun j => vec_ip0 F _ _) _
  rw [Bz_def, d, Af_ch, x, MM, FR_ch (fun _ _ => ax_vec _) (ax_vec _), if_pos hc, ch, pot_vec _ _ _ g, mul_hm, RR]; unfold RS RL
  simp only [m, vec_add, vec_sub, vec_mul, vec_sum, Lv_add, Lv_sub, Lv_mul, Lv_sum, map_add, map_sub, map_smul, LinearMap.add_apply, LinearMap.sub_apply, LinearMap.smul_apply, smul_eq_mul]
  ring

include J
theorem FK_eq {u m t j a b} (hu : u < 4) (hm : m < if u = 0 then 5 else 2) (ht : t < 3) (hj : j < nN u (cm t)) (ha : a < nX u m) (hb : b < nX u m) :
    cl ip (tq m t) ((2:ℝ) • psi u m t j a - fL u m t j a) (fV u m t j b) = FK (jid u m t j) a b := by
  obtain ⟨h0, h1, h2, h3, h4, -⟩ := J.2.1 u hu m hm t ht j hj
  --> h0 : jid u m t j < NJ;  h1 : ju (jid u m t j) = u;  h2 : jm (jid u m t j) = m
  --> h3 : jt (jid u m t j) = t;  h4 : jj (jid u m t j) = j
  rw [fV, fL]; generalize jid u m t j = K at *; subst h1 h2 h3 h4
  --> K : ℕ;  h0 : K < NJ;  hu : ju K < 4;  hm : jm K < if ju K = 0 then 5 else 2
  --> ha : a < nX (ju K) (jm K);  hb : b < nX (ju K) (jm K);  ht : jt K < 3
  --> hj : jj K < nN (ju K) (cm (jt K))
  --> ⊢ ((cl ip (tq (jm K) (jt K))) (2 • psi (ju K) (jm K) (jt K) (jj K) a - Lv (tq (jm K) (jt K)) (fit K a))) (vec (fit K b)) = FK K a b
  rw [vec, lc_right]; refine sum_congr rfl fun l hl => ?_; rw [mem_range] at hl
  --> l : ℕ;  hl : l < NP  ⊢ fit K b l * … (pr l) = fit K b l * OX K a l
  rcases (J.2.2.1 K h0 b hb l hl).2 with p | p; swap; /-> p : fit K b l = 0 -/ simp [p]
  --> p : pj l + min (jq K) 4 < sdg (psh l)
  simp only [map_sub, map_smul, LinearMap.sub_apply, LinearMap.smul_apply, smul_eq_mul]
  --> ⊢ fit K b l * (2 * ((cl ip (tq (jm K) (jt K))) (psi (ju K) (jm K) (jt K) (jj K) a)) (pr l) - ((cl ip (tq (jm K) (jt K))) (Lv (tq (jm K) (jt K)) (fit K a))) (pr l)) = fit K b l * OX K a l
  rw [OX, if_pos ha, Lv_ip F _ _ hl, psi, vec.eq_1 (vx _ _ _), mul_lc, lc_map (sm _), lc_left, show tq (jm K) (jt K) = jq K from rfl]; congr 3
  --> ⊢ ∑ i ∈ range NP, vx (ju K) (jm K) a i * ((cl ip (jq K)) ((sm (jt K / 2)) (vec (orb (ju K) (cm (jt K)) (jj K)) * pr i))) (pr l) = ∑ j ∈ range NP, vx (ju K) (jm K) a j * OT K l j
  refine sum_congr rfl fun i hi => ?_; rw [mem_range] at hi
  --> i : ℕ;  hi : i < NP  ⊢ … = vx (ju K) (jm K) a i * OT K l i
  rcases (J.2.2.1 K h0 a ha i hi).1 with q | q; swap; /-> q : vx (ju K) (jm K) a i = 0 -/ simp [q]
  --> q : pj i + jm K < sdg (psh i)
  rw [tri_eq F _ _ _ hi hl, OT]; /-> ⊢ vx (ju K) (jm K) a i * ((if jq K = 0 then 1 else 1 / 2) * ∑ i_1 ∈ range NP, orb (ju K) (cm (jt K)) (jj K) i_1 * (Z3 i l i_1 * RH (jq K + jt K / 2) (psh i) (psh l) (psh i_1))) = vx (ju K) (jm K) a i * OO i l K -/ simp only [OO, JO, if_pos (And.intro q p), mul_assoc, cm]
include G in
theorem err_le {m t j} (hm : m < 5) (ht : t < 3) (hj : j < nO 0 (cm t)) (y) :
    cl cd (tq m t) (lc (nT m) y fun a => psi 0 m t j a - fL 0 m t j a) (lc (nT m) y fun a => psi 0 m t j a - fL 0 m t j a) ≤ quad (nT m) (GG (jid 0 m t j + 7)) y := by
  obtain ⟨-, -, h2, h3, h4, h5⟩ := J.2.1 0 (by omega) m hm t ht j hj
  --> h2 : jm (jid 0 m t j) = m;  h3 : jt (jid 0 m t j) = t;  h4 : jj (jid 0 m t j) = j
  --> h5 : 0 < 0 ∨ jid 0 m t j + 7 < NG
  have := GG_le G J (h5.resolve_left (by omega)) y
  --> this : ((cl cd (gq (jid 0 m t j + 7))) (lc (gn (jid 0 m t j + 7)) y (GF (jid 0 m t j + 7)))) (lc (gn (jid 0 m t j + 7)) y (GF (jid 0 m t j + 7))) ≤ quad (gn (jid 0 m t j + 7)) (GG (jid 0 m t j + 7)) y
  unfold fL; generalize jid 0 m t j = K at *; subst h2 h3 h4
  --> K : ℕ;  h5 : 0 < 0 ∨ K + 7 < NG
  --> this : ((cl cd (gq (K + 7))) (lc (gn (K + 7)) y (GF (K + 7)))) (lc (gn (K + 7)) y (GF (K + 7))) ≤ quad (gn (K + 7)) (GG (K + 7)) y
  --> hm : jm K < 5;  ht : jt K < 3;  hj : jj K < nO 0 (cm (jt K))
  --> ⊢ ((cl cd (tq (jm K) (jt K))) (lc (nT (jm K)) y fun a => psi 0 (jm K) (jt K) (jj K) a - Lv (tq (jm K) (jt K)) (fit K a))) (lc (nT (jm K)) y fun a => psi 0 (jm K) (jt K) (jj K) a - Lv (tq (jm K) (jt K)) (fit K a)) ≤ quad (nT (jm K)) (GG (K + 7)) y
  have a : ¬K + 7 < 5 ∧ ¬K + 7 < 7 ∧ ¬K + 7 = 5 ∧ ¬K + 7 = 6 := by omega
  have e : GF (K + 7) = fun a => psi 0 (jm K) (jt K) (jj K) a - Lv (tq (jm K) (jt K)) (fit K a) := by
    funext b; rw [GF_eq F]; unfold gC gS gL
    --> b : ℕ  ⊢ (long)
    simp only [gk0, gk1, gq, a, if_false, false_and, Nat.add_sub_cancel, vec_zero, map_zero, sum_const_zero, Lv_sub, Lv_zero, PP_one,
      show ∀ k, (jt K / 2 ≤ k ∧ k < jt K / 2 + 1) ↔ k = jt K / 2 by omega, sum_ite_eq', mem_range, if_pos (by omega : jt K / 2 < 3)]
    --> ⊢ (sm (jt K / 2)) (vec (phi ((jt K + 1) / 2) (jj K)) * vec (chi (jm K) b)) + (0 + (0 - Lv (jq K) (fit K b))) = psi 0 (jm K) (jt K) (jj K) b - Lv (tq (jm K) (jt K)) (fit K b)
    rw [zero_add, zero_sub, ← sub_eq_add_neg]; /-> ⊢ … - Lv (jq K) (fit K b) = … -/ rfl
  simp only [gq, gn, a, if_false, Nat.add_sub_cancel, e] at this
  --> this : ((cl cd (jq K)) (lc (nT (jm K)) y fun a => psi 0 (jm K) (jt K) (jj K) a - Lv (tq (jm K) (jt K)) (fit K a))) (lc (nT (jm K)) y fun a => psi 0 (jm K) (jt K) (jj K) a - Lv (tq (jm K) (jt K)) (fit K a)) ≤ quad (nT (jm K)) (GG (K + 7)) y
  exact this
end HF
end
end

-- Module Schur
def Schur.Facts : Prop :=
  (∀ «m» : ℕ, «m» < (5 : ℕ) → ((Numerics.psd (Numerics.«nT» «m») fun «a» «c» : ℕ => ((∑ «b» ∈ Finset.range (Numerics.«nT» «m»), ((Numerics.«EM» «m» «b» «a») * (Numerics.«EM» «m» «b» «c»))) - (if («a» = «c») then (0.000000000000000001 : ℝ) else (0 : ℝ)))) ∧ (((Numerics.«nT» «m») ≤ (Numerics.«nT» (0 : ℕ))) ∧ (∀ «b» : ℕ, «b» < (Numerics.«nT» (0 : ℕ)) → ((«b» < (Numerics.«nT» «m»)) ∨ ((Numerics.«bel» «b») < «m»)))))) ∧
  (∀ «m» : ℕ, «m» < (5 : ℕ) → (Numerics.psd (Numerics.«nT» «m») fun «a» «b» : ℕ => (Numerics.«FIN» «m» «a» «b»))) ∧
  (((0 : ℝ) < (Numerics.«DEL»)) ∧ (((0 : ℝ) < (Numerics.«TKS»)) ∧ ((7 : ℕ) ≤ (Numerics.«NG»)))) ∧
  True
section
noncomputable section
namespace HF
open QM Finset Real Numerics

theorem solvable {n} {E : ℕ → ℕ → ℝ} (h : psd n fun a c => ∑ b ∈ range n, E b a * E b c - if a = c then 1e-18 else 0) (t : ℕ → ℝ) :
    ∃ y : ℕ → ℝ, ∀ b < n, ∑ a ∈ range n, y a * E b a = t b := by
  let M : Matrix (Fin n) (Fin n) ℝ := .of fun b a => E b a
  let ex (v : Fin n → ℝ) (i : ℕ) : ℝ := if h : i < n then v ⟨i, h⟩ else 0
  have e (v b) (hb : b < n) : ∑ a ∈ range n, E b a * ex v a = M.mulVecLin v ⟨b, hb⟩ := by
    simp [sum_range, ex, M, Matrix.mulVec, dotProduct]
  have inj : Function.Injective M.mulVecLin := by
    rw [injective_iff_map_eq_zero]; intro v hv
    --> v : Fin n → ℝ;  hv : M.mulVecLin v = 0  ⊢ v = 0
    have := quad_nonneg h (ex v)
    --> this : 0 ≤ quad n (fun a c => ∑ b ∈ range n, E b a * E b c - if a = c then 1e-18 else 0) (ex v)
    rw [quad_sub, quad_sum, sum_eq_zero fun b hb => by rw [quad_outer, e v b (mem_range.1 hb), hv]; simp, quad_diagonal] at this
    --> this : 0 ≤ 0 - ∑ i ∈ range n, 1e-18 * ex v i ^ 2
    ext i
    --> i : Fin n  ⊢ v i = 0 i
    have k := single_le_sum (f := fun i => (1e-18 : ℝ) * ex v i ^ 2) (fun _ _ => by positivity) (mem_range.2 i.2)
    --> k : 1e-18 * ex v ↑i ^ 2 ≤ ∑ x ∈ range n, 1e-18 * ex v x ^ 2
    have : ex v i ^ 2 ≤ 0 := by linarith
    simpa [ex] using this
  obtain ⟨v, hv⟩ := LinearMap.surjective_of_injective inj fun b => t b
  --> v : Fin n → ℝ;  hv : M.mulVecLin v = fun b => t ↑b
  exact ⟨ex v, fun b hb => by simp only [mul_comm (ex _ _), e v b hb, hv]⟩
theorem FR_ip (C n u f g) : ip (FR C n u f) g = ∑ c ∈ range C, ∑ k ∈ range (n (cm c)), ip (ch c (u (cm c) k)) f * ip (ch c (u (cm c) k)) g := by simp [FR_apply]
theorem FR_comm (C n u f g) : ip (FR C n u f) g = ip (FR C n u g) f := by simp only [FR_ip, mul_comm]
theorem FR_pos (C n u f) : 0 ≤ ip (FR C n u f) f := by simp only [FR_ip, ← sq]; /-> ⊢ 0 ≤ ∑ x ∈ range C, ∑ x_1 ∈ range (n (cm x)), (ip ((ch x) (u (cm x) x_1))) f ^ 2 -/ positivity
theorem ipm_comm (u f g : TF) : ip (u * f) g = ip (u * g) f := by rw [ip_mul, ip_comm]
theorem Af_comm (f g) : Af f g = Af g f := by rw [Af_def, Af_def, kin_comm, ip_comm f, ipm_comm, FR_comm]
theorem K_step {p x g V σ : TF} (h : Pot V σ) {t : ℝ} (ht : 0 < t) : cd (p * (x + g)) (p * (x + g)) ≤
    4 * π * ip ((2:ℝ) • (p * x) - σ) V + (1 + 1 / t) * cd (p * x - σ) (p * x - σ) + 8 * π * ip (p * V) g + (1 + t) * cd (p * g) (p * g) := by
  have y := ps_cd.young (p * g) (p * x - σ) ht
  --> y : 2 * (cd (p * g)) (p * x - σ) ≤ t * (cd (p * g)) (p * g) + 1 / t * (cd (p * x - σ)) (p * x - σ)
  have e := ps_cd.expand_sub (p * x) σ
  --> e : (cd (p * x - σ)) (p * x - σ) = (cd (p * x)) (p * x) - 2 * (cd (p * x)) σ + (cd σ) σ
  rw [map_sub (cd (p * g)), h.cd, ipm_comm, cd_comm] at y
  --> y : 2 * ((cd (p * x)) (p * g) - 4 * π * (ip (p * V)) g) ≤ …
  rw [h.cd, h.cd] at e
  --> e : (cd (p * x - σ)) (p * x - σ) = (cd (p * x)) (p * x) - 2 * (4 * π * (ip (p * x)) V) + 4 * π * (ip σ) V
  rw [mul_add, ps_cd.expand, map_sub ip, map_smul]
  --> ⊢ (cd (p * x)) (p * x) + 2 * (cd (p * x)) (p * g) + (cd (p * g)) (p * g) ≤ 4 * π * (2 • ip (p * x) - ip σ) V + … + 8 * π * (ip (p * V)) g + (1 + t) * (cd (p * g)) (p * g)
  simp only [LinearMap.sub_apply, LinearMap.smul_apply, smul_eq_mul]; /-> ⊢ … ≤ 4 * π * (2 * (ip (p * x)) V - (ip σ) V) + … + 8 * π * (ip (p * V)) g + (1 + t) * (cd (p * g)) (p * g) -/ linarith
theorem ZZ_sub (o c E F) : ZZ o c (fun t => E t - F t) = ZZ o c E - ZZ o c F := by
  unfold ZZ; split_ifs <;> simp only [map_sub]; /-> h✝ : ¬o = 0  ⊢ (long) -/ module
theorem ZZ_smul (o c E) (r : ℝ) : ZZ o c (fun t => r • E t) = r • ZZ o c E := by
  unfold ZZ; split_ifs <;> simp only [map_smul]; /-> h✝ : ¬o = 0  ⊢ tc (cm c) 1 • r • (hm (cm c + 1) (cw o * cw c)) (E 1) + tc (cm c) 2 • r • (hm (cm c - 1) ((starRingEnd ℂ) (cw o) * cw c)) (E 2) = r • (tc (cm c) 1 • (hm (cm c + 1) (cw o * cw c)) (E 1) + tc (cm c) 2 • (hm (cm c - 1) ((starRingEnd ℂ) (cw o) * cw c)) (E 2)) -/ module
theorem lc_sub (n y u v) : lc n y (fun a => u a - v a) = lc n y u - lc n y v := by simp [lc, smul_sub]
theorem lc_smul (n y u) (r : ℝ) : lc n y (fun a => r • u a) = r • lc n y u := by simp [lc, smul_sum, smul_comm r]

theorem schur (F : Shell.Facts) (G : Gram.Facts) (J : Job.Facts) (S : Schur.Facts) {w k} (C : Crude w k (1 + TKS))
    (hw : w + 2 * DEL ≤ TAU - EPS) (hk : k ≤ -MU - CINF) (f : TF) : Kf (nO 0) ph f ≤ Bz 2 f f := by
  obtain ⟨s1, s2, ⟨d0, t0, g7⟩, -⟩ := S
  --> s1 : ∀ m < 5, (psd (nT m) fun a c => ∑ b ∈ range (nT m), EM m b a * EM m b c - if a = c then 1e-18 else 0) ∧ nT m ≤ nT 0 ∧ ∀ b < nT 0, b < nT m ∨ bel b < m
  --> s2 : ∀ m < 5, psd (nT m) fun a b => FIN m a b;  d0 : 0 < DEL;  t0 : 0 < TKS;  g7 : 7 ≤ NG
  have m5 {c} (h : c < 9) : cm c < 5 := by unfold cm; /-> ⊢ (c + 1) / 2 < 5 -/ omega
  have ex (c) (h : c < 9) := solvable (s1 _ (m5 h)).1 fun b => ip (ch c (eta (cm c) b)) f
  --> ex : ∀ c < 9, ∃ y, ∀ b < nT (cm c), ∑ a ∈ range (nT (cm c)), y a * EM (cm c) b a = (ip ((ch c) (eta (cm c) b))) f
  choose! y hy using ex
  --> y : ℕ → ℕ → ℝ
  --> hy : ∀ c < 9, ∀ b < nT (cm c), ∑ a ∈ range (nT (cm c)), y c a * EM (cm c) b a = (ip ((ch c) (eta (cm c) b))) f
  obtain ⟨x, hx⟩ : ∃ x, x = ∑ c ∈ range 9, ch c (lc (nT (cm c)) (y c) fun a => vec (chi (cm c) a)) := ⟨_, rfl⟩
  obtain ⟨g, rfl⟩ : ∃ g, f = x + g := ⟨f - x, by abel⟩
  --> ⊢ Kf (nO 0) ph (x + g) ≤ ((Bz 2) (x + g)) (x + g)
  have axx (c) : (lc (nT (cm c)) (y c) fun a => vec (chi (cm c) a)) ∈ Ax := ax_lc fun _ => ax_vec _
  have og : Orth g := by
    intro c hc b hb
    --> c : ℕ;  hc : c < 9;  b : ℕ;  hb : b < nT 0  ⊢ (ip ((ch c) (eta (cm c) b))) g = 0
    rcases (s1 _ (m5 hc)).2.2 b hb with h | h
    --> h : b < nT (cm c)
    · have := hy c hc b h
      --> this : ∑ a ∈ range (nT (cm c)), y c a * EM (cm c) b a = (ip ((ch c) (eta (cm c) b))) (x + g)
      have e (a) : cl ip (cm c) (eta (cm c) b) (vec (chi (cm c) a)) = EM (cm c) b a := on_vec (fun j hj => by
        --> a j : ℕ;  hj : j < NP  ⊢ ((cl ip (cm c)) (eta (cm c) b)) (pr j) = EP (cm c) b j
        simp only [eta, map_sum, LinearMap.sum_apply, vec_ip F _ _ _ hj, EP]) _
      rw [map_add, hx, inv_ip.chan_sum (ax_eta _ _) axx hc, lc_right] at this
      --> this : … = ∑ i ∈ range (nT (cm c)), y c i * ((cl ip (cm c)) (eta (cm c) b)) (vec (chi (cm c) i)) + (ip ((ch c) (eta (cm c) b))) g
      simp only [e] at this; /-> this : … = ∑ a ∈ range (nT (cm c)), y c a * EM (cm c) b a + (ip ((ch c) (eta (cm c) b))) g -/ linarith
    --> h : bel b < cm c
    · have (k : ℕ) : eco (cm c) b k = fun _ => 0 := funext fun i => if_neg (by omega)
      --> this : ∀ (k : ℕ), eco (cm c) b k = fun x => 0
      simp [eta, this, vec_zero]
  have oe (c) (hc : c < 9) (z) : ip (ch c (lc (nT 0) z (eta (cm c)))) g = 0 := by
    rw [lc_map (ch c), lc_left]; /-> ⊢ ∑ i ∈ range (nT 0), z i * (ip ((ch c) (eta (cm c) i))) g = 0 -/ exact sum_eq_zero fun b hb => by rw [og c hc b (mem_range.1 hb), mul_zero]
  have g0 : G0 g = 0 := by
    rw [G0, FR_apply]; refine sum_eq_zero fun c hc => sum_eq_zero fun j _ => ?_
    --> c : ℕ;  hc : c ∈ range 3;  j : ℕ;  x✝ : j ∈ range (nO 0 (cm c))
    --> ⊢ (ip ((ch c) (ph (cm c) j))) g • (ch c) (ph (cm c) j) = 0
    rw [ph_eq, oe c (by rw [mem_range] at hc; omega), zero_smul]
  have b1 : Bz 2 (x + g) (x + g) = Bz 2 x x + 2 * Bz 1 x g + Bz 2 g g := by
    simp only [map_add, LinearMap.add_apply]
    --> ⊢ ((Bz 2) x) x + ((Bz 2) g) x + (((Bz 2) x) g + ((Bz 2) g) g) = ((Bz 2) x) x + 2 * ((Bz 1) x) g + ((Bz 2) g) g
    simp only [Bz_def, g0, smul_zero, sub_zero, map_sub, map_smul, LinearMap.sub_apply, LinearMap.smul_apply, smul_eq_mul, kin_comm g x, ip_comm g x, ipm_comm _ g x, Af_comm g x, MM, FR_comm _ _ _ g x]
    push_cast; ring
  have b2 : (1 + TKS) * Kf (nO 0) ph g + DEL * kin g g ≤ Bz 2 g g := by
    have := C g og
    --> this : (1 + TKS) * Kf (nO 0) ph g ≤ w / 2 * (kin g) g + (ip ((vec vtot - vec cvec) * g)) g + k * (ip g) g
    rw [sub_mul, map_sub, LinearMap.sub_apply] at this
    --> this : (1 + TKS) * Kf (nO 0) ph g ≤ w / 2 * (kin g) g + ((ip (vec vtot * g)) g - (ip (vec cvec * g)) g) + k * (ip g) g
    rw [Bz_def, g0, smul_zero, sub_zero, Af_def, MM]
    --> ⊢ … ≤ TAU / 2 * (kin g) g - MU * (ip g) g + (ip (vec vtot * g)) g + (ip ((FR 9 nM fun m k => vec (mv m k)) g)) g - (EPS / 2 * (kin g) g + CINF * (ip g) g + (ip (vec cvec * g)) g - (ip ((FR 5 nA xi) g)) g)
    linarith [FR_pos 5 nA xi g, FR_pos 9 nM (fun m k => vec (mv m k)) g, mul_le_mul_of_nonneg_right hw (ps_kin.pos g), mul_le_mul_of_nonneg_right hk (ps_ip.pos g)]
  have bz (z g) : Bz z x g = ip (∑ c ∈ range 9, ch c (lc (nT (cm c)) (y c) (RR z (cm c)))) g := by
    simp only [hx, map_sum, LinearMap.sum_apply]; refine sum_congr rfl fun c hc => ?_
    --> c : ℕ;  hc : c ∈ range 9
    --> ⊢ ((Bz z) ((ch c) (lc (nT (cm c)) (y c) fun a => vec (chi (cm c) a)))) g = (ip ((ch c) …)) g
    simp only [lc_map (ch c), lc_left, Bz_ch F z _ g (mem_range.1 hc)]
  have b3 : Bz 2 x x = ∑ c ∈ range 9, quad (nT (cm c)) (fun a b => ∑ l ∈ range NP, chi (cm c) b l * RP (cm c) a l) (y c) := by
    rw [bz, hx, inv_ip.chan_sums (fun _ => ax_lc (ax_RR _ _)) axx]
    --> ⊢ ∑ c ∈ range 9, ((cl ip (cm c)) (lc (nT (cm c)) (y c) (RR 2 (cm c)))) (lc (nT (cm c)) (y c) fun a => vec (chi (cm c) a)) = …
    refine sum_congr rfl fun c _ => ?_; rw [lc_quad]; /-> c : ℕ;  x✝ : c ∈ range 9  ⊢ quad (nT (cm c)) (fun i j => ((cl ip (cm c)) (RR 2 (cm c) i)) (vec (chi (cm c) j))) (y c) = … -/ exact quad_congr (fun a _ b _ => on_vec (fun j => RP_eq F _ _) _) _
  let Z (E : ℕ → ℕ → ℕ → ℕ → ℕ → TF) (o j) := ∑ c ∈ range 9, ZZ o c fun t => lc (nT (cm c)) (y c) (E (cm o) (cm c) t j)
  let P (o m t j a) := sm (t / 2) (ph o j * vec (chi m a))
  have px (o) (ho : o < 3) (j) : ch o (ph (cm o) j) * x = Z P o j := by
    simp only [hx, mul_sum, ch_mul ho, mul_lc, lc_map (sm _), Z, P]
  have pt (o j) : Pot (Z (fun _ => fV 0) o j) (Z (fun _ => fL 0) o j) := Pot.sum _ fun c => by
    --> o j c : ℕ
    --> ⊢ Pot (ZZ o c fun t => lc (nT (cm c)) (y c) ((fun x => fV 0) (cm o) (cm c) t j)) (ZZ o c fun t => lc (nT (cm c)) (y c) ((fun x => fL 0) (cm o) (cm c) t j))
    have p (t w) : Pot (hm (tq (cm c) t) w (lc (nT (cm c)) (y c) (fV 0 (cm c) t j))) (hm (tq (cm c) t) w (lc (nT (cm c)) (y c) (fL 0 (cm c) t j))) := by
      rw [lc_map, lc_map]; /-> ⊢ Pot (lc (nT (cm c)) (y c) fun i => (hm (tq (cm c) t) w) (fV 0 (cm c) t j i)) (lc (nT (cm c)) (y c) fun i => (hm (tq (cm c) t) w) (fL 0 (cm c) t j i)) -/ exact Pot.sum _ fun a => (pot_vec _ _ _).smul _
    unfold ZZ; split_ifs
    --> h✝ : o = 0  ⊢ Pot ((ch c) ((fun t => …) 0)) ((ch c) ((fun t => …) 0))
    exacts [p 0 _, ((p 1 _).smul _).add ((p 2 _).smul _)]
  --> pt : ∀ (o j : ℕ), Pot (Z (fun x => fV 0) o j) (Z (fun x => fL 0) o j)
  have axP (o m t j a) : P o m t j a ∈ Ax := ax_sm _ (ax_mul (ax_vec _) (ax_vec _))
  have k1 := inv_ip.ZZ_sum (E := fun o j c t => lc (nT (cm c)) (y c) fun a => (2:ℝ) • P o (cm c) t j a - fL 0 (cm c) t j a) (F := fun o j c t => lc (nT (cm c)) (y c) (fV 0 (cm c) t j))
    (fun _ _ _ _ => ax_lc fun _ => sub_mem (Ax.smul_mem _ (axP _ _ _ _ _)) (ax_Lv _ _)) (fun _ _ _ _ => ax_lc fun _ => ax_vec _) (nO 0) le_rfl
  have axE (o j c t : ℕ) : (lc (nT (cm c)) (y c) fun a => P o (cm c) t j a - fL 0 (cm c) t j a) ∈ Ax := ax_lc fun _ => sub_mem (axP _ _ _ _ _) (ax_Lv _ _)
  have k2 := inv_cd.ZZ_sum axE axE (nO 0) le_rfl
  have k3 : ∑ o ∈ range 3, ∑ j ∈ range (nO 0 (cm o)), ch o (ph (cm o) j) * Z (fun _ => fV 0) o j = ∑ c ∈ range 9, ch c (lc (nT (cm c)) (y c) (EXr (cm c))) := by
    simp only [Z, mul_sum, sum_comm (t := range 9)]; refine sum_congr rfl fun c _ => ?_
    --> c : ℕ;  x✝ : c ∈ range 9
    --> ⊢ (∑ x ∈ range 3, ∑ x_1 ∈ range (nO 0 (cm x)), (ch x) (ph (cm x) x_1) * ZZ x c fun t => lc (nT (cm c)) (y c) (fV 0 (cm c) t x_1)) = …
    have : lc (nT (cm c)) (y c) (EXr (cm c)) = ∑ t ∈ range 3, ∑ j ∈ range (nO 0 (cm t)), tc (cm c) t • sm (t % 2) (ph (cm t) j * lc (nT (cm c)) (y c) (fV 0 (cm c) t j)) := by
      simp only [lc, EXr, mul_sum, map_sum, smul_sum, mul_smul_comm, map_smul]
      --> ⊢ ∑ x ∈ range (nT (cm c)), ∑ x_1 ∈ range 3, ∑ x_2 ∈ range (nO 0 (cm x_1)), y c x • tc (cm c) x_1 • (sm (x_1 % 2)) (ph (cm x_1) x_2 * fV 0 (cm c) x_1 x_2 x) = ∑ x ∈ range 3, ∑ x_1 ∈ range (nO 0 (cm x)), ∑ x_2 ∈ range (nT (cm c)), tc (cm c) x • y c x_2 • (sm (x % 2)) (ph (cm x) x_1 * fV 0 (cm c) x x_1 x_2)
      rw [sum_comm]; refine sum_congr rfl fun _ _ => ?_; rw [sum_comm]; /-> x✝ : x✝¹ ∈ range 3  ⊢ ∑ y_1 ∈ range (nO 0 (cm x✝¹)), ∑ x ∈ range (nT (cm c)), y c x • tc (cm c) x✝¹ • (sm (x✝¹ % 2)) (ph (cm x✝¹) y_1 * fV 0 (cm c) x✝¹ y_1 x) = ∑ x ∈ range (nO 0 (cm x✝¹)), ∑ x_1 ∈ range (nT (cm c)), tc (cm c) x✝¹ • y c x_1 • (sm (x✝¹ % 2)) (ph (cm x✝¹) x * fV 0 (cm c) x✝¹ x x_1) -/ exact sum_congr rfl fun _ _ => sum_congr rfl fun _ _ => smul_comm ..
    simp only [this, sum_range_succ _ 2, sum_range_succ _ 1, sum_range_one, cm0, cm1, cm2, add_assoc, ← sum_add_distrib, ch_ZZ]
    simp only [map_add, map_sum, Nat.reduceMod, sm_zero]; congr 1
    --> ⊢ (∑ x ∈ range (nO 0 0), (ch 0) (ph 0 x) * ZZ 0 c fun t => lc (nT (cm c)) (y c) (fV 0 (cm c) t x)) = ∑ x ∈ range (nO 0 0), (ch c) (tc (cm c) 0 • (ph 0 x * lc (nT (cm c)) (y c) (fV 0 (cm c) 0 x)))
    simp [ZZ, tc, ch, mul_hm]
  --> k3 : ∑ o ∈ range 3, ∑ j ∈ range (nO 0 (cm o)), (ch o) (ph (cm o) j) * Z (fun x => fV 0) o j = ∑ c ∈ range 9, (ch c) (lc (nT (cm c)) (y c) (EXr (cm c)))
  have k0 := sum_le_sum (s := range 3) fun o _ => sum_le_sum (s := range (nO 0 (cm o))) fun j _ => K_step (p := ch o (ph (cm o) j)) (x := x) (g := g) (pt o j) t0
  simp only [sum_add_distrib, ← mul_sum] at k0
  have k1 := Eq.trans (a := ∑ o ∈ range 3, ∑ j ∈ range (nO 0 (cm o)), ip ((2:ℝ) • (ch o (ph (cm o) j) * x) - Z (fun _ => fL 0) o j) (Z (fun _ => fV 0) o j))
    (sum_congr rfl fun o ho => by simp only [px o (mem_range.1 ho), Z, lc_sub, lc_smul, ZZ_sub, ZZ_smul, sum_sub_distrib, smul_sum]) k1
  --> k1 : ∑ o ∈ range 3, ∑ j ∈ range (nO 0 (cm o)), (ip (2 • ((ch o) (ph (cm o) j) * x) - Z (fun x => fL 0) o j)) (Z (fun x => fV 0) o j) = ∑ c ∈ range 9, ∑ t ∈ range 3, ∑ j ∈ range (nO 0 (cm t)), tw (cm c) t * ((cl ip (tq (cm c) t)) (lc (nT (cm c)) (y c) fun a => 2 • P (cm t) (cm c) t j a - fL 0 (cm c) t j a)) (lc (nT (cm c)) (y c) (fV 0 (cm c) t j))
  have k2 := Eq.trans (a := ∑ o ∈ range 3, ∑ j ∈ range (nO 0 (cm o)), cd (ch o (ph (cm o) j) * x - Z (fun _ => fL 0) o j) (ch o (ph (cm o) j) * x - Z (fun _ => fL 0) o j))
    (sum_congr rfl fun o ho => by simp only [px o (mem_range.1 ho), Z, lc_sub, ZZ_sub, sum_sub_distrib]) k2
  --> k2 : ∑ o ∈ range 3, ∑ j ∈ range (nO 0 (cm o)), (cd ((ch o) (ph (cm o) j) * x - Z (fun x => fL 0) o j)) ((ch o) (ph (cm o) j) * x - Z (fun x => fL 0) o j) = ∑ c ∈ range 9, ∑ t ∈ range 3, ∑ j ∈ range (nO 0 (cm t)), tw (cm c) t * ((cl cd (tq (cm c) t)) (lc (nT (cm c)) (y c) fun a => P (cm t) (cm c) t j a - fL 0 (cm c) t j a)) (lc (nT (cm c)) (y c) fun a => P (cm t) (cm c) t j a - fL 0 (cm c) t j a)
  have k3 := congrArg (ip · g) k3
  --> k3 : (ip (∑ o ∈ range 3, …)) g = (ip (∑ c ∈ range 9, …)) g
  simp only [map_sum, LinearMap.sum_apply] at k3
  --> k3 : ∑ x ∈ range 3, ∑ d ∈ range (nO 0 (cm x)), (ip ((ch x) (ph (cm x) d) * Z (fun x => fV 0) x d)) g = ∑ d ∈ range 9, (ip ((ch d) (lc (nT (cm d)) (y d) (EXr (cm d))))) g
  rw [k1, k2, k3] at k0
  have du := dual_le (-∑ c ∈ range 9, ch c (lc (nT (cm c)) (y c) (GF (cm c)))) g d0
  --> du : 2 * (ip (-∑ c ∈ range 9, (ch c) (lc (nT (cm c)) (y c) (GF (cm c))))) g ≤ DEL * (kin g) g + (cd (-∑ c ∈ range 9, (ch c) (lc (nT (cm c)) (y c) (GF (cm c))))) (-∑ c ∈ range 9, (ch c) (lc (nT (cm c)) (y c) (GF (cm c)))) / (4 * π * DEL)
  simp only [map_neg, LinearMap.neg_apply, neg_neg] at du
  --> du : 2 * -(ip (∑ c ∈ range 9, …)) g ≤ DEL * (kin g) g + (cd (∑ c ∈ range 9, …)) (∑ c ∈ range 9, …) / (4 * π * DEL)
  rw [inv_cd.chan_sums (fun _ => ax_lc (ax_GF _)) (fun _ => ax_lc (ax_GF _))] at du
  --> du : … ≤ DEL * (kin g) g + (∑ c ∈ range 9, ((cl cd (cm c)) (lc (nT (cm c)) (y c) (GF (cm c)))) (lc (nT (cm c)) (y c) (GF (cm c)))) / (4 * π * DEL)
  have re : ip (∑ c ∈ range 9, ch c (lc (nT (cm c)) (y c) (GF (cm c)))) g = Bz 1 x g - 4 * π * ∑ c ∈ range 9, ip (ch c (lc (nT (cm c)) (y c) (EXr (cm c)))) g := by
    simp only [bz, map_sum, LinearMap.sum_apply, mul_sum, ← sum_sub_distrib]; refine sum_congr rfl fun c hc => ?_
    --> c : ℕ;  hc : c ∈ range 9
    --> ⊢ (ip ((ch c) (lc (nT (cm c)) (y c) (GF (cm c))))) g = (ip ((ch c) (lc (nT (cm c)) (y c) (RR 1 (cm c))))) g - 4 * π * …
    rw [mem_range] at hc
    --> hc : c < 9
    simp only [lc_map (ch c), lc_left, mul_sum, ← sum_sub_distrib]; refine sum_congr rfl fun a ha => ?_
    --> a : ℕ;  ha : a ∈ range (nT (cm c))
    --> ⊢ y c a * (ip ((ch c) (GF (cm c) a))) g = y c a * (ip ((ch c) (RR 1 (cm c) a))) g - 4 * π * (y c a * (ip ((ch c) (EXr (cm c) a))) g)
    simp only [GF_res F (m5 hc) (mem_range.1 ha), map_sub, map_smul, LinearMap.sub_apply, LinearMap.smul_apply, smul_eq_mul, oe c hc]; /-> ⊢ y c a * ((ip ((ch c) (RR 1 (cm c) a))) g - 4 * π * (ip ((ch c) (EXr (cm c) a))) g - 0) = … -/ ring
  have fin : ∀ c ∈ range 9, 4 * π * (∑ t ∈ range 3, ∑ j ∈ range (nO 0 (cm t)), tw (cm c) t * cl ip (tq (cm c) t) (lc (nT (cm c)) (y c) fun a => (2:ℝ) • P (cm t) (cm c) t j a - fL 0 (cm c) t j a) (lc (nT (cm c)) (y c) (fV 0 (cm c) t j))) +
      (1 + 1 / TKS) * (∑ t ∈ range 3, ∑ j ∈ range (nO 0 (cm t)), tw (cm c) t * cl cd (tq (cm c) t) (lc (nT (cm c)) (y c) fun a => P (cm t) (cm c) t j a - fL 0 (cm c) t j a) (lc (nT (cm c)) (y c) fun a => P (cm t) (cm c) t j a - fL 0 (cm c) t j a)) +
      1 / (4 * π * DEL) * cl cd (cm c) (lc (nT (cm c)) (y c) (GF (cm c))) (lc (nT (cm c)) (y c) (GF (cm c))) ≤ quad (nT (cm c)) (fun a b => ∑ l ∈ range NP, chi (cm c) b l * RP (cm c) a l) (y c) := by
    intro c hc; have m := m5 (mem_range.1 hc)
    --> c : ℕ;  hc : c ∈ range 9;  m : cm c < 5
    have p := quad_nonneg (s2 _ m) (y c)
    --> p : 0 ≤ quad (nT (cm c)) (fun a b => FIN (cm c) a b) (y c)
    unfold FIN at p
    --> p : 0 ≤ quad (nT (cm c)) (fun a b => if a < nT (cm c) ∧ b < nT (cm c) then ∑ l ∈ range NP, chi (cm c) b l * RP (cm c) a l - ∑ t ∈ range 3, ∑ j ∈ range (nO 0 ((t + 1) / 2)), ntw (cm c) t * (4 * π * FK (jid 0 (cm c) t j) a b + (1 + 1 / TKS) * GG (jid 0 (cm c) t j + 7) a b) - 1 / (4 * π * DEL) * GG (cm c) a b else 0) (y c)
    rw [quad_congr fun a ha b hb => if_pos ⟨ha, hb⟩] at p
    --> p : 0 ≤ quad (nT (cm c)) (fun a b => …) (y c)
    rw [quad_sub, quad_sub, quad_mul, sub_nonneg, le_sub_iff_add_le'] at p
    --> p : quad (nT (cm c)) (fun a b => …) (y c) + 1 / (4 * π * DEL) * quad (nT (cm c)) (GG (cm c)) (y c) ≤ quad (nT (cm c)) (fun a b => ∑ l ∈ range NP, chi (cm c) b l * RP (cm c) a l) (y c)
    refine le_trans (add_le_add ?_ (mul_le_mul_of_nonneg_left ?_ (by positivity))) p
    --> ⊢ … ≤ quad (nT (cm c)) (fun a b => ∑ t ∈ range 3, ∑ j ∈ range (nO 0 ((t + 1) / 2)), ntw (cm c) t * (4 * π * FK (jid 0 (cm c) t j) a b + (1 + 1 / TKS) * GG (jid 0 (cm c) t j + 7) a b)) (y c)
    · simp only [quad_sum, mul_sum, ← sum_add_distrib]
      refine sum_le_sum fun t ht => sum_le_sum fun j hj => ?_
      --> t : ℕ;  ht : t ∈ range 3;  j : ℕ;  hj : j ∈ range (nO 0 (cm t))
      --> ⊢ 4 * π * (tw (cm c) t * …) + (1 + 1 / TKS) * (tw (cm c) t * …) ≤ quad (nT (cm c)) (fun i j_1 => ntw (cm c) t * (4 * π * FK (jid 0 (cm c) t j) i j_1 + (1 + 1 / TKS) * GG (jid 0 (cm c) t j + 7) i j_1)) (y c)
      rw [mem_range] at ht hj
      --> ht : t < 3;  hj : j < nO 0 (cm t)
      have w0 : 0 ≤ tw (cm c) t := by unfold tw; /-> ⊢ 0 ≤ if t = 0 then 1 else if cm c = 0 then if t = 1 then 2 else 0 else if cm c = 1 ∧ t = 2 then 1 / 4 else 1 / 2 -/ positivity
      rw [quad_mul, quad_add, quad_mul, quad_mul, mul_left_comm, mul_left_comm (1 + _), ← mul_add]
      --> ⊢ tw (cm c) t * (4 * π * … + (1 + 1 / TKS) * …) ≤ ntw (cm c) t * (4 * π * quad (nT (cm c)) (FK (jid 0 (cm c) t j)) (y c) + (1 + 1 / TKS) * quad (nT (cm c)) (GG (jid 0 (cm c) t j + 7)) (y c))
      refine mul_le_mul_of_nonneg_left (add_le_add (le_of_eq ?_) (mul_le_mul_of_nonneg_left (err_le F G J m ht hj _) (by positivity))) w0
      --> ⊢ 4 * π * ((cl ip (tq (cm c) t)) (lc (nT (cm c)) (y c) fun a => 2 • P (cm t) (cm c) t j a - fL 0 (cm c) t j a)) (lc (nT (cm c)) (y c) (fV 0 (cm c) t j)) = 4 * π * quad (nT (cm c)) (FK (jid 0 (cm c) t j)) (y c)
      rw [lc_quad]; congr 1
      --> ⊢ quad (nT (cm c)) (fun i j_1 => ((cl ip (tq (cm c) t)) (2 • P (cm t) (cm c) t j i - fL 0 (cm c) t j i)) (fV 0 (cm c) t j j_1)) (y c) = …
      exact quad_congr (fun a ha b hb => FK_eq F J (u := 0) (by omega) m ht hj ha hb) _
    --> ⊢ … ≤ quad (nT (cm c)) (GG (cm c)) (y c)
    · simpa only [gq, gn, if_pos m] using GG_le G J (K := cm c) (by omega) (y c)
  have fin := sum_le_sum fin
  rw [sum_add_distrib, sum_add_distrib, ← mul_sum, ← mul_sum, ← mul_sum] at fin
  rw [div_eq_inv_mul, ← one_div] at du
  --> du : … ≤ DEL * (kin g) g + 1 / (4 * π * DEL) * ∑ c ∈ range 9, …
  unfold Kf at b2 ⊢
  --> b2 : (1 + TKS) * ∑ o ∈ range 3, ∑ j ∈ range (nO 0 (cm o)), (cd ((ch o) (ph (cm o) j) * g)) ((ch o) (ph (cm o) j) * g) + DEL * (kin g) g ≤ ((Bz 2) g) g
  --> ⊢ ∑ o ∈ range 3, ∑ j ∈ range (nO 0 (cm o)), (cd ((ch o) (ph (cm o) j) * (x + g))) ((ch o) (ph (cm o) j) * (x + g)) ≤ ((Bz 2) (x + g)) (x + g)
  linarith
end HF
end
end

-- Module Rad
section
noncomputable section
namespace HF
open QM Finset Real Filter Topology

theorem test_cont {R : ℝ → ℝ} (h : Test R) : Continuous R ∧ Continuous (deriv R) :=
  ⟨h.1.continuous, h.1.continuous_deriv (by simp)⟩
theorem test_int {R F : ℝ → ℝ} (h : Test R) (c : Continuous F) (z : ∀ r, R r = 0 → deriv R r = 0 → F r = 0) : Integrable F := by
  refine c.integrable_of_hasCompactSupport ?_
  --> ⊢ HasCompactSupport F
  have a := h.2; have b := h.2.deriv
  --> a : HasCompactSupport R;  b : HasCompactSupport (deriv R)
  rw [hasCompactSupport_iff_eventuallyEq] at *
  --> a : R =ᶠ[coclosedCompact ℝ] 0;  b : deriv R =ᶠ[coclosedCompact ℝ] 0  ⊢ F =ᶠ[coclosedCompact ℝ] 0
  filter_upwards [a, b] with r a b using z r a b
theorem cell_sq {R : ℝ → ℝ} (h : Test R) {a b r : ℝ} (ab : a < b) (hr : r ∈ Set.Icc a b) :
    (R r - R a) ^ 2 ≤ (b - a) * ∫ x in a..b, deriv R x ^ 2 := by
  obtain ⟨c, d⟩ := test_cont h
  --> c : Continuous R;  d : Continuous (deriv R)
  have h0 := sub_pos.2 ab
  --> h0 : 0 < b - a
  have m : ∫ x in a..r, deriv R x ^ 2 ≤ ∫ x in a..b, deriv R x ^ 2 :=
    intervalIntegral.integral_mono_interval le_rfl hr.1 hr.2 (.of_forall fun _ => sq_nonneg _) ((d.pow 2).intervalIntegrable _ _)
  obtain ⟨t, ht⟩ : ∃ t, R r - R a = t * (b - a) := ⟨_, (div_mul_cancel₀ _ h0.ne').symm⟩
  have k : ∫ x in a..r, (2 * t * deriv R x - t ^ 2) ≤ ∫ x in a..r, deriv R x ^ 2 :=
    intervalIntegral.integral_mono_on hr.1 (Continuous.intervalIntegrable (by fun_prop) _ _) ((d.pow 2).intervalIntegrable _ _) fun x _ => by nlinarith [sq_nonneg (deriv R x - t)]
  rw [intervalIntegral.integral_sub (Continuous.intervalIntegrable (by fun_prop) _ _) (by simp), intervalIntegral.integral_const_mul,
    intervalIntegral.integral_deriv_eq_sub (fun x _ => h.differentiable x) (d.intervalIntegrable _ _), ht] at k
  --> k : 2 * t * (t * (b - a)) - ∫ (x : ℝ) in a..r, t ^ 2 ≤ ∫ (x : ℝ) in a..r, deriv R x ^ 2
  simp at k
  --> k : 2 * t * (t * (b - a)) ≤ (∫ (x : ℝ) in a..r, deriv R x ^ 2) + (r - a) * t ^ 2
  have : t ^ 2 * (b - a) ≤ ∫ x in a..b, deriv R x ^ 2 := by nlinarith [mul_le_mul_of_nonneg_left hr.2 (sq_nonneg t)]
  rw [ht]; /-> ⊢ (t * (b - a)) ^ 2 ≤ (b - a) * ∫ (x : ℝ) in a..b, deriv R x ^ 2 -/ nlinarith
theorem young1 {t : ℝ} (ht : 0 < t) (a b : ℝ) : -(2 * a * b) ≤ a ^ 2 / t + t * b ^ 2 := by
  have : 0 ≤ (a + t * b) ^ 2 / t := by positivity
  have e : (a + t * b) ^ 2 / t = a ^ 2 / t + t * b ^ 2 + 2 * a * b := by field_simp; ring
  linarith

/-- The finite check behind a radial inequality. `P`, `Q` bound the coefficients on each cell, `B ± e` the functionals. -/
def RadOK (n K : ℕ) (g P Q th : ℕ → ℝ) (B e : ℕ → ℕ → ℝ) : Prop :=
  let Dd (i) := P i / (g (i + 1) - g i) - (100 * |Q i - K * th i| + K * 1000 * th i) * (g (i + 1) - g i)
  let Er (k) := 1e-11 + ∑ i ∈ range n, (g (i + 1) - g i) * (e k i ^ 2 + B k i ^ 2 / 1000) / th i
  (∀ i < n, 0 < th i ∧ 0 < Dd i) ∧
  Numerics.psd (n + 1) fun i j => (if i < n then (if j = i then Dd i + (g (i + 1) - g i) * (Q i - K * th i - |Q i - K * th i| / 99) else if j = i + 1 then -2 * Dd i else 0) else 0) +
    (if i = j then (if i = 0 then 0 else Dd (i - 1)) else 0) +
    if i < n ∧ j < n then (g (i + 1) - g i) * (g (j + 1) - g j) * ∑ k ∈ range K, B k i * B k j / Er k else 0

theorem rad_core {n K g P Q th B e} (ok : RadOK n K g P Q th B e) (g0 : 0 < g 0) (gm : ∀ i < n, g i < g (i + 1))
    {p q : ℝ → ℝ} {b : ℕ → ℝ → ℝ} (cp : Continuous p) (cq : Continuous q) (cb : ∀ k, Continuous (b k))
    (cell : ∀ i < n, ∀ r ∈ Set.Icc (g i) (g (i + 1)), P i ≤ p r ∧ Q i ≤ q r ∧ ∀ k < K, |b k r - B k i| ≤ e k i)
    (out : ∀ r > 0, r ≤ g 0 ∨ g n ≤ r → 0 ≤ p r ∧ K * 1e-6 ≤ q r ∧ ∀ k < K, |b k r| * (1 + r) ≤ 1e-9)
    {R : ℝ → ℝ} (hR : Test R) :
    0 ≤ (∫ r in Set.Ioi 0, p r * deriv R r ^ 2 + q r * R r ^ 2) + 1e12 * ∑ k ∈ range K, (∫ r in Set.Ioi 0, b k r * R r) ^ 2 := by
  unfold RadOK at ok
  extract_lets Dd Er at ok
  --> Dd Er : ℕ → ℝ
  --> ok : (∀ i < n, 0 < th i ∧ 0 < Dd i) ∧ Numerics.psd (n + 1) fun i j => ((if i < n then if j = i then Dd i + (g (i + 1) - g i) * (Q i - ↑K * th i - |Q i - ↑K * th i| / 99) else if j = i + 1 then -2 * Dd i else 0 else 0) + if i = j then if i = 0 then 0 else Dd (i - 1) else 0) + if i < n ∧ j < n then (g (i + 1) - g i) * (g (j + 1) - g j) * ∑ k ∈ range K, B k i * B k j / Er k else 0
  obtain ⟨pos, ps⟩ := ok
  --> pos : ∀ i < n, 0 < th i ∧ 0 < Dd i
  --> ps : Numerics.psd (n + 1) fun i j => ((if i < n then if j = i then Dd i + (g (i + 1) - g i) * (Q i - ↑K * th i - |Q i - ↑K * th i| / 99) else if j = i + 1 then -2 * Dd i else 0 else 0) + if i = j then if i = 0 then 0 else Dd (i - 1) else 0) + if i < n ∧ j < n then (g (i + 1) - g i) * (g (j + 1) - g j) * ∑ k ∈ range K, B k i * B k j / Er k else 0
  obtain ⟨c, d⟩ := test_cont hR
  --> c : Continuous R;  d : Continuous (deriv R)
  have Ep (k) : 0 < Er k := add_pos_of_pos_of_nonneg (by norm_num) (sum_nonneg fun i hi => by
    --> k i : ℕ;  hi : i ∈ range n  ⊢ 0 ≤ (g (i + 1) - g i) * (e k i ^ 2 + B k i ^ 2 / 1000) / th i
    have := sub_pos.2 (gm i (mem_range.1 hi)); have := (pos i (mem_range.1 hi)).1; /-> this✝ : 0 < g (i + 1) - g i;  this : 0 < th i -/ positivity)
  obtain ⟨l, hl⟩ : ∃ l : ℕ → ℝ, ∀ k, ∑ i ∈ range n, (g (i + 1) - g i) * B k i * R (g i) = l k * Er k :=
    ⟨_, fun k => (div_mul_cancel₀ _ (Ep k).ne').symm⟩
  let F (r) := p r * deriv R r ^ 2 + q r * R r ^ 2 + ∑ k ∈ range K, (2 * l k * (b k r * R r) + l k ^ 2 * 1e-12 * (1 + r ^ 2)⁻¹)
  have i1 : Integrable fun r => p r * deriv R r ^ 2 + q r * R r ^ 2 := test_int hR (by fun_prop) (by simp +contextual)
  have i2 (k) : Integrable fun r => b k r * R r := test_int hR (by fun_prop) (by simp +contextual)
  have i3 (k) : Integrable fun r => 2 * l k * (b k r * R r) + l k ^ 2 * 1e-12 * (1 + r ^ 2)⁻¹ :=
    ((i2 k).const_mul _).add (integrable_inv_one_add_sq.const_mul _)
  have i4 := integrable_finsetSum (range K) fun k _ => i3 k
  --> i4 : Integrable (fun a => ∑ i ∈ range K, (2 * l i * (b i a * R a) + l i ^ 2 * 1e-12 * (1 + a ^ 2)⁻¹)) volume
  have iF : Integrable F := i1.add i4
  have A1 : ∫ r in Set.Ioi 0, F r ≤ (∫ r in Set.Ioi 0, p r * deriv R r ^ 2 + q r * R r ^ 2) + (1e12 * ∑ k ∈ range K, (∫ r in Set.Ioi 0, b k r * R r) ^ 2 + ∑ k ∈ range K, l k ^ 2 * 1e-11) := by
    rw [integral_add i1.restrict i4.restrict, integral_finsetSum _ fun k _ => (i3 k).restrict, mul_sum, ← sum_add_distrib]
    --> ⊢ (∫ (a : ℝ) in Set.Ioi 0, p a * deriv R a ^ 2 + q a * R a ^ 2) + ∑ i ∈ range K, ∫ (a : ℝ) in Set.Ioi 0, 2 * l i * (b i a * R a) + l i ^ 2 * 1e-12 * (1 + a ^ 2)⁻¹ ≤ … + ∑ x ∈ range K, (1e12 * (∫ (r : ℝ) in Set.Ioi 0, b x r * R r) ^ 2 + l x ^ 2 * 1e-11)
    refine add_le_add le_rfl (sum_le_sum fun k _ => ?_)
    --> k : ℕ;  x✝ : k ∈ range K
    --> ⊢ ∫ (a : ℝ) in Set.Ioi 0, 2 * l k * (b k a * R a) + l k ^ 2 * 1e-12 * (1 + a ^ 2)⁻¹ ≤ 1e12 * (∫ (r : ℝ) in Set.Ioi 0, b k r * R r) ^ 2 + l k ^ 2 * 1e-11
    rw [integral_add ((i2 k).const_mul _).restrict (integrable_inv_one_add_sq.const_mul _).restrict, integral_const_mul, integral_const_mul, integral_Ioi_inv_one_add_sq, arctan_zero]
    --> ⊢ (2 * l k * ∫ (a : ℝ) in Set.Ioi 0, b k a * R a) + l k ^ 2 * 1e-12 * (π / 2 - 0) ≤ …
    linarith [sq_nonneg (l k - 1e12 * ∫ r in Set.Ioi 0, b k r * R r), mul_le_mul_of_nonneg_left pi_le_four (sq_nonneg (l k)), sq_nonneg (l k)]
  have Fo (r) (r0 : 0 < r) (h : r ≤ g 0 ∨ g n ≤ r) : 0 ≤ F r := by
    obtain ⟨a1, a2, a3⟩ := out r r0 h
    --> a1 : 0 ≤ p r;  a2 : ↑K * 1e-6 ≤ q r;  a3 : ∀ k < K, |b k r| * (1 + r) ≤ 1e-9
    have : ∑ k ∈ range K, -(1e-6 * R r ^ 2) ≤ ∑ k ∈ range K, (2 * l k * (b k r * R r) + l k ^ 2 * 1e-12 * (1 + r ^ 2)⁻¹) := by
      refine sum_le_sum fun k hk => ?_
      --> k : ℕ;  hk : k ∈ range K
      --> ⊢ -(1e-6 * R r ^ 2) ≤ 2 * l k * (b k r * R r) + l k ^ 2 * 1e-12 * (1 + r ^ 2)⁻¹
      have := pow_le_pow_left₀ (by positivity) (a3 k (mem_range.1 hk)) 2
      --> this : (|b k r| * (1 + r)) ^ 2 ≤ 1e-9 ^ 2
      rw [mul_pow, sq_abs] at this
      --> this : b k r ^ 2 * (1 + r) ^ 2 ≤ 1e-9 ^ 2
      have : b k r ^ 2 ≤ 1e-18 * (1 + r ^ 2)⁻¹ := by
        rw [le_mul_inv_iff₀ (by positivity)]; /-> ⊢ b k r ^ 2 * (1 + r ^ 2) ≤ 1e-18 -/ linarith [mul_nonneg (sq_nonneg (b k r)) r0.le]
      linarith [mul_le_mul_of_nonneg_left this (sq_nonneg (l k)), sq_nonneg (l k * b k r + 1e-6 * R r)]
    simp only [sum_const, card_range, nsmul_eq_mul] at this
    --> this : ↑K * -(1e-6 * R r ^ 2) ≤ ∑ k ∈ range K, (2 * l k * (b k r * R r) + l k ^ 2 * 1e-12 * (1 + r ^ 2)⁻¹)
    simp only [F]
    --> ⊢ 0 ≤ p r * deriv R r ^ 2 + q r * R r ^ 2 + ∑ k ∈ range K, (2 * l k * (b k r * R r) + l k ^ 2 * 1e-12 * (1 + r ^ 2)⁻¹)
    linarith [mul_nonneg a1 (sq_nonneg (deriv R r)), mul_le_mul_of_nonneg_right a2 (sq_nonneg (R r))]
  have gn : ∀ i ≤ n, 0 < g i := by
    intro i; induction i with
    --> ⊢ 0 ≤ n → 0 < g 0
    | zero => exact fun _ => g0
    --> i : ℕ;  ih : i ≤ n → 0 < g i  ⊢ i + 1 ≤ n → 0 < g (i + 1)
    | succ i ih => exact fun h => (ih (by omega)).trans (gm i h)
  have A2 : ∑ i ∈ range n, ∫ r in g i..g (i + 1), F r ≤ ∫ r in Set.Ioi 0, F r := by
    rw [intervalIntegral.sum_integral_adjacent_intervals fun _ _ => iF.intervalIntegrable,
      ← intervalIntegral.integral_interval_add_Ioi (b := g 0) iF.restrict iF.restrict, ← intervalIntegral.integral_interval_add_Ioi (a := g 0) (b := g n) iF.restrict iF.restrict]
    --> ⊢ ∫ (x : ℝ) in g 0..g n, F x ≤ (∫ (x : ℝ) in 0..g 0, F x) + ((∫ (x : ℝ) in g 0..g n, F x) + ∫ (x : ℝ) in Set.Ioi (g n), F x ∂volume)
    have a : 0 ≤ ∫ r in 0..g 0, F r := by
      rw [intervalIntegral.integral_of_le g0.le]; /-> ⊢ 0 ≤ ∫ (x : ℝ) in Set.Ioc 0 (g 0), F x ∂volume -/ exact setIntegral_nonneg measurableSet_Ioc fun r h => Fo r h.1 (.inl h.2)
    have b : 0 ≤ ∫ r in Set.Ioi (g n), F r := setIntegral_nonneg measurableSet_Ioi fun r h => Fo r ((gn n le_rfl).trans h) (.inr (le_of_lt h))
    linarith
  have A3 : ∀ i ∈ range n, Dd i * (R (g (i + 1)) - R (g i)) ^ 2 + (g (i + 1) - g i) * (Q i - K * th i - |Q i - K * th i| / 99) * R (g i) ^ 2 +
      (g (i + 1) - g i) * ∑ k ∈ range K, (2 * l k * B k i * R (g i) - l k ^ 2 * (e k i ^ 2 + B k i ^ 2 / 1000) / th i) ≤ ∫ r in g i..g (i + 1), F r := by
    intro i hi; rw [mem_range] at hi
    --> i : ℕ;  hi : i < n
    obtain ⟨t0, d0⟩ := pos i hi
    --> t0 : 0 < th i;  d0 : 0 < Dd i
    have h0 := sub_pos.2 (gm i hi)
    --> h0 : 0 < g (i + 1) - g i
    set S := ∑ k ∈ range K, (2 * l k * B k i * R (g i) - l k ^ 2 * (e k i ^ 2 + B k i ^ 2 / 1000) / th i)
    --> ⊢ … + (g (i + 1) - g i) * S ≤ ∫ (r : ℝ) in g i..g (i + 1), F r
    have := intervalIntegral.integral_mono_on (μ := volume) (f := fun r => P i * deriv R r ^ 2 + ((Q i - K * th i - |Q i - K * th i| / 99) * R (g i) ^ 2 + S -
      (100 * |Q i - K * th i| + K * 1000 * th i) * ((g (i + 1) - g i) * ∫ x in g i..g (i + 1), deriv R x ^ 2))) (gm i hi).le (Continuous.intervalIntegrable (by fun_prop) _ _) iF.intervalIntegrable fun r hr => by
        --> r : ℝ;  hr : r ∈ Set.Icc (g i) (g (i + 1))
        --> ⊢ P i * deriv R r ^ 2 + (… * R (g i) ^ 2 + S - (100 * |Q i - ↑K * th i| + ↑K * 1000 * th i) * ((g (i + 1) - g i) * ∫ (x : ℝ) in g i..g (i + 1), deriv R x ^ 2)) ≤ F r
        obtain ⟨a1, a2, a3⟩ := cell i hi r hr
        --> a1 : P i ≤ p r;  a2 : Q i ≤ q r;  a3 : ∀ k < K, |b k r - B k i| ≤ e k i
        have s1 := mul_le_mul_of_nonneg_left (cell_sq hR (gm i hi) hr) (by positivity : 0 ≤ 100 * |Q i - K * th i| + K * 1000 * th i)
        --> s1 : (100 * |Q i - ↑K * th i| + ↑K * 1000 * th i) * (R r - R (g i)) ^ 2 ≤ (100 * |Q i - ↑K * th i| + ↑K * 1000 * th i) * ((g (i + 1) - g i) * ∫ (x : ℝ) in g i..g (i + 1), deriv R x ^ 2)
        have s2 : S - ∑ k ∈ range K, (th i * R r ^ 2 + 1000 * th i * (R r - R (g i)) ^ 2) ≤ ∑ k ∈ range K, (2 * l k * (b k r * R r) + l k ^ 2 * 1e-12 * (1 + r ^ 2)⁻¹) := by
          rw [← sum_sub_distrib]; refine sum_le_sum fun k hk => ?_
          --> k : ℕ;  hk : k ∈ range K
          --> ⊢ 2 * l k * B k i * R (g i) - l k ^ 2 * (e k i ^ 2 + B k i ^ 2 / 1000) / th i - … ≤ 2 * l k * (b k r * R r) + l k ^ 2 * 1e-12 * (1 + r ^ 2)⁻¹
          have y1 := young1 t0 (l k * (b k r - B k i)) (R r)
          --> y1 : -(2 * (l k * (b k r - B k i)) * R r) ≤ (l k * (b k r - B k i)) ^ 2 / th i + th i * R r ^ 2
          have y2 := young1 (by positivity : 0 < 1000 * th i) (l k * B k i) (R r - R (g i))
          --> y2 : -(2 * (l k * B k i) * (R r - R (g i))) ≤ (l k * B k i) ^ 2 / (1000 * th i) + 1000 * th i * (R r - R (g i)) ^ 2
          have y3 : (l k * (b k r - B k i)) ^ 2 / th i ≤ l k ^ 2 * e k i ^ 2 / th i := by
            rw [mul_pow, ← sq_abs (_ - _)]; gcongr; /-> ⊢ |b k r - B k i| ≤ e k i -/ exact a3 k (mem_range.1 hk)
          have y4 : 0 ≤ l k ^ 2 * 1e-12 * (1 + r ^ 2)⁻¹ := by positivity
          linear_combination y1 + y2 + y3 + y4
        simp only [sum_const, card_range, nsmul_eq_mul] at s2
        --> s2 : S - ↑K * … ≤ …
        have s3 (z x y : ℝ) : (z - |z| / 99) * x ^ 2 - 100 * |z| * (y - x) ^ 2 ≤ z * y ^ 2 := by
          rcases abs_cases z with ⟨h, k⟩ | ⟨h, k⟩ <;> rw [h]
          --> h : |z| = z;  k : 0 ≤ z  ⊢ (z - z / 99) * x ^ 2 - 100 * z * (y - x) ^ 2 ≤ z * y ^ 2
          · linarith [mul_nonneg k (sq_nonneg (x + 99 * (y - x))), mul_nonneg k (sq_nonneg (y - x))]
          --> h : |z| = -z;  k : z < 0  ⊢ (z - -z / 99) * x ^ 2 - 100 * -z * (y - x) ^ 2 ≤ z * y ^ 2
          · linarith [mul_nonneg (neg_nonneg.2 k.le) (sq_nonneg (x - 99 * (y - x)))]
        simp only [F]
        --> ⊢ … ≤ p r * deriv R r ^ 2 + q r * R r ^ 2 + ∑ k ∈ range K, (2 * l k * (b k r * R r) + l k ^ 2 * 1e-12 * (1 + r ^ 2)⁻¹)
        linarith [s3 (Q i - K * th i) (R (g i)) (R r), mul_le_mul_of_nonneg_right a1 (sq_nonneg (deriv R r)), mul_le_mul_of_nonneg_right a2 (sq_nonneg (R r))]
    --> this : ∫ (u : ℝ) in g i..g (i + 1), P i * deriv R u ^ 2 + ((Q i - ↑K * th i - |Q i - ↑K * th i| / 99) * R (g i) ^ 2 + S - (100 * |Q i - ↑K * th i| + ↑K * 1000 * th i) * ((g (i + 1) - g i) * ∫ (x : ℝ) in g i..g (i + 1), deriv R x ^ 2)) ≤ ∫ (u : ℝ) in g i..g (i + 1), F u
    rw [intervalIntegral.integral_add (Continuous.intervalIntegrable (by fun_prop) _ _) intervalIntegrable_const, intervalIntegral.integral_const_mul, intervalIntegral.integral_const, smul_eq_mul] at this
    --> this : (P i * …) + (g (i + 1) - g i) * ((Q i - ↑K * th i - |Q i - ↑K * th i| / 99) * R (g i) ^ 2 + S - (100 * |Q i - ↑K * th i| + ↑K * 1000 * th i) * ((g (i + 1) - g i) * ∫ (x : ℝ) in g i..g (i + 1), deriv R x ^ 2)) ≤ ∫ (u : ℝ) in g i..g (i + 1), F u
    have s := mul_le_mul_of_nonneg_left (cell_sq hR (gm i hi) ⟨(gm i hi).le, le_rfl⟩) d0.le
    --> s : Dd i * (R (g (i + 1)) - R (g i)) ^ 2 ≤ Dd i * ((g (i + 1) - g i) * ∫ (x : ℝ) in g i..g (i + 1), deriv R x ^ 2)
    have de : Dd i * (g (i + 1) - g i) = P i - (100 * |Q i - K * th i| + K * 1000 * th i) * (g (i + 1) - g i) ^ 2 := by simp only [Dd]; /-> ⊢ (P i / (g (i + 1) - g i) - … * (g (i + 1) - g i)) * (g (i + 1) - g i) = P i - (100 * |Q i - ↑K * th i| + ↑K * 1000 * th i) * (g (i + 1) - g i) ^ 2 -/ field_simp
    rw [← mul_assoc, de] at s
    --> s : … ≤ (P i - (100 * |Q i - ↑K * th i| + ↑K * 1000 * th i) * (g (i + 1) - g i) ^ 2) * …
    linarith
  have A4 := sum_le_sum A3
  --> A4 : ∑ i ∈ range n, (Dd i * (R (g (i + 1)) - R (g i)) ^ 2 + (g (i + 1) - g i) * (Q i - ↑K * th i - |Q i - ↑K * th i| / 99) * R (g i) ^ 2 + (g (i + 1) - g i) * ∑ k ∈ range K, (2 * l k * B k i * R (g i) - l k ^ 2 * (e k i ^ 2 + B k i ^ 2 / 1000) / th i)) ≤ ∑ i ∈ range n, ∫ (r : ℝ) in g i..g (i + 1), F r
  have e1 : ∑ i ∈ range n, (g (i + 1) - g i) * ∑ k ∈ range K, (2 * l k * B k i * R (g i) - l k ^ 2 * (e k i ^ 2 + B k i ^ 2 / 1000) / th i) =
      ∑ k ∈ range K, l k ^ 2 * Er k + ∑ k ∈ range K, l k ^ 2 * 1e-11 := by
    simp only [mul_sum]; rw [sum_comm, ← sum_add_distrib]; refine sum_congr rfl fun k _ => ?_
    --> k : ℕ;  x✝ : k ∈ range K
    --> ⊢ ∑ x ∈ range n, (g (x + 1) - g x) * (2 * l k * B k x * R (g x) - l k ^ 2 * (e k x ^ 2 + B k x ^ 2 / 1000) / th x) = l k ^ 2 * Er k + l k ^ 2 * 1e-11
    trans 2 * l k * ∑ i ∈ range n, (g (i + 1) - g i) * B k i * R (g i) - l k ^ 2 * (Er k - 1e-11)
    --> ⊢ … = 2 * l k * ∑ i ∈ range n, (g (i + 1) - g i) * B k i * R (g i) - l k ^ 2 * (Er k - 1e-11)
    · simp only [Er, add_sub_cancel_left, mul_sum, ← sum_sub_distrib]; /-> ⊢ … = ∑ x ∈ range n, (2 * l k * ((g (x + 1) - g x) * B k x * R (g x)) - l k ^ 2 * ((g (x + 1) - g x) * (e k x ^ 2 + B k x ^ 2 / 1000) / th x)) -/ exact sum_congr rfl fun i _ => by ring
    --> ⊢ 2 * l k * ∑ i ∈ range n, (g (i + 1) - g i) * B k i * R (g i) - l k ^ 2 * (Er k - 1e-11) = l k ^ 2 * Er k + l k ^ 2 * 1e-11
    · rw [hl]; /-> ⊢ 2 * l k * (l k * Er k) - l k ^ 2 * (Er k - 1e-11) = l k ^ 2 * Er k + l k ^ 2 * 1e-11 -/ ring
  rw [sum_add_distrib, e1] at A4
  --> A4 : ∑ x ∈ range n, (Dd x * (R (g (x + 1)) - R (g x)) ^ 2 + (g (x + 1) - g x) * (Q x - ↑K * th x - |Q x - ↑K * th x| / 99) * R (g x) ^ 2) + (∑ k ∈ range K, l k ^ 2 * Er k + ∑ k ∈ range K, l k ^ 2 * 1e-11) ≤ …
  have ps := quad_nonneg ps fun i => R (g i)
  --> ps : 0 ≤ quad (n + 1) (fun i j => …) fun i => R (g i)
  rw [quad_add, quad_add, quad_diagonal, sum_range_succ'] at ps
  --> ps : 0 ≤ (quad (n + 1) (fun i j => if i < n then … else 0) fun i => R (g i)) + (∑ k ∈ range n, (if k + 1 = 0 then 0 else Dd (k + 1 - 1)) * R (g (k + 1)) ^ 2 + (if 0 = 0 then 0 else Dd (0 - 1)) * R (g 0) ^ 2) + quad (n + 1) (fun i j => …) fun i => R (g i)
  have cut (f : ℕ → ℝ) : ∑ i ∈ range (n + 1), (if i < n then f i else 0) = ∑ i ∈ range n, f i := by
    rw [sum_range_succ, if_neg (lt_irrefl _), add_zero]; /-> ⊢ (∑ x ∈ range n, if x < n then f x else 0) = ∑ i ∈ range n, f i -/ exact sum_congr rfl fun i h => if_pos (mem_range.1 h)
  have e2 : quad (n + 1) (fun i j => if i < n ∧ j < n then (g (i + 1) - g i) * (g (j + 1) - g j) * ∑ k ∈ range K, B k i * B k j / Er k else 0) (fun i => R (g i)) = ∑ k ∈ range K, l k ^ 2 * Er k := by
    simp only [quad, ite_and, mul_ite, ite_mul, mul_zero, zero_mul, sum_ite_irrel, sum_const_zero, cut]
    --> ⊢ ∑ i ∈ range n, ∑ i_1 ∈ range n, R (g i) * ((g (i + 1) - g i) * (g (i_1 + 1) - g i_1) * ∑ k ∈ range K, B k i * B k i_1 / Er k) * R (g i_1) = ∑ k ∈ range K, l k ^ 2 * Er k
    trans ∑ k ∈ range K, (l k * Er k) * (l k * Er k) / Er k
    --> ⊢ … = ∑ k ∈ range K, l k * Er k * (l k * Er k) / Er k
    · simp only [← hl, sum_mul_sum]; simp only [mul_sum, sum_mul, sum_div]
      --> ⊢ ∑ x ∈ range n, ∑ x_1 ∈ range n, ∑ i ∈ range K, R (g x) * ((g (x + 1) - g x) * (g (x_1 + 1) - g x_1) * (B i x * B i x_1 / Er i)) * R (g x_1) = ∑ x ∈ range K, ∑ x_1 ∈ range n, ∑ i ∈ range n, (g (x_1 + 1) - g x_1) * B x x_1 * R (g x_1) * ((g (i + 1) - g i) * B x i * R (g i)) / Er x
      rw [sum_comm (s := range K)]; refine sum_congr rfl fun i _ => ?_
      --> i : ℕ;  x✝ : i ∈ range n
      --> ⊢ ∑ x ∈ range n, ∑ i_1 ∈ range K, R (g i) * ((g (i + 1) - g i) * (g (x + 1) - g x) * (B i_1 i * B i_1 x / Er i_1)) * R (g x) = ∑ x ∈ range K, ∑ i_1 ∈ range n, (g (i + 1) - g i) * B x i * R (g i) * ((g (i_1 + 1) - g i_1) * B x i_1 * R (g i_1)) / Er x
      rw [sum_comm]; /-> ⊢ ∑ y ∈ range K, ∑ x ∈ range n, R (g i) * (… * (B y i * B y x / Er y)) * R (g x) = … -/ exact sum_congr rfl fun _ _ => sum_congr rfl fun _ _ => by ring
    --> ⊢ ∑ k ∈ range K, l k * Er k * (l k * Er k) / Er k = ∑ k ∈ range K, l k ^ 2 * Er k
    · exact sum_congr rfl fun k _ => by have := Ep k; /-> k : ℕ;  x✝ : k ∈ range K;  this : 0 < Er k  ⊢ l k * Er k * (l k * Er k) / Er k = l k ^ 2 * Er k -/ field_simp
  have e3 (a b : ℕ → ℝ) : quad (n + 1) (fun i j => if i < n then (if j = i then a i else if j = i + 1 then b i else 0) else 0) (fun i => R (g i)) =
      ∑ i ∈ range n, (a i * R (g i) ^ 2 + b i * R (g i) * R (g (i + 1))) := by
    rw [← cut]; refine sum_congr rfl fun i _ => ?_
    --> i : ℕ;  x✝ : i ∈ range (n + 1)
    --> ⊢ ∑ j ∈ range (n + 1), (fun i => R (g i)) i * … i j * (fun i => R (g i)) j = if i < n then a i * R (g i) ^ 2 + b i * R (g i) * R (g (i + 1)) else 0
    by_cases h : i < n
    --> h : i < n
    · rw [sum_eq_add_of_mem i (i + 1) (by simp; omega) (by simp; omega) (by omega) (by simp +contextual)]
      --> ⊢ (fun i => R (g i)) i * … i i * (fun i => R (g i)) i + (fun i => R (g i)) i * (fun i j => if i < n then if j = i then a i else if j = i + 1 then b i else 0 else 0) i (i + 1) * (fun i => R (g i)) (i + 1) = …
      simp [h]; /-> ⊢ R (g i) * a i * R (g i) + R (g i) * b i * R (g (i + 1)) = a i * R (g i) ^ 2 + b i * R (g i) * R (g (i + 1)) -/ ring
    --> h : ¬i < n
    · simp [h]
  rw [e2, e3] at ps
  --> ps : 0 ≤ ∑ i ∈ range n, ((Dd i + …) * R (g i) ^ 2 + -2 * Dd i * R (g i) * R (g (i + 1))) + … + ∑ k ∈ range K, l k ^ 2 * Er k
  simp only [Nat.add_one_ne_zero, if_false, if_true, zero_mul, add_zero, Nat.add_sub_cancel] at ps
  --> ps : 0 ≤ … + ∑ x ∈ range n, Dd x * R (g (x + 1)) ^ 2 + ∑ k ∈ range K, l k ^ 2 * Er k
  rw [← sum_add_distrib, sum_congr rfl (g := fun i => Dd i * (R (g (i + 1)) - R (g i)) ^ 2 + (g (i + 1) - g i) * (Q i - K * th i - |Q i - K * th i| / 99) * R (g i) ^ 2) fun i _ => by ring] at ps
  --> ps : 0 ≤ ∑ i ∈ range n, (Dd i * (R (g (i + 1)) - R (g i)) ^ 2 + … * R (g i) ^ 2) + ∑ k ∈ range K, l k ^ 2 * Er k
  linarith
end HF
end
end

-- Module Neutral
section
noncomputable section
namespace HF
open QM Finset Real Filter Topology

def WW (a r : ℝ) : ℝ := 8 * a / (a + r ^ 2) ^ 2
theorem WW_int {a : ℝ} (ha : 0 < a) : Integrable fun r => r ^ 2 * WW a r := by
  refine (integrable_inv_one_add_sq.const_mul (8 * (a + 1))).mono' (by unfold WW; exact Continuous.aestronglyMeasurable (by fun_prop (disch := intros; positivity))) (.of_forall fun r => ?_)
  --> r : ℝ  ⊢ ‖r ^ 2 * WW a r‖ ≤ 8 * (a + 1) * (1 + r ^ 2)⁻¹
  rw [WW, norm_of_nonneg (by positivity), ← sub_nonneg]
  --> ⊢ 0 ≤ 8 * (a + 1) * (1 + r ^ 2)⁻¹ - r ^ 2 * (8 * a / (a + r ^ 2) ^ 2)
  convert (by positivity : 0 ≤ 8 * (a ^ 3 + a ^ 2 + 2 * a ^ 2 * r ^ 2 + a * r ^ 2 + r ^ 4) / ((a + r ^ 2) ^ 2 * (1 + r ^ 2))) using 1
  --> ⊢ … = 8 * (a ^ 3 + a ^ 2 + 2 * a ^ 2 * r ^ 2 + a * r ^ 2 + r ^ 4) / ((a + r ^ 2) ^ 2 * (1 + r ^ 2))
  all_goals first | rfl | (field_simp; ring)
theorem test_int' {R F : ℝ → ℝ} (h : Test R) (c : Continuous F) (z : ∀ r, R r = 0 → deriv R r = 0 → F r = 0) : Integrable F := …  -- left out, as it's much like another proof
theorem hp1 {a : ℝ} (ha : 0 < a) {R : ℝ → ℝ} (hR : Test R) : ∃ β : ℝ,
    β ^ 2 * (∫ r in Set.Ioi 0, r ^ 2 * WW a r) - 2 * β * (∫ r in Set.Ioi 0, r ^ 2 * (WW a r * R r)) ≤ radialEnergy (fun _ => 2) (fun r => -WW a r) 0 R := by
  obtain ⟨b, b0, hb⟩ : ∃ b, 0 < b ∧ a = b ^ 2 / 3 := ⟨√(3 * a), by positivity, by rw [sq_sqrt (by positivity)]; /-> ⊢ a = 3 * a / 3 -/ ring⟩
  use R b
  --> ⊢ (R b ^ 2 * …) - 2 * R b * … ≤ …
  have c := hR.1.continuous; have d := hR.1.continuous_deriv (by simp)
  --> c : Continuous R;  d : Continuous (deriv R)
  have cW : Continuous (WW a) := by unfold WW; /-> ⊢ Continuous fun r => 8 * a / (a + r ^ 2) ^ 2 -/ fun_prop (disch := intros; /-> ⊢ (a + x✝ ^ 2) ^ 2 ≠ 0 -/ positivity)
  have i1 : Integrable fun r => 2 * ((r ^ 2 * deriv R r ^ 2 + (0:ℕ) * ((0:ℕ) + 1) * R r ^ 2) / 2) + r ^ 2 * -WW a r * R r ^ 2 := test_int' hR (by fun_prop) (by simp +contextual)
  have i2 : Integrable fun r => r ^ 2 * (WW a r * R r) := test_int' hR (by fun_prop) (by simp +contextual)
  have i3 := ((WW_int ha).const_mul (R b ^ 2)).sub' (i2.const_mul (2 * R b))
  --> i3 : Integrable (fun a_1 => R b ^ 2 * (a_1 ^ 2 * WW a a_1) - 2 * R b * (a_1 ^ 2 * (WW a a_1 * R a_1))) volume
  rw [← sub_nonneg, radialEnergy, ← integral_const_mul, ← integral_const_mul, ← integral_sub ((WW_int ha).const_mul _).restrict (i2.const_mul _).restrict, ← integral_sub i1.restrict i3.restrict]
  --> ⊢ 0 ≤ ∫ (a_1 : ℝ) in Set.Ioi 0, 2 * ((a_1 ^ 2 * deriv R a_1 ^ 2 + ↑0 * (↑0 + 1) * R a_1 ^ 2) / 2) + a_1 ^ 2 * -WW a a_1 * R a_1 ^ 2 - (R b ^ 2 * (a_1 ^ 2 * WW a a_1) - 2 * R b * (a_1 ^ 2 * (WW a a_1 * R a_1)))
  refine ge_of_tendsto (intervalIntegral_tendsto_integral_Ioi 0 (i1.sub' i3).restrict tendsto_id) ?_
  --> ⊢ ∀ᶠ (c : ℝ) in atTop, 0 ≤ ∫ (x : ℝ) in 0..id c, 2 * ((x ^ 2 * deriv R x ^ 2 + ↑0 * (↑0 + 1) * R x ^ 2) / 2) + x ^ 2 * -WW a x * R x ^ 2 - (R b ^ 2 * (x ^ 2 * WW a x) - 2 * R b * (x ^ 2 * (WW a x * R x)))
  filter_upwards [eventually_gt_atTop b] with T hT
  --> T : ℝ;  hT : b < T  ⊢ 0 ≤ ∫ (x : ℝ) in 0..id T, …
  let G (r) := 8 * a * r ^ 3 / ((r + b) * (a + r ^ 2)) * ((R r - R b) ^ 2 / (r - b))
  have cG : ContinuousOn G (Set.Ici 0) := by
    refine ContinuousOn.mul (ContinuousOn.div (by fun_prop) (by fun_prop) fun r (h : 0 ≤ r) => by positivity) (Continuous.continuousOn ?_)
    --> ⊢ Continuous fun r => (R r - R b) ^ 2 / (r - b)
    have : Continuous (dslope R b) := continuousOn_univ.1 ((continuousOn_dslope univ_mem).2 ⟨c.continuousOn, hR.differentiable b⟩)
    refine ((c.sub (continuous_const (y := R b))).mul this).congr fun r => ?_
    --> r : ℝ  ⊢ ((R - fun x => R b) * dslope R b) r = (R r - R b) ^ 2 / (r - b)
    by_cases h : r = b
    --> h : r = b
    · simp [h]
    --> h : ¬r = b
    · simp [dslope_of_ne _ h, slope_def_field]; /-> ⊢ (R r - R b) * ((R r - R b) / (r - b)) = (R r - R b) ^ 2 / (r - b) -/ ring
  have key (x y) (x0 : 0 ≤ x) (xy : x ≤ y) (h : y ≤ b ∨ b ≤ x) := intervalIntegral.sub_le_integral_of_hasDeriv_right_of_le (g' := deriv G) xy (cG.mono fun r h => x0.trans h.1) (φint := (i1.sub' i3).restrict)
  have dG (r) (r0 : 0 < r) (h : r ≠ b) : HasDerivAt G (r ^ 2 * deriv R r ^ 2 - r ^ 2 * WW a r * (R r - R b) ^ 2 - r ^ 2 * (deriv R r - 8 * a * r / ((r + b) * (a + r ^ 2)) * (R r - R b) / (r - b)) ^ 2) r := by
    have := sub_ne_zero.2 h
    --> this : r - b ≠ 0
    refine ((((hasDerivAt_pow 3 r).const_mul (8 * a)).fun_div (((hasDerivAt_id' r).add_const b).fun_mul ((hasDerivAt_pow 2 r).const_add a)) (by positivity)).fun_mul
      ((((hR.differentiable r).hasDerivAt.sub_const (R b)).fun_pow 2).fun_div ((hasDerivAt_id' r).sub_const b) this)).congr_deriv ?_
    --> ⊢ (8 * a * (↑3 * r ^ (3 - 1)) * ((r + b) * (a + r ^ 2)) - 8 * a * r ^ 3 * (1 * (a + r ^ 2) + (r + b) * (↑2 * r ^ (2 - 1)))) / ((r + b) * (a + r ^ 2)) ^ 2 * ((R r - R b) ^ 2 / (r - b)) + 8 * a * r ^ 3 / ((r + b) * (a + r ^ 2)) * ((↑2 * (R r - R b) ^ (2 - 1) * deriv R r * (r - b) - (R r - R b) ^ 2 * 1) / (r - b) ^ 2) = … - …
    simp only [WW, hb]; norm_num; field_simp; /-> ⊢ 8 * b ^ 2 * (R r - R b) * ((3 * (r + b) * (b ^ 2 + 3 * r ^ 2) - r * (b ^ 2 + 3 * r ^ 2 + 3 * r * (r + b) * 2)) * (R r - R b) * (r - b) + r * (r + b) * (b ^ 2 + 3 * r ^ 2) * (2 * (r - b) * deriv R r - (R r - R b))) = (r + b) ^ 2 * (r - b) ^ 2 * ((b ^ 2 + 3 * r ^ 2) ^ 2 * deriv R r ^ 2 - 8 * b ^ 2 * 3 * (R r - R b) ^ 2) - ((r + b) * (b ^ 2 + 3 * r ^ 2) * (r - b) * deriv R r - 8 * b ^ 2 * r * (R r - R b)) ^ 2 -/ ring
  have k2 (x y x0 xy h) := key x y x0 xy h
    (fun r hr => (dG r (x0.trans_lt hr.1) (by rintro rfl; rcases h with h | h <;> linarith [hr.1, hr.2])).differentiableAt.hasDerivAt.hasDerivWithinAt)
    (fun r hr => by
      --> x y : ℝ;  x0 : 0 ≤ x;  xy : x ≤ y;  h : y ≤ b ∨ b ≤ x;  r : ℝ;  hr : r ∈ Set.Ioo x y
      --> ⊢ deriv G r ≤ 2 * ((r ^ 2 * deriv R r ^ 2 + ↑0 * (↑0 + 1) * R r ^ 2) / 2) + r ^ 2 * -WW a r * R r ^ 2 - (R b ^ 2 * (r ^ 2 * WW a r) - 2 * R b * (r ^ 2 * (WW a r * R r)))
      rw [(dG r (x0.trans_lt hr.1) (by rintro rfl; rcases h with h | h <;> linarith [hr.1, hr.2])).deriv]
      --> ⊢ r ^ 2 * deriv R r ^ 2 - r ^ 2 * WW a r * (R r - R b) ^ 2 - r ^ 2 * (deriv R r - 8 * a * r / ((r + b) * (a + r ^ 2)) * (R r - R b) / (r - b)) ^ 2 ≤ …
      refine (sub_le_self _ (by positivity)).trans (le_of_eq (by push_cast; /-> ⊢ … = 2 * ((r ^ 2 * deriv R r ^ 2 + 0 * (0 + 1) * R r ^ 2) / 2) + r ^ 2 * -WW a r * R r ^ 2 - … -/ ring)))
  --> k2 : ∀ (x y : ℝ), 0 ≤ x → x ≤ y → y ≤ b ∨ b ≤ x → G y - G x ≤ ∫ (y : ℝ) in x..y, 2 * ((y ^ 2 * deriv R y ^ 2 + ↑0 * (↑0 + 1) * R y ^ 2) / 2) + y ^ 2 * -WW a y * R y ^ 2 - (R b ^ 2 * (y ^ 2 * WW a y) - 2 * R b * (y ^ 2 * (WW a y * R y)))
  have := add_le_add (k2 0 b le_rfl b0.le (.inl le_rfl)) (k2 b T b0.le hT.le (.inr le_rfl))
  --> this : G b - G 0 + (G T - G b) ≤ (∫ (y : ℝ) in 0..b, 2 * ((y ^ 2 * deriv R y ^ 2 + ↑0 * (↑0 + 1) * R y ^ 2) / 2) + y ^ 2 * -WW a y * R y ^ 2 - (R b ^ 2 * (y ^ 2 * WW a y) - 2 * R b * (y ^ 2 * (WW a y * R y)))) + ∫ (y : ℝ) in b..T, 2 * ((y ^ 2 * deriv R y ^ 2 + ↑0 * (↑0 + 1) * R y ^ 2) / 2) + y ^ 2 * -WW a y * R y ^ 2 - (R b ^ 2 * (y ^ 2 * WW a y) - 2 * R b * (y ^ 2 * (WW a y * R y)))
  rw [intervalIntegral.integral_add_adjacent_intervals (i1.sub' i3).intervalIntegrable (i1.sub' i3).intervalIntegrable] at this
  --> this : G b - G 0 + (G T - G b) ≤ ∫ (x : ℝ) in 0..T, 2 * ((x ^ 2 * deriv R x ^ 2 + ↑0 * (↑0 + 1) * R x ^ 2) / 2) + x ^ 2 * -WW a x * R x ^ 2 - (R b ^ 2 * (x ^ 2 * WW a x) - 2 * R b * (x ^ 2 * (WW a x * R x)))
  refine le_trans ?_ this
  --> ⊢ 0 ≤ G b - G 0 + (G T - G b)
  have := sub_pos.2 hT; have := b0.trans hT
  --> this✝ : 0 < T - b;  this : 0 < T
  simp [G]; /-> ⊢ 0 ≤ 8 * a * T ^ 3 / ((T + b) * (a + T ^ 2)) * ((R T - R b) ^ 2 / (T - b)) -/ positivity

theorem neutral_le {a : ℝ} (ha : 0 < a) (c : Space) (σ : TF) (h0 : ∫ x, σ x = 0) :
    cd σ σ ≤ ∫ x, π / 2 * (a + ‖x - c‖ ^ 2) ^ 2 / a * σ x ^ 2 := by
  refine cd_le_sup fun v hv => ?_
  --> v : TF;  hv : Test ↑v
  --> ⊢ 2 * (ip σ) v - (kin v) v / (4 * π) ≤ ∫ (x : Space), π / 2 * (a + ‖x - c‖ ^ 2) ^ 2 / a * ↑σ x ^ 2
  have cW : Continuous (WW a) := by unfold WW; fun_prop (disch := intros; positivity)
  have pw := sum_radialEnergy_le (w := fun _ => 2) (v := fun r => -WW a r) c 1 hv (by simp) continuous_const.locallyIntegrable
    (Continuous.locallyIntegrable (by fun_prop)) measurable_const cW.neg.measurable (fun R _ => integral_nonneg fun r => by
      --> R : ℝ → ℝ;  x✝ : Test R;  r : ℝ
      --> ⊢ 0 r ≤ (fun x => 2) r * ((r ^ 2 * deriv R r ^ 2 + ↑1 * (↑1 + 1) * R r ^ 2) / 2) + r ^ 2 * (fun r => -WW a r) r * R r ^ 2
      have : r ^ 2 * WW a r ≤ 2 := by rw [WW, ← mul_div_assoc, div_le_iff₀ (by positivity)]; /-> ⊢ r ^ 2 * (8 * a) ≤ 2 * (a + r ^ 2) ^ 2 -/ nlinarith [sq_nonneg (a - r ^ 2)]
      simp only [Pi.zero_apply, Nat.cast_one]
      --> ⊢ 0 ≤ 2 * ((r ^ 2 * deriv R r ^ 2 + 1 * (1 + 1) * R r ^ 2) / 2) + r ^ 2 * -WW a r * R r ^ 2
      linarith [mul_le_mul_of_nonneg_right this (sq_nonneg (R r)), sq_nonneg (r * deriv R r)])
  --> pw : ∑ l ∈ range 1, ∑ m ∈ Icc (-↑l) ↑l, radialEnergy (fun x => 2) (fun r => -WW a r) l (partialWave c l m ↑v) ≤ ∫ (x : Space), 2 * (gradSq (↑v) x / 2) + -WW a ‖x - c‖ * ↑v x ^ 2
  simp only [sum_range_one, Nat.cast_zero, neg_zero, Icc_self, sum_singleton] at pw
  --> pw : radialEnergy (fun x => 2) (fun r => -WW a r) 0 (partialWave c 0 0 ↑v) ≤ …
  obtain ⟨β, hβ⟩ := hp1 ha (test_partialWave hv c 0 0)
  --> β : ℝ
  --> hβ : (β ^ 2 * ∫ (r : ℝ) in Set.Ioi 0, r ^ 2 * WW a r) - 2 * β * ∫ (r : ℝ) in Set.Ioi 0, r ^ 2 * (WW a r * partialWave c 0 0 (↑v) r) ≤ radialEnergy (fun x => 2) (fun r => -WW a r) 0 (partialWave c 0 0 ↑v)
  obtain ⟨y, hy, y2⟩ : ∃ y, (∀ x, solidHarmonic 0 0 x = y) ∧ y ^ 2 * (4 * π) = 1 :=
    ⟨√(1 / (4 * π)), fun x => by simp [solidHarmonic, legendreFactor], by rw [sq_sqrt (by positivity)]; /-> ⊢ 1 / (4 * π) * (4 * π) = 1 -/ field_simp⟩
  have tr := Transforms.radial c (WW a) cW.measurable
  --> tr : Transforms (fun x => WW a ‖x - c‖) (Set.Ioi 0) fun r => 4 * π * r ^ 2 * WW a r
  have iW : Integrable fun x => WW a ‖x - c‖ := tr.integrable.2 (by simpa only [mul_assoc] using ((WW_int ha).const_mul (4 * π)).integrableOn)
  have wW := Weight.of_integrable iW
  --> wW : Weight fun x => WW a ‖x - c‖
  have j1 : Integrable fun x => WW a ‖x - c‖ * v x := (wW.mul_rapid v.rapid).integrable
  have j2 := intW wW v.rapid v.rapid
  --> j2 : Integrable (fun x => WW a ‖x - c‖ * (↑v x * ↑v x)) volume
  have j3 : Integrable (gradSq v) := by have := hv.trial; generalize v.fn = u at this; /-> u : Space → ℝ;  this : Trial u  ⊢ Integrable (gradSq u) volume -/ fun_prop
  have e1 := integral_timesHarmonic_mul (R := WW a) (l := 0) (m := 0) (f := v) c (by simpa only [timesHarmonic, hy, mul_right_comm _ y] using j1.mul_const y)
  --> e1 : ∫ (x : Space), timesHarmonic (WW a) 0 0 (x - c) * ↑v x = ∫ (r : ℝ) in Set.Ioi 0, r ^ 2 * (WW a r * partialWave c 0 0 (↑v) r)
  simp only [timesHarmonic, hy, mul_right_comm _ y, integral_mul_const] at e1
  --> e1 : (∫ (a_1 : Space), WW a ‖a_1 - c‖ * ↑v a_1) * y = …
  have e2 := tr.integral
  --> e2 : ∫ (x : Space), WW a ‖x - c‖ = ∫ (p : ℝ) in Set.Ioi 0, 4 * π * p ^ 2 * WW a p
  simp only [mul_assoc (4 * π), integral_const_mul] at e2
  --> e2 : ∫ (x : Space), WW a ‖x - c‖ = 4 * π * ∫ (a_1 : ℝ) in Set.Ioi 0, a_1 ^ 2 * WW a a_1
  have e3 : ∫ x, 2 * (gradSq v x / 2) + -WW a ‖x - c‖ * v x ^ 2 = kin v v - ∫ x, WW a ‖x - c‖ * (v x * v x) := by
    rw [kin_self, ← integral_sub j3 j2]; congr 1; ext; /-> ⊢ 2 * (gradSq (↑v) x✝ / 2) + -WW a ‖x✝ - c‖ * ↑v x✝ ^ 2 = gradSq (↑v) x✝ - WW a ‖x✝ - c‖ * (↑v x✝ * ↑v x✝) -/ ring
  have j4 : Integrable fun x => σ x := by fun_prop
  have j5 : Integrable fun x => π / 2 * (a + ‖x - c‖ ^ 2) ^ 2 / a * σ x ^ 2 := by fun_prop
  have j6 := intR σ.rapid v.rapid
  --> j6 : Integrable (fun x => ↑σ x * ↑v x) volume
  have : 0 ≤ ∫ x, WW a ‖x - c‖ * (v x * v x) + (-2 * β * y) * (WW a ‖x - c‖ * v x) + (β * y) ^ 2 * WW a ‖x - c‖ + (8 * π * β * y) * σ x +
      (4 * π) * (π / 2 * (a + ‖x - c‖ ^ 2) ^ 2 / a * σ x ^ 2) + (-8 * π) * (σ x * v x) := integral_nonneg fun x =>
    (by unfold WW; positivity : 0 ≤ WW a ‖x - c‖ * (v x - β * y - 4 * π * σ x / WW a ‖x - c‖) ^ 2).trans_eq (by unfold WW; field_simp; /-> x : Space  ⊢ (8 * a * (↑v x - β * y) - (a + ‖x - c‖ ^ 2) ^ 2 * 4 * π * ↑σ x) ^ 2 * 2 = 8 * (8 * a * 2 * (a * (↑v x * (↑v x + -(β * y * 2)) + β ^ 2 * y ^ 2) + (a + ‖x - c‖ ^ 2) ^ 2 * β * y * π * ↑σ x) + (a + ‖x - c‖ ^ 2) ^ 4 * 4 * π ^ 2 * ↑σ x ^ 2 + -(8 * a * (a + ‖x - c‖ ^ 2) ^ 2 * ↑v x * π * ↑σ x * 2)) -/ ring)
  rw [integral_add, integral_add, integral_add, integral_add, integral_add] at this
  --> this : 0 ≤ (((((∫ (a_1 : Space), WW a ‖a_1 - c‖ * (↑v a_1 * ↑v a_1)) + ∫ (a_1 : Space), -2 * β * y * (WW a ‖a_1 - c‖ * ↑v a_1)) + ∫ (a_1 : Space), (β * y) ^ 2 * WW a ‖a_1 - c‖) + ∫ (a : Space), 8 * π * β * y * ↑σ a) + ∫ (a_1 : Space), 4 * π * (π / 2 * (a + ‖a_1 - c‖ ^ 2) ^ 2 / a * ↑σ a_1 ^ 2)) + ∫ (a : Space), -8 * π * (↑σ a * ↑v a)
  · simp only [integral_const_mul] at this
    --> this : 0 ≤ ((((… + -2 * β * y * ∫ (a_1 : Space), WW a ‖a_1 - c‖ * ↑v a_1) + (β * y) ^ 2 * ∫ (a_1 : Space), WW a ‖a_1 - c‖) + 8 * π * β * y * ∫ (a : Space), ↑σ a) + 4 * π * ∫ (a_1 : Space), π / 2 * (a + ‖a_1 - c‖ ^ 2) ^ 2 / a * ↑σ a_1 ^ 2) + -8 * π * ∫ (a : Space), ↑σ a * ↑v a
    rw [← ip_def, e2, h0] at this; rw [← e1] at hβ
    --> hβ : … - 2 * β * ((∫ (a_1 : Space), WW a ‖a_1 - c‖ * ↑v a_1) * y) ≤ …
    --> this : 0 ≤ (… + (β * y) ^ 2 * (4 * π * ∫ (a_1 : ℝ) in Set.Ioi 0, a_1 ^ 2 * WW a a_1) + 8 * π * β * y * 0 + …) + -8 * π * (ip σ) v
    refine le_of_mul_le_mul_left ?_ (by positivity : 0 < 4 * π)
    --> ⊢ 4 * π * (2 * (ip σ) v - (kin v) v / (4 * π)) ≤ 4 * π * …
    rw [mul_sub, mul_div_cancel₀ _ (by positivity)]
    --> ⊢ 4 * π * (2 * (ip σ) v) - (kin v) v ≤ 4 * π * ∫ (x : Space), π / 2 * (a + ‖x - c‖ ^ 2) ^ 2 / a * ↑σ x ^ 2
    linear_combination this + hβ + pw + e3 + β ^ 2 * (∫ r in Set.Ioi 0, r ^ 2 * WW a r) * y2
  --> this : 0 ≤ ((((∫ (a_1 : Space), WW a ‖a_1 - c‖ * (↑v a_1 * ↑v a_1) + -2 * β * y * (WW a ‖a_1 - c‖ * ↑v a_1)) + ∫ (a_1 : Space), (β * y) ^ 2 * WW a ‖a_1 - c‖) + ∫ (a : Space), 8 * π * β * y * ↑σ a) + ∫ (a_1 : Space), 4 * π * (π / 2 * (a + ‖a_1 - c‖ ^ 2) ^ 2 / a * ↑σ a_1 ^ 2)) + ∫ (a : Space), -8 * π * (↑σ a * ↑v a)
  --> ⊢ Integrable (fun a_1 => WW a ‖a_1 - c‖ * (↑v a_1 * ↑v a_1)) volume
  all_goals repeat' first | with_reducible assumption | with_reducible apply Integrable.fun_add | with_reducible apply Integrable.const_mul
end HF
end
end

-- Module Crude
def Crude.Facts : Prop :=
  (((0 : ℕ) < (Numerics.«NR»)) ∧ (((0 : ℝ) < (Numerics.«rg» (0 : ℕ))) ∧ (((Numerics.«rg» (0 : ℕ)) ≤ (1 : ℝ)) ∧ (((1 : ℝ) ≤ (Numerics.«rg» (Numerics.«NR»))) ∧ (((0 : ℝ) < (Numerics.«TK»)) ∧ (∀ «i» : ℕ, «i» < (Numerics.«NR») → ((Numerics.«rg» «i») < (Numerics.«rg» («i» + (1 … (the rest restates the numerics in Lean)
section
noncomputable section
namespace HF
open QM Finset Real Numerics Filter Topology

def fr (f : ℕ) (r : ℝ) : ℝ := ∑ s ∈ range NS, fco f s * exp (-sa s * r ^ 2)
def Kr (b : ℕ) (r : ℝ) : ℝ := exp (glw b) * (π / 2 / exp (gla b)) * (exp (gla b) * (r ^ bel b * |fr (20 + b) r|) + r ^ (bel b + 2) * |fr (20 + b) r|) ^ 2
def ur (a : ℕ) (r : ℝ) : ℝ := fr (5 * a) r - ∑ j ∈ range 4, r ^ (j + 1) * |fr (5 * a + (j + 1)) r|
def vr (a : ℕ) (r : ℝ) : ℝ := kap a + ur a r - TK * ∑ b ∈ range (nT 0), if bat b = a ∧ bel b < 2 then Kr b r else 0
def wr (a : ℕ) (r : ℝ) : ℝ := max 0 (wfl a + ∑ k ∈ range NWT, wtm a k r)
@[fun_prop] theorem cont_fr (f) : Continuous (fr f) := by unfold fr; /-> ⊢ Continuous fun r => ∑ s ∈ range NS, fco f s * rexp (-sa s * r ^ 2) -/ fun_prop
@[fun_prop] theorem cont_vr (a) : Continuous (vr a) := by
  have (b : ℕ) : Continuous fun r => if bat b = a ∧ bel b < 2 then Kr b r else 0 := by unfold Kr; /-> ⊢ Continuous fun r => if bat b = a ∧ bel b < 2 then rexp (glw b) * (π / 2 / rexp (gla b)) * (rexp (gla b) * (r ^ bel b * |fr (20 + b) r|) + r ^ (bel b + 2) * |fr (20 + b) r|) ^ 2 else 0 -/ split_ifs <;> fun_prop
  exact .sub (by unfold ur; fun_prop) (continuous_const.mul (continuous_finsetSum _ fun b _ => this b))
@[fun_prop] theorem cont_wr (a) : Continuous (wr a) := by unfold wr wtm; /-> ⊢ Continuous fun r => max 0 (wfl a + ∑ k ∈ range NWT, wal a k * (wkn (k + 1) - max (wkn k) (min (wkn (k + 1)) r))) -/ fun_prop
theorem rapid_fr (f) (c : Space) : Rapid fun x => fr f ‖x - c‖ := by
  convert (lc NS (fco f) fun s => .mk (gto (sa s) c 0) (trial_gto (sa_pos s))).rapid using 2
  --> ⊢ fr f ‖x✝ - c‖ = ↑(lc NS (fco f) fun s => TF.mk (gto (sa s) c 0) ⋯) x✝
  simp [lc_apply, fr, gto]
@[fun_prop] theorem slow_fr (f) (c : Space) : Slow fun x => fr f ‖x - c‖ := (rapid_fr f c).slow
theorem slow_Kr (b) (c : Space) : Slow fun x => Kr b ‖x - c‖ := by
  have (u : Space → ℝ) (h : Slow u) : Slow fun x => exp (glw b) * (π / 2 / exp (gla b)) * (exp (gla b) * (‖x - c‖ ^ bel b * |u x|) + ‖x - c‖ ^ (bel b + 2) * |u x|) ^ 2 := by fun_prop
  exact this _ (slow_fr _ c)
theorem slow_vr (a) (c : Space) : Slow fun x => vr a ‖x - c‖ := by
  have (u v : ℕ → Space → ℝ) (h : ∀ i, Slow (u i)) (k : ∀ i, Slow (v i)) : Slow fun x => kap a + (u (5 * a) x - ∑ j ∈ range 4, ‖x - c‖ ^ (j + 1) * |u (5 * a + (j + 1)) x|) - TK * ∑ b ∈ range (nT 0), v b x := by fun_prop
  refine this (fun f x => fr f ‖x - c‖) (fun b x => if bat b = a ∧ bel b < 2 then Kr b ‖x - c‖ else 0) (slow_fr · c) fun b => ?_
  --> b : ℕ  ⊢ Slow fun x => if bat b = a ∧ bel b < 2 then Kr b ‖x - c‖ else 0
  split_ifs; exact slow_Kr b c; /-> h✝ : ¬(bat b = a ∧ bel b < 2)  ⊢ Slow fun x => 0 -/ fun_prop
theorem slow_wr (a) (c : Space) : Slow fun x => wr a ‖x - c‖ := by unfold wr wtm; /-> ⊢ Slow fun x => max 0 (wfl a + ∑ k ∈ range NWT, wal a k * (wkn (k + 1) - max (wkn k) (min (wkn (k + 1)) ‖x - c‖))) -/ fun_prop
theorem btw (c : ℝ) {a x b : ℝ} (h : x ≤ a) (k : b ≤ x) : min (c * a) (c * b) ≤ c * x ∧ c * x ≤ max (c * a) (c * b) := …  -- left out, as it's much like another proof
theorem wtm_btw (a k) {x r y : ℝ} (h : x ≤ r) (h' : r ≤ y) : min (wtm a k x) (wtm a k y) ≤ wtm a k r ∧ wtm a k r ≤ max (wtm a k x) (wtm a k y) :=
  btw _ (by gcongr) (by gcongr)
def Reg (i : ℕ) (r : ℝ) : Prop := 0 < r ∧ if i < NR then r ∈ Set.Icc (rg i) (rg (i + 1)) else if i = NR then r ≤ rg 0 else rg NR ≤ r

theorem leg_eq {l m : ℕ} (h : m ≤ l) (hl : l < 5) : ∃ c : ℝ, ∀ z s : ℝ, legendreFactor m z (s + z ^ 2) (l - m) =
    c * ∑ k ∈ range 3, if 2 * k + m ≤ l then shc l m k * s ^ k * z ^ (l - m - 2 * k) else 0 := by
  refine ⟨(l + m).factorial / (2 ^ m * m.factorial * (l - m).factorial), fun z s => ?_⟩
  --> z s : ℝ  ⊢ … = ↑(l + m).factorial / (2 ^ m * ↑m.factorial * ↑(l - m).factorial) * …
  interval_cases l <;> interval_cases m <;> norm_num [legendreFactor, sum_range_succ, prod_range_succ, shc, Nat.factorial] <;> ring
variable (F : Shell.Facts) (C : Crude.Facts)
include F in
theorem eta_apply (m b x) : eta m b x = (∑ k ∈ range 3, if 2 * k + m ≤ bel b then shc (bel b) m k * ss x ^ k * (x 2 - RC (bat b)) ^ (bel b - m - 2 * k) else 0) * fr (20 + b) ‖x - cen (bat b)‖ := by
  rw [eta, TF.sum_apply, sum_mul]; refine sum_congr rfl fun k _ => ?_
  --> k : ℕ;  x✝ : k ∈ range 3
  --> ⊢ ↑((sm k) (vec (eco m b k))) x = (if 2 * k + m ≤ bel b then … else 0) * fr (20 + b) ‖x - cen (bat b)‖
  split_ifs with h
  --> h : 2 * k + m ≤ bel b  ⊢ ↑((sm k) (vec (eco m b k))) x = … * fr (20 + b) ‖x - cen (bat b)‖
  · rw [show eco m b k = fun i => if pj i = bel b - m - 2 * k then shc (bel b) m k * rco b (psh i) else 0 from funext fun i => if_congr (by omega) rfl rfl,
      sm_apply, vec_one F _ fun s => shc (bel b) m k * rco b s, fr, mul_sum, mul_sum]
    --> ⊢ (∑ i ∈ range NS, ss x ^ k * if bel b - m - 2 * k < sdg i then shc (bel b) m k * rco b i * ↑(gg i (bel b - m - 2 * k)) x else 0) = ∑ i ∈ range NS, … * (fco (20 + b) i * rexp (-sa i * ‖x - cen (bat b)‖ ^ 2))
    refine sum_congr rfl fun s _ => ?_
    --> s : ℕ;  x✝ : s ∈ range NS
    --> ⊢ (ss x ^ k * if bel b - m - 2 * k < sdg s then shc (bel b) m k * rco b s * ↑(gg s (bel b - m - 2 * k)) x else 0) = … * (fco (20 + b) s * rexp (-sa s * ‖x - cen (bat b)‖ ^ 2))
    rw [fco, if_neg (by omega : ¬20 + b < 20), Nat.add_sub_cancel_left, rco]
    --> ⊢ (ss x ^ k * if bel b - m - 2 * k < sdg s then (shc (bel b) m k * if sat s = bat b ∧ bel b < sdg s then brc b s else 0) * ↑(gg s (bel b - m - 2 * k)) x else 0) = … * ((if sat s = bat b ∧ bel b < sdg s then brc b s else 0) * …)
    by_cases a : sat s = bat b <;> by_cases c : bel b < sdg s <;> simp [a, c, gg_rad]; rw [if_pos (by omega)]; /-> a : sat s = bat b;  c : bel b < sdg s  ⊢ ss x ^ k * (shc (bel b) m k * brc b s * (… * rexp (-(sa s * ‖x - cen (bat b)‖ ^ 2)))) = shc (bel b) m k * ss x ^ k * (x.ofLp 2 - RC (bat b)) ^ (bel b - m - 2 * k) * (brc b s * rexp (-(sa s * ‖x - cen (bat b)‖ ^ 2))) -/ ring
  --> h : ¬2 * k + m ≤ bel b  ⊢ ↑((sm k) (vec (eco m b k))) x = 0 * fr (20 + b) ‖x - cen (bat b)‖
  · rw [show eco m b k = fun _ => 0 from funext fun i => if_neg (by omega), vec_zero]; /-> ⊢ ↑((sm k) 0) x = 0 * fr (20 + b) ‖x - cen (bat b)‖ -/ simp

include C
theorem rg_pos : ∀ i ≤ NR, 0 < rg i := by
  intro i; induction i with
  --> ⊢ 0 ≤ NR → 0 < rg 0
  | zero => exact fun _ => C.1.2.1
  --> i : ℕ;  ih : i ≤ NR → 0 < rg i  ⊢ i + 1 ≤ NR → 0 < rg (i + 1)
  | succ i ih => exact fun h => (ih (by omega)).trans (C.1.2.2.2.2.2 i h)
theorem fr_btw (f) {i r} (hi : i < NR) (h : r ∈ Set.Icc (rg i) (rg (i + 1))) : flo f i ≤ fr f r ∧ fr f r ≤ fhi f i := by
  have p := rg_pos C i hi.le
  --> p : 0 < rg i
  let g (n : ℕ) (x : ℝ) := ∑ s ∈ range NS, fco f s * (-sa s) ^ n * exp (-sa s * x)
  have d (n x) : HasDerivAt (g n) (g (n + 1) x) x := HasDerivAt.fun_sum fun s _ => (((hasDerivAt_id' x).const_mul (-sa s)).exp.const_mul _).congr_deriv (by ring)
  have m : r ^ 2 ∈ Set.Icc (rg i ^ 2) (rg (i + 1) ^ 2) := ⟨pow_le_pow_left₀ p.le h.1 2, pow_le_pow_left₀ (p.le.trans h.1) h.2 2⟩
  have b (x) (hx : x ∈ Set.Icc (rg i ^ 2) (rg (i + 1) ^ 2)) : |g 2 x| ≤ ∑ s ∈ range NS, |fco f s| * sa s ^ 2 * rex s i := by
    refine (abs_sum_le_sum_abs _ _).trans (sum_le_sum fun s _ => ?_)
    --> s : ℕ;  x✝ : s ∈ range NS
    --> ⊢ |fco f s * (-sa s) ^ 2 * rexp (-sa s * x)| ≤ |fco f s| * sa s ^ 2 * rex s i
    have := sa_pos s; have := hx.1
    --> this✝ : 0 < sa s;  this : rg i ^ 2 ≤ x
    rw [abs_mul, abs_mul, abs_sq, neg_sq, abs_exp, rex, neg_mul, neg_mul]; /-> ⊢ |fco f s| * sa s ^ 2 * rexp (-(sa s * x)) ≤ |fco f s| * sa s ^ 2 * rexp (-(sa s * rg i ^ 2)) -/ gcongr
  have k (c : ℝ) (hc : |c| = 1) := min_ends_sub_le (fun x hx => ⟨(d 0 x).const_mul c, (d 1 x).const_mul c,
    (le_abs_self _).trans (by rw [abs_mul, hc, one_mul]; exact b x hx)⟩) ((abs_nonneg _).trans (b _ m)) m
  --> k : ∀ (c : ℝ), |c| = 1 → min (c * g 0 (rg i ^ 2)) (c * g 0 (rg (i + 1) ^ 2)) - (∑ s ∈ range NS, |fco f s| * sa s ^ 2 * rex s i) * (rg (i + 1) ^ 2 - rg i ^ 2) ^ 2 / 8 ≤ c * g 0 (r ^ 2)
  have k1 := k 1 (by simp); have k2 := k (-1) (by simp)
  --> k1 : min (1 * g 0 (rg i ^ 2)) (1 * g 0 (rg (i + 1) ^ 2)) - (∑ s ∈ range NS, |fco f s| * sa s ^ 2 * rex s i) * (rg (i + 1) ^ 2 - rg i ^ 2) ^ 2 / 8 ≤ 1 * g 0 (r ^ 2)
  --> k2 : min (-1 * g 0 (rg i ^ 2)) (-1 * g 0 (rg (i + 1) ^ 2)) - (∑ s ∈ range NS, |fco f s| * sa s ^ 2 * rex s i) * (rg (i + 1) ^ 2 - rg i ^ 2) ^ 2 / 8 ≤ -1 * g 0 (r ^ 2)
  have e (r : ℝ) : g 0 (r ^ 2) = fr f r := by simp [g, fr]
  simp only [e, neg_one_mul, one_mul, min_neg_neg] at k1 k2
  --> k1 : min (fr f (rg i)) (fr f (rg (i + 1))) - … ≤ fr f r
  --> k2 : -max (fr f (rg i)) (fr f (rg (i + 1))) - … ≤ -fr f r
  rw [flo, fhi, fcv, show fva f i = fr f (rg i) from rfl, show fva f (i + 1) = fr f (rg (i + 1)) from rfl]
  --> ⊢ min (fr f (rg i)) (fr f (rg (i + 1))) - (∑ s ∈ range NS, |fco f s| * sa s ^ 2 * rex s i) * (rg (i + 1) ^ 2 - rg i ^ 2) ^ 2 / 8 ≤ fr f r ∧ fr f r ≤ max (fr f (rg i)) (fr f (rg (i + 1))) + (∑ s ∈ range NS, |fco f s| * sa s ^ 2 * rex s i) * (rg (i + 1) ^ 2 - rg i ^ 2) ^ 2 / 8
  exact ⟨k1, by linarith only [k2]⟩
theorem fr_abs (f n) {i r} (h : Reg i r) : r ^ n * |fr f r| ≤ fab f n i := by
  obtain ⟨r0, h⟩ := h
  --> r0 : 0 < r
  --> h : if i < NR then r ∈ Set.Icc (rg i) (rg (i + 1)) else if i = NR then r ≤ rg 0 else rg NR ≤ r
  unfold fab; by_cases hi : i < NR
  --> hi : i < NR
  --> ⊢ r ^ n * |fr f r| ≤ if i < NR then rg (i + 1) ^ n * max (fhi f i) (-flo f i) else ∑ s ∈ range NS, |fco f s| * if i = NR then rg 0 ^ n else ↑n.factorial * (2 / sa s) ^ n * rexp (-sa s / 2 * rg NR ^ 2)
  · rw [if_pos hi] at h ⊢
    --> h : r ∈ Set.Icc (rg i) (rg (i + 1))  ⊢ r ^ n * |fr f r| ≤ rg (i + 1) ^ n * max (fhi f i) (-flo f i)
    have := fr_btw C f hi h; have := rg_pos C (i + 1) hi
    --> this✝ : flo f i ≤ fr f r ∧ fr f r ≤ fhi f i;  this : 0 < rg (i + 1)
    gcongr; /-> ⊢ r ≤ rg (i + 1) -/ exact h.2
    --> ⊢ |fr f r| ≤ max (fhi f i) (-flo f i)
    exact max_le_max (fr_btw C f hi h).2 (neg_le_neg (fr_btw C f hi h).1)
  --> hi : ¬i < NR
  --> ⊢ r ^ n * |fr f r| ≤ if i < NR then rg (i + 1) ^ n * max (fhi f i) (-flo f i) else ∑ s ∈ range NS, |fco f s| * if i = NR then rg 0 ^ n else ↑n.factorial * (2 / sa s) ^ n * rexp (-sa s / 2 * rg NR ^ 2)
  · rw [if_neg hi] at h ⊢
    --> h : if i = NR then r ≤ rg 0 else rg NR ≤ r  ⊢ r ^ n * |fr f r| ≤ …
    refine (mul_le_mul_of_nonneg_left (abs_sum_le_sum_abs _ _) (by positivity)).trans ?_
    --> ⊢ r ^ n * ∑ i ∈ range NS, |fco f i * rexp (-sa i * r ^ 2)| ≤ …
    rw [mul_sum]; refine sum_le_sum fun s _ => ?_
    --> s : ℕ;  x✝ : s ∈ range NS  ⊢ r ^ n * |fco f s * rexp (-sa s * r ^ 2)| ≤ …
    rw [abs_mul, abs_exp, mul_left_comm]; refine mul_le_mul_of_nonneg_left ?_ (abs_nonneg _)
    --> ⊢ r ^ n * rexp (-sa s * r ^ 2) ≤ …
    split_ifs at h ⊢
    --> h✝ : i = NR;  h : r ≤ rg 0  ⊢ r ^ n * rexp (-sa s * r ^ 2) ≤ rg 0 ^ n
    · exact (mul_le_of_le_one_right (by positivity) (by have := sa_pos s; simp; positivity)).trans (by gcongr)
    --> h✝ : ¬i = NR;  h : rg NR ≤ r
    --> ⊢ r ^ n * rexp (-sa s * r ^ 2) ≤ ↑n.factorial * (2 / sa s) ^ n * rexp (-sa s / 2 * rg NR ^ 2)
    · exact tail_le (sa_pos s) C.1.2.2.2.1 h n
theorem vlo_le (a) {i r} (h : Reg i r) : vlo a i ≤ vr a r := by
  have r0 := h.1
  --> r0 : 0 < r
  rw [vlo, vr, ur, add_sub]
  refine sub_le_sub (sub_le_sub (add_le_add le_rfl ?_) (sum_le_sum fun j _ => fr_abs C _ _ h)) (mul_le_mul_of_nonneg_left (sum_le_sum fun b _ => ?_) C.1.2.2.2.2.1.le)
  --> ⊢ (if i < NR then flo (5 * a) i else -fab (5 * a) 0 i) ≤ fr (5 * a) r
  · split_ifs with hi
    --> hi : i < NR  ⊢ flo (5 * a) i ≤ fr (5 * a) r
    · exact (fr_btw C _ hi (by simpa only [if_pos hi] using h.2)).1
    --> hi : ¬i < NR  ⊢ -fab (5 * a) 0 i ≤ fr (5 * a) r
    · have := fr_abs C (5 * a) 0 h; rw [pow_zero, one_mul] at this; /-> this : |fr (5 * a) r| ≤ fab (5 * a) 0 i -/ exact (abs_le.1 this).1
  --> b : ℕ;  x✝ : b ∈ range (nT 0)
  --> ⊢ (if bat b = a ∧ bel b < 2 then Kr b r else 0) ≤ if bat b = a ∧ bel b < 2 then rexp (glw b) * (π / 2 / rexp (gla b)) * (rexp (gla b) * fab (20 + b) (bel b) i + fab (20 + b) (bel b + 2) i) ^ 2 else 0
  · split_ifs; swap; /-> h✝ : ¬(bat b = a ∧ bel b < 2)  ⊢ 0 ≤ 0 -/ rfl
    --> h✝ : bat b = a ∧ bel b < 2
    --> ⊢ Kr b r ≤ rexp (glw b) * (π / 2 / rexp (gla b)) * (rexp (gla b) * fab (20 + b) (bel b) i + fab (20 + b) (bel b + 2) i) ^ 2
    have := fr_abs C (20 + b) (bel b) h; have := fr_abs C (20 + b) (bel b + 2) h
    --> this✝ : r ^ bel b * |fr (20 + b) r| ≤ fab (20 + b) (bel b) i
    --> this : r ^ (bel b + 2) * |fr (20 + b) r| ≤ fab (20 + b) (bel b + 2) i
    unfold Kr; /-> ⊢ … * (rexp (gla b) * (r ^ bel b * |fr (20 + b) r|) + r ^ (bel b + 2) * |fr (20 + b) r|) ^ 2 ≤ rexp (glw b) * (π / 2 / rexp (gla b)) * … -/ gcongr
theorem rad_ok {a l} (ha : a < 4) (hl : l < 6) {R} (hR : Test R) : 0 ≤ radialEnergy (wr a) (fun r => 0.00002 / r ^ 2 + vr a r) l R +
    1e12 * ∑ k ∈ range (nk a l), (∫ r in Set.Ioi 0, r ^ 2 * (r ^ l * fr (20 + bix a l k) r * R r)) ^ 2 := by
  have ⟨c1, _, _, c4, c5, c6, _⟩ := C
  --> c1 : 0 < NR ∧ 0 < rg 0 ∧ rg 0 ≤ 1 ∧ 1 ≤ rg NR ∧ 0 < TK ∧ ∀ i < NR, rg i < rg (i + 1)
  --> left✝¹ : ∀ i < NP, sat (psh i) < 4 ∨ vtot i - cvec i = 0
  --> left✝ : ∀ o < 2, psd (nT 0) fun b c => (if b = c then rexp (glw b) else 0) - ∑ j ∈ range (nO 0 o), gcm o j b * gcm o j c
  --> c5 : ∀ a < 4, nk a 5 = 0 ∧ 0 ≤ vlo a (NR + 1) ∧ rg 0 ^ 2 * |vlo a NR| ≤ 8e-6
  --> c6 : ∀ a < 4, ∀ l < 6, nk a l ≤ 12 ∧ ∀ k < nk a l, bix a l k < nT 0 ∧ bat (bix a l k) = a ∧ bel (bix a l k) = l ∧ ∀ i < 2, fab (20 + bix a l k) (l + 2) (NR + i) + fab (20 + bix a l k) (l + 3) (NR + i) ≤ 1e-9
  --> right✝ : (∀ b < nT 0, bat b < 4) ∧ (∀ i < NWR, ∀ j < NWZ, ∑ a ∈ range 4, wcell a √(wgs i + max 0 (max (wgz j - RC a) (RC a - wgz (j + 1))) ^ 2) √(wgs (i + 1) + max (wgz (j + 1) - RC a) (RC a - wgz j) ^ 2) ≤ WTOT) ∧ (0 < NWR ∧ 0 < NWZ ∧ wgs 0 ≤ 0 ∧ 1600 ≤ wgs NWR ∧ wgz 0 ≤ -50 ∧ 50 ≤ wgz NWZ ∧ ∑ a ∈ range 4, max 0 (wfl a) ≤ WTOT ∧ ∀ k < NWT, wkn k ≤ wkn (k + 1) ∧ wkn (k + 1) ≤ 40) ∧ True
  have := rad_core (n := NR) (K := nk a l) (g := rg) (P := rP a) (Q := rQ a l) (th := rth a) (B := rB a l) (e := re a l) (c4 a ha l hl) c1.2.1 c1.2.2.2.2.2
    (p := fun r => wr a r * r ^ 2 / 2) (q := fun r => wr a r * (l * (l + 1)) / 2 + 0.00002 + r ^ 2 * vr a r) (b := fun k r => r ^ (l + 2) * fr (20 + bix a l k) r)
    (by fun_prop) (by fun_prop) (fun _ => by fun_prop) ?_ ?_ hR
  --> this : 0 ≤ (∫ (r : ℝ) in Set.Ioi 0, wr a r * r ^ 2 / 2 * deriv R r ^ 2 + (wr a r * (↑l * (↑l + 1)) / 2 + 2e-5 + r ^ 2 * vr a r) * R r ^ 2) + 1e12 * ∑ k ∈ range (nk a l), (∫ (r : ℝ) in Set.Ioi 0, r ^ (l + 2) * fr (20 + bix a l k) r * R r) ^ 2
  · refine this.trans_eq ?_; congr 1
    --> ⊢ ∫ (r : ℝ) in Set.Ioi 0, wr a r * r ^ 2 / 2 * deriv R r ^ 2 + (wr a r * (↑l * (↑l + 1)) / 2 + 2e-5 + r ^ 2 * vr a r) * R r ^ 2 = …
    · refine setIntegral_congr_fun measurableSet_Ioi fun r (h : 0 < r) => ?_
      --> r : ℝ;  h : 0 < r
      --> ⊢ … = wr a r * ((r ^ 2 * deriv R r ^ 2 + ↑l * (↑l + 1) * R r ^ 2) / 2) + r ^ 2 * (fun r => 2e-5 / r ^ 2 + vr a r) r * R r ^ 2
      field_simp; /-> ⊢ wr a r * r ^ 2 * deriv R r ^ 2 + (wr a r * ↑l * (↑l + 1) + 2 * 2e-5 + r ^ 2 * 2 * vr a r) * R r ^ 2 = wr a r * … + 2 * R r ^ 2 * (2e-5 + r ^ 2 * vr a r) -/ ring
    --> ⊢ 1e12 * ∑ k ∈ range (nk a l), (∫ (r : ℝ) in Set.Ioi 0, r ^ (l + 2) * fr (20 + bix a l k) r * R r) ^ 2 = …
    · congr 1; refine sum_congr rfl fun k _ => ?_; congr 2; ext r; /-> k : ℕ;  x✝ : k ∈ range (nk a l);  r : ℝ  ⊢ r ^ (l + 2) * fr (20 + bix a l k) r * R r = r ^ 2 * (r ^ l * fr (20 + bix a l k) r * R r) -/ ring
  --> ⊢ ∀ i < NR, ∀ r ∈ Set.Icc (rg i) (rg (i + 1)), rP a i ≤ wr a r * r ^ 2 / 2 ∧ rQ a l i ≤ wr a r * (↑l * (↑l + 1)) / 2 + 2e-5 + r ^ 2 * vr a r ∧ ∀ k < nk a l, |r ^ (l + 2) * fr (20 + bix a l k) r - rB a l k i| ≤ re a l k i
  · intro i hi r hr
    --> i : ℕ;  hi : i < NR;  r : ℝ;  hr : r ∈ Set.Icc (rg i) (rg (i + 1))
    have p := rg_pos C i hi.le; have r0 := p.trans_le hr.1; have ⟨h1, h2⟩ := hr
    --> p : 0 < rg i;  r0 : 0 < r;  h1 : rg i ≤ r;  h2 : r ≤ rg (i + 1)
    have w : wlo a i ≤ wr a r := max_le_max le_rfl (add_le_add le_rfl (sum_le_sum fun k _ => (wtm_btw a k h1 h2).1))
    have w0 : 0 ≤ wr a r := le_max_left _ _
    refine ⟨by unfold rP; gcongr, min_le_of_right_le (add_le_add (by gcongr) ?_), fun k _ => ?_⟩
    --> ⊢ min (rg i ^ 2 * vlo a i) (rg (i + 1) ^ 2 * vlo a i) ≤ r ^ 2 * vr a r
    · refine le_trans ?_ (mul_le_mul_of_nonneg_left (vlo_le C a (i := i) ⟨r0, by rwa [if_pos hi]⟩) (sq_nonneg r))
      --> ⊢ min (rg i ^ 2 * vlo a i) (rg (i + 1) ^ 2 * vlo a i) ≤ r ^ 2 * vlo a i
      simp only [mul_comm _ (vlo a i)]; rw [min_comm]; /-> ⊢ min (vlo a i * rg (i + 1) ^ 2) (vlo a i * rg i ^ 2) ≤ vlo a i * r ^ 2 -/ exact (btw _ (by gcongr) (by gcongr)).1
    --> k : ℕ;  x✝ : k < nk a l
    · obtain ⟨f1, f2⟩ := fr_btw C (20 + bix a l k) hi hr
      --> f1 : flo (20 + bix a l k) i ≤ fr (20 + bix a l k) r
      --> f2 : fr (20 + bix a l k) r ≤ fhi (20 + bix a l k) i
      have (x y X Y u v : ℝ) (u0 : 0 ≤ u) (_ : x ≤ u) (_ : u ≤ X) (_ : y ≤ v) (_ : v ≤ Y) : |u * v - (x + X) / 2 * ((y + Y) / 2)| ≤ (X - x) / 2 * |(y + Y) / 2| + X * ((Y - y) / 2) := by
        rw [show u * v - (x + X) / 2 * ((y + Y) / 2) = (u - (x + X) / 2) * ((y + Y) / 2) + u * (v - (y + Y) / 2) by ring]
        --> ⊢ |(u - (x + X) / 2) * ((y + Y) / 2) + u * (v - (y + Y) / 2)| ≤ (X - x) / 2 * |(y + Y) / 2| + X * ((Y - y) / 2)
        refine (abs_add_le _ _).trans ?_; rw [abs_mul, abs_mul, abs_of_nonneg u0]
        --> ⊢ |u - (x + X) / 2| * |(y + Y) / 2| + u * |v - (y + Y) / 2| ≤ (X - x) / 2 * |(y + Y) / 2| + X * ((Y - y) / 2)
        gcongr <;> first | linarith | (rw [abs_le]; constructor <;> linarith)
      exact this _ _ _ _ _ _ (by positivity) (by gcongr) (by gcongr) f1 f2
  --> ⊢ ∀ r > 0, r ≤ rg 0 ∨ rg NR ≤ r → 0 ≤ wr a r * r ^ 2 / 2 ∧ ↑(nk a l) * 1e-6 ≤ wr a r * (↑l * (↑l + 1)) / 2 + 2e-5 + r ^ 2 * vr a r ∧ ∀ k < nk a l, |r ^ (l + 2) * fr (20 + bix a l k) r| * (1 + r) ≤ 1e-9
  · intro r r0 h
    --> r : ℝ;  r0 : r > 0;  h : r ≤ rg 0 ∨ rg NR ≤ r
    have w0 : 0 ≤ wr a r := le_max_left _ _
    have k0 : (nk a l : ℝ) ≤ 12 := mod_cast (c6 a ha l hl).1
    have g0 (h : r ≤ rg 0) : Reg (NR + 0) r := ⟨r0, by simpa⟩
    have g1 (h : rg NR ≤ r) : Reg (NR + 1) r := ⟨r0, by simpa⟩
    refine ⟨by positivity, ?_, fun k hk => ?_⟩
    --> ⊢ ↑(nk a l) * 1e-6 ≤ wr a r * (↑l * (↑l + 1)) / 2 + 2e-5 + r ^ 2 * vr a r
    · have : 0 ≤ wr a r * (l * (l + 1)) / 2 := by positivity
      suffices -0.000008 ≤ r ^ 2 * vr a r by linarith
      rcases h with h | h
      --> h : r ≤ rg 0
      · have a1 := mul_le_mul_of_nonneg_left ((neg_abs_le _).trans (vlo_le C a (i := NR) (g0 h))) (sq_nonneg r)
        --> a1 : r ^ 2 * -|vlo a NR| ≤ r ^ 2 * vr a r
        have a2 : r ^ 2 * |vlo a NR| ≤ rg 0 ^ 2 * |vlo a NR| := by gcongr
        linarith [(c5 a ha).2.2]
      --> h : rg NR ≤ r
      · linarith [mul_nonneg (sq_nonneg r) ((c5 a ha).2.1.trans (vlo_le C a (g1 h)))]
    --> k : ℕ;  hk : k < nk a l
    · obtain ⟨i, hi, g⟩ : ∃ i < 2, Reg (NR + i) r := h.elim (fun h => ⟨0, by omega, g0 h⟩) fun h => ⟨1, by omega, g1 h⟩
      refine le_trans (le_of_eq ?_) ((add_le_add (fr_abs C _ _ g) (fr_abs C _ _ g)).trans (((c6 a ha l hl).2 k hk).2.2.2 i hi))
      --> ⊢ … = r ^ (l + 2) * |fr (20 + bix a l k) r| + r ^ (l + 3) * |fr (20 + bix a l k) r|
      rw [abs_mul, abs_of_pos (pow_pos r0 _)]; /-> ⊢ … * (1 + r) = r ^ (l + 2) * |fr (20 + bix a l k) r| + … -/ ring

def harm (a l : ℕ) (m : ℤ) (k : ℕ) (x : Space) : ℝ := fr (20 + bix a l k) ‖x - cen a‖ * solidHarmonic l m (x - cen a)
include F in
theorem atom_ok {a} (ha : a < 4) {g : TF} (hg : Orth g) :
    0 ≤ (∫ x, wr a ‖x - cen a‖ * gradSq g x) / 2 + 0.00008 * kin g g + ∫ x, vr a ‖x - cen a‖ * g x ^ 2 := by
  have ⟨_, _, _, _, c5, c6, _⟩ := C
  --> left✝³ : 0 < NR ∧ 0 < rg 0 ∧ rg 0 ≤ 1 ∧ 1 ≤ rg NR ∧ 0 < TK ∧ ∀ i < NR, rg i < rg (i + 1)
  --> left✝² : ∀ i < NP, sat (psh i) < 4 ∨ vtot i - cvec i = 0
  --> left✝¹ : ∀ o < 2, psd (nT 0) fun b c => (if b = c then rexp (glw b) else 0) - ∑ j ∈ range (nO 0 o), gcm o j b * gcm o j c
  --> c5 : ∀ a < 4, nk a 5 = 0 ∧ 0 ≤ vlo a (NR + 1) ∧ rg 0 ^ 2 * |vlo a NR| ≤ 8e-6
  --> c6 : ∀ a < 4, ∀ l < 6, nk a l ≤ 12 ∧ ∀ k < nk a l, bix a l k < nT 0 ∧ bat (bix a l k) = a ∧ bel (bix a l k) = l ∧ ∀ i < 2, fab (20 + bix a l k) (l + 2) (NR + i) + fab (20 + bix a l k) (l + 3) (NR + i) ≤ 1e-9
  --> right✝ : (∀ b < nT 0, bat b < 4) ∧ (∀ i < NWR, ∀ j < NWZ, ∑ a ∈ range 4, wcell a √(wgs i + max 0 (max (wgz j - RC a) (RC a - wgz (j + 1))) ^ 2) √(wgs (i + 1) + max (wgz (j + 1) - RC a) (RC a - wgz j) ^ 2) ≤ WTOT) ∧ (0 < NWR ∧ 0 < NWZ ∧ wgs 0 ≤ 0 ∧ 1600 ≤ wgs NWR ∧ wgz 0 ≤ -50 ∧ 50 ≤ wgz NWZ ∧ ∑ a ∈ range 4, max 0 (wfl a) ≤ WTOT ∧ ∀ k < NWT, wkn k ≤ wkn (k + 1) ∧ wkn (k + 1) ≤ 40) ∧ True
  obtain ⟨G, h⟩ := g.ap
  --> G : ℕ → TF;  h : Ap G g
  have wh (l m k) : Weight (harm a l m k) := ((slow_fr _ _).mul ((tempered_solidHarmonic l m).comp (by fun_prop : Tempered fun x : Space => x - cen a)).slow).weight
  have t := (((((Approximates.gradSq h).integral_mul (slow_wr a (cen a)).weight).div_const 2).add (h.kin.const_mul 0.00008)).add (h.value.sq.integral_mul (slow_vr a (cen a)).weight)).add
    (tendsto_finsetSum (range 5) fun (l : ℕ) _ => tendsto_finsetSum (Icc (-l : ℤ) l) fun m _ => (tendsto_finsetSum (range (nk a l)) fun k _ => (h.value.integral_mul (wh l m k)).pow 2).const_mul 1e12)
  rw [sum_eq_zero, add_zero] at t
  · refine ge_of_tendsto' t fun n => ?_
    --> n : ℕ
    --> ⊢ 0 ≤ ((∫ (x : Space), wr a ‖x - cen a‖ * gradSq (↑(G n)) x) / 2 + 8e-5 * (kin (G n)) (G n) + ∫ (x : Space), vr a ‖x - cen a‖ * ↑(G n) x ^ 2) + ∑ c ∈ range 5, ∑ c_1 ∈ Icc (-↑c) ↑c, 1e12 * ∑ c_2 ∈ range (nk a c), (∫ (x : Space), harm a c c_1 c_2 x * ↑(G n) x) ^ 2
    have hf := h.test n
    --> hf : Test ↑(G n)
    have pw := sum_radialEnergy_le (w := wr a) (v := fun r => 0.00002 / r ^ 2 + vr a r) (cen a) 5 hf (fun _ _ => le_max_left _ _) (cont_wr a).locallyIntegrable
      ((Continuous.locallyIntegrable (by fun_prop : Continuous fun r => 0.00002 + r ^ 2 * vr a r)).congr (by filter_upwards [volume.ae_ne (0:ℝ)] with r h; /-> r : ℝ;  h : r ≠ 0  ⊢ 2e-5 + r ^ 2 * vr a r = r ^ 2 * (2e-5 / r ^ 2 + vr a r) -/ field_simp))
      (cont_wr a).measurable (.add (by fun_prop) (cont_vr a).measurable) (fun R hR => by simpa [(c5 a ha).1] using rad_ok C ha (l := 5) (by omega) hR)
    --> pw : ∑ l ∈ range 5, ∑ m ∈ Icc (-↑l) ↑l, radialEnergy (wr a) (fun r => 2e-5 / r ^ 2 + vr a r) l (partialWave (cen a) l m ↑(G n)) ≤ ∫ (x : Space), wr a ‖x - cen a‖ * (gradSq (↑(G n)) x / 2) + (2e-5 / ‖x - cen a‖ ^ 2 + vr a ‖x - cen a‖) * ↑(G n) x ^ 2
    have s := sum_nonneg (s := range 5) fun (l : ℕ) hl => sum_nonneg (s := Icc (-l : ℤ) l) fun m _ => rad_ok C ha (l := l) (by rw [mem_range] at hl; omega) (test_partialWave hf (cen a) l m)
    --> s : 0 ≤ ∑ i ∈ range 5, ∑ i_1 ∈ Icc (-↑i) ↑i, (radialEnergy (wr a) (fun r => 2e-5 / r ^ 2 + vr a r) i (partialWave (cen a) i i_1 ↑(G n)) + 1e12 * ∑ k ∈ range (nk a i), (∫ (r : ℝ) in Set.Ioi 0, r ^ 2 * (r ^ i * fr (20 + bix a i k) r * partialWave (cen a) i i_1 (↑(G n)) r)) ^ 2)
    simp only [sum_add_distrib] at s
    --> s : 0 ≤ ∑ x ∈ range 5, ∑ x_1 ∈ Icc (-↑x) ↑x, radialEnergy (wr a) (fun r => 2e-5 / r ^ 2 + vr a r) x (partialWave (cen a) x x_1 ↑(G n)) + ∑ x ∈ range 5, ∑ x_1 ∈ Icc (-↑x) ↑x, 1e12 * ∑ k ∈ range (nk a x), (∫ (r : ℝ) in Set.Ioi 0, r ^ 2 * (r ^ x * fr (20 + bix a x k) r * partialWave (cen a) x x_1 (↑(G n)) r)) ^ 2
    refine s.trans (add_le_add (pw.trans ?_) (le_of_eq (sum_congr rfl fun l _ => sum_congr rfl fun m hm => ?_)))
    --> ⊢ ∫ (x : Space), wr a ‖x - cen a‖ * (gradSq (↑(G n)) x / 2) + (2e-5 / ‖x - cen a‖ ^ 2 + vr a ‖x - cen a‖) * ↑(G n) x ^ 2 ≤ … + …
    · have hy := hardy hf (cen a)
      --> hy : ∫ (x : Space), 1 / ‖x - cen a‖ ^ 2 * ↑(G n) x ^ 2 ≤ 4 * ∫ (x : Space), gradSq (↑(G n)) x
      rw [kin_self]
      --> ⊢ … ≤ (… + 8e-5 * ∫ (x : Space), gradSq (↑(G n)) x) + …
      have (f w v : Space → ℝ) (hf : Trial f) (hw : Slow w) (hv : Slow v) (c : Space) : ∫ x, w x * (gradSq f x / 2) + (0.00002 / ‖x - c‖ ^ 2 + v x) * f x ^ 2 =
          (∫ x, w x * gradSq f x) / 2 + 0.00002 * (∫ x, 1 / ‖x - c‖ ^ 2 * f x ^ 2) + ∫ x, v x * f x ^ 2 := by
        have i1 : Integrable fun x => w x * gradSq f x := by fun_prop
        have i2 : Integrable fun x => 1 / ‖x - c‖ ^ 2 * f x ^ 2 := by fun_prop
        rw [← integral_div, ← integral_const_mul, ← integral_add (i1.div_const _) (i2.const_mul _), ← integral_add ((i1.div_const _).fun_add (i2.const_mul _)) (by fun_prop)]
        --> ⊢ … = ∫ (a : Space), w a * gradSq f a / 2 + 2e-5 * (1 / ‖a - c‖ ^ 2 * f a ^ 2) + v a * f a ^ 2
        congr 1; ext; /-> ⊢ w x✝ * (gradSq f x✝ / 2) + (2e-5 / ‖x✝ - c‖ ^ 2 + v x✝) * f x✝ ^ 2 = w x✝ * gradSq f x✝ / 2 + 2e-5 * (1 / ‖x✝ - c‖ ^ 2 * f x✝ ^ 2) + v x✝ * f x✝ ^ 2 -/ ring
      rw [this _ _ _ hf.trial (slow_wr a _) (slow_vr a _)]; /-> ⊢ (… + 2e-5 * ∫ (x : Space), 1 / ‖x - cen a‖ ^ 2 * ↑(G n) x ^ 2) + … ≤ ((∫ (x : Space), wr a ‖x - cen a‖ * gradSq (↑(G n)) x) / 2 + 8e-5 * ∫ (x : Space), gradSq (↑(G n)) x) + ∫ (x : Space), vr a ‖x - cen a‖ * ↑(G n) x ^ 2 -/ linarith
    --> l : ℕ;  x✝ : l ∈ range 5;  m : ℤ;  hm : m ∈ Icc (-↑l) ↑l
    --> ⊢ 1e12 * ∑ k ∈ range (nk a l), (∫ (r : ℝ) in Set.Ioi 0, r ^ 2 * (r ^ l * fr (20 + bix a l k) r * partialWave (cen a) l m (↑(G n)) r)) ^ 2 = 1e12 * ∑ c ∈ range (nk a l), (∫ (x : Space), harm a l m c x * ↑(G n) x) ^ 2
    · congr 1; refine sum_congr rfl fun k _ => ?_; congr 1
      --> k : ℕ;  x✝ : k ∈ range (nk a l)
      --> ⊢ ∫ (r : ℝ) in Set.Ioi 0, … = ∫ (x : Space), harm a l m k x * ↑(G n) x
      have := integral_timesHarmonic_mul (R := fun r => r ^ l * fr (20 + bix a l k) r) (l := l) (m := m) (f := G n) (cen a)
      --> this : Integrable (fun x => timesHarmonic (fun r => r ^ l * fr (20 + bix a l k) r) l m (x - cen a) * ↑(G n) x) volume → ∫ (x : Space), timesHarmonic (fun r => r ^ l * fr (20 + bix a l k) r) l m (x - cen a) * ↑(G n) x = ∫ (r : ℝ) in Set.Ioi 0, r ^ 2 * (r ^ l * fr (20 + bix a l k) r * partialWave (cen a) l m (↑(G n)) r)
      simp only [timesHarmonic_pow_mul hm] at this
      --> this : Integrable (fun x => fr (20 + bix a l k) ‖x - cen a‖ * solidHarmonic l m (x - cen a) * ↑(G n) x) volume → ∫ (x : Space), fr (20 + bix a l k) ‖x - cen a‖ * solidHarmonic l m (x - cen a) * ↑(G n) x = …
      exact (this ((wh l m k).mul_rapid (G n).rapid).integrable).symm
  --> ⊢ ∀ x ∈ range 5, ∑ c ∈ Icc (-↑x) ↑x, 1e12 * ∑ c_1 ∈ range (nk a x), (∫ (x_1 : Space), harm a x c c_1 x_1 * ↑g x_1) ^ 2 = 0
  · intro l hl; rw [mem_range] at hl
    --> l : ℕ;  hl : l < 5
    --> ⊢ ∑ c ∈ Icc (-↑l) ↑l, 1e12 * ∑ c_1 ∈ range (nk a l), (∫ (x : Space), harm a l c c_1 x * ↑g x) ^ 2 = 0
    refine sum_eq_zero fun m hm => mul_eq_zero_of_right _ (sum_eq_zero fun k hk => ?_)
    --> m : ℤ;  hm : m ∈ Icc (-↑l) ↑l;  k : ℕ;  hk : k ∈ range (nk a l)
    --> ⊢ (∫ (x : Space), harm a l m k x * ↑g x) ^ 2 = 0
    rw [mem_Icc] at hm
    --> hm : -↑l ≤ m ∧ m ≤ ↑l
    obtain ⟨b1, b2, b3, -⟩ := (c6 a ha l (by omega)).2 k (mem_range.1 hk)
    --> b1 : bix a l k < nT 0;  b2 : bat (bix a l k) = a;  b3 : bel (bix a l k) = l
    obtain ⟨c, c9, c1, c2⟩ : ∃ c < 9, cm c = m.natAbs ∧ cw c = if 0 ≤ m then 1 else -Complex.I := by
      split_ifs
      --> h✝ : 0 ≤ m  ⊢ ∃ c < 9, cm c = m.natAbs ∧ cw c = 1
      · exact ⟨2 * m.natAbs - 1, by omega, by unfold cm; omega, if_pos (by omega)⟩
      --> h✝ : ¬0 ≤ m  ⊢ ∃ c < 9, cm c = m.natAbs ∧ cw c = -Complex.I
      · exact ⟨2 * m.natAbs, by omega, by unfold cm; omega, if_neg (by omega)⟩
    obtain ⟨d, hd⟩ := leg_eq (l := l) (m := m.natAbs) (by omega) hl
    --> d : ℝ
    --> hd : ∀ (z s : ℝ), legendreFactor m.natAbs z (s + z ^ 2) (l - m.natAbs) = d * ∑ k ∈ range 3, if 2 * k + m.natAbs ≤ l then shc l m.natAbs k * s ^ k * z ^ (l - m.natAbs - 2 * k) else 0
    obtain ⟨e, he⟩ : ∃ e, ∀ x, harm a l m k x = e * ch c (eta (cm c) (bix a l k)) x := by
      unfold harm solidHarmonic; generalize √_ = q
      --> q : ℝ
      --> ⊢ ∃ e, ∀ (x : Space), fr (20 + bix a l k) ‖x - cen a‖ * (q * (legendreFactor m.natAbs ((x - cen a).ofLp 2) (‖x - cen a‖ ^ 2) (l - m.natAbs) * ((if 0 ≤ m then 1 else -Complex.I) * (↑((x - cen a).ofLp 0) + ↑((x - cen a).ofLp 1) * Complex.I) ^ m.natAbs).re)) = …
      refine ⟨q * d, fun x => ?_⟩
      --> x : Space
      --> ⊢ fr (20 + bix a l k) ‖x - cen a‖ * (q * (legendreFactor m.natAbs ((x - cen a).ofLp 2) (‖x - cen a‖ ^ 2) (l - m.natAbs) * ((if 0 ≤ m then 1 else -Complex.I) * (↑((x - cen a).ofLp 0) + ↑((x - cen a).ofLp 1) * Complex.I) ^ m.natAbs).re)) = q * d * ↑((ch c) (eta (cm c) (bix a l k))) x
      rw [ch, hm_apply, eta_apply F, b2, b3, c1, c2, cen_sq, show (x - cen a) 2 = x 2 - RC a by simp [cen], hd, show (x - cen a) 0 = x 0 by simp [cen], show (x - cen a) 1 = x 1 by simp [cen], hh, ze]; ring
    simp [he, mul_assoc, integral_const_mul, ← ip_def, hg c c9 _ b1]

theorem wr_sum (x : Space) : ∑ a ∈ range 4, wr a ‖x - cen a‖ ≤ WTOT := by
  have ⟨_, _, _, _, _, _, _, c8, ⟨n1, n2, s0, s1, z0, z1, fl, kn⟩, _⟩ := C
  --> left✝⁶ : 0 < NR ∧ 0 < rg 0 ∧ rg 0 ≤ 1 ∧ 1 ≤ rg NR ∧ 0 < TK ∧ ∀ i < NR, rg i < rg (i + 1)
  --> left✝⁵ : ∀ i < NP, sat (psh i) < 4 ∨ vtot i - cvec i = 0
  --> left✝⁴ : ∀ o < 2, psd (nT 0) fun b c => (if b = c then rexp (glw b) else 0) - ∑ j ∈ range (nO 0 o), gcm o j b * gcm o j c
  --> left✝² : ∀ a < 4, nk a 5 = 0 ∧ 0 ≤ vlo a (NR + 1) ∧ rg 0 ^ 2 * |vlo a NR| ≤ 8e-6
  --> left✝¹ : ∀ a < 4, ∀ l < 6, nk a l ≤ 12 ∧ ∀ k < nk a l, bix a l k < nT 0 ∧ bat (bix a l k) = a ∧ bel (bix a l k) = l ∧ ∀ i < 2, fab (20 + bix a l k) (l + 2) (NR + i) + fab (20 + bix a l k) (l + 3) (NR + i) ≤ 1e-9
  --> left✝ : ∀ b < nT 0, bat b < 4
  --> c8 : ∀ i < NWR, ∀ j < NWZ, ∑ a ∈ range 4, wcell a √(wgs i + max 0 (max (wgz j - RC a) (RC a - wgz (j + 1))) ^ 2) √(wgs (i + 1) + max (wgz (j + 1) - RC a) (RC a - wgz j) ^ 2) ≤ WTOT
  --> n1 : 0 < NWR;  n2 : 0 < NWZ;  s0 : wgs 0 ≤ 0;  s1 : 1600 ≤ wgs NWR;  z0 : wgz 0 ≤ -50
  --> z1 : 50 ≤ wgz NWZ;  fl : ∑ a ∈ range 4, max 0 (wfl a) ≤ WTOT
  --> kn : ∀ k < NWT, wkn k ≤ wkn (k + 1) ∧ wkn (k + 1) ≤ 40;  right✝ : True
  have ss0 : 0 ≤ ss x := by unfold ss; /-> ⊢ 0 ≤ x.ofLp 0 ^ 2 + x.ofLp 1 ^ 2 -/ positivity
  by_cases h : ss x ≤ 1600 ∧ -50 ≤ x 2 ∧ x 2 ≤ 50
  --> h : ss x ≤ 1600 ∧ -50 ≤ x.ofLp 2 ∧ x.ofLp 2 ≤ 50
  · obtain ⟨i, hi, i1, i2⟩ := exists_mesh_cell wgs n1 (x := ss x) ⟨by linarith, by linarith⟩
    --> i : ℕ;  hi : i < NWR;  i1 : wgs i ≤ ss x;  i2 : ss x ≤ wgs (i + 1)
    obtain ⟨j, hj, j1, j2⟩ := exists_mesh_cell wgz n2 (x := x 2) ⟨by linarith, by linarith⟩
    --> j : ℕ;  hj : j < NWZ;  j1 : wgz j ≤ x.ofLp 2;  j2 : x.ofLp 2 ≤ wgz (j + 1)
    refine le_trans (sum_le_sum fun a _ => max_le_max le_rfl (add_le_add le_rfl (sum_le_sum fun k _ => (wtm_btw a k ?_ ?_).2))) (c8 i hi j hj)
    --> a : ℕ;  x✝¹ : a ∈ range 4;  k : ℕ;  x✝ : k ∈ range NWT
    --> ⊢ √(wgs i + max 0 (max (wgz j - RC a) (RC a - wgz (j + 1))) ^ 2) ≤ ‖x - cen a‖
    · rw [sqrt_le_left (norm_nonneg _), cen_sq, ← sq_abs (x 2 - _)]; gcongr
      --> ⊢ max 0 (max (wgz j - RC a) (RC a - wgz (j + 1))) ≤ |x.ofLp 2 - RC a|
      exact max_le (abs_nonneg _) (max_le (le_abs.2 (.inl (by linarith))) (le_abs.2 (.inr (by linarith))))
    --> a : ℕ;  x✝¹ : a ∈ range 4;  k : ℕ;  x✝ : k ∈ range NWT
    --> ⊢ ‖x - cen a‖ ≤ √(wgs (i + 1) + max (wgz (j + 1) - RC a) (RC a - wgz j) ^ 2)
    · apply le_sqrt_of_sq_le; rw [cen_sq, ← sq_abs (x 2 - _)]; gcongr
      --> ⊢ |x.ofLp 2 - RC a| ≤ max (wgz (j + 1) - RC a) (RC a - wgz j)
      exact max_le_max (by linarith) (by linarith)
  --> h : ¬(ss x ≤ 1600 ∧ -50 ≤ x.ofLp 2 ∧ x.ofLp 2 ≤ 50)
  · refine le_trans (sum_le_sum fun a _ => le_of_eq ?_) fl
    --> a : ℕ;  x✝ : a ∈ range 4  ⊢ wr a ‖x - cen a‖ = max 0 (wfl a)
    have r : -10 ≤ RC a ∧ RC a ≤ 10 := by unfold RC; /-> ⊢ (-10 ≤ if a = 0 then -4.49 else if a = 1 then -2.31 else if a = 2 then 7.03 else if a = 3 then 1.802 else 0) ∧ (if a = 0 then -4.49 else if a = 1 then -2.31 else if a = 2 then 7.03 else if a = 3 then 1.802 else 0) ≤ 10 -/ split_ifs <;> norm_num
    have : 40 ≤ ‖x - cen a‖ := by
      by_contra! k
      --> k : ‖x - cen a‖ < 40  ⊢ False
      have e := cen_sq a x
      --> e : ‖x - cen a‖ ^ 2 = ss x + (x.ofLp 2 - RC a) ^ 2
      have : ‖x - cen a‖ ^ 2 ≤ 40 ^ 2 := by gcongr
      have z := abs_le_of_sq_le_sq' (a := x 2 - RC a) (b := 40) (by linarith) (by norm_num)
      --> z : -40 ≤ x.ofLp 2 - RC a ∧ x.ofLp 2 - RC a ≤ 40
      exact h ⟨by linarith [sq_nonneg (x 2 - RC a)], by linarith, by linarith⟩
    rw [wr, sum_eq_zero, add_zero]; intro k hk
    --> k : ℕ;  hk : k ∈ range NWT  ⊢ wtm a k ‖x - cen a‖ = 0
    obtain ⟨p, q⟩ := kn k (mem_range.1 hk)
    --> p : wkn k ≤ wkn (k + 1);  q : wkn (k + 1) ≤ 40
    rw [wtm, min_eq_left (q.trans this), max_eq_right p]; /-> ⊢ wal a k * (wkn (k + 1) - wkn (k + 1)) = 0 -/ simp

include F
theorem ur_le (x : Space) : ∑ a ∈ range 4, ur a ‖x - cen a‖ ≤ (vec vtot - vec cvec) x := by
  trans ∑ a ∈ range 4, ∑ j ∈ range 5, (x 2 - RC a) ^ j * fr (5 * a + j) ‖x - cen a‖
  --> ⊢ ∑ a ∈ range 4, ur a ‖x - cen a‖ ≤ ∑ a ∈ range 4, ∑ j ∈ range 5, (x.ofLp 2 - RC a) ^ j * fr (5 * a + j) ‖x - cen a‖
  · refine sum_le_sum fun a _ => ?_
    --> a : ℕ;  x✝ : a ∈ range 4
    --> ⊢ ur a ‖x - cen a‖ ≤ ∑ j ∈ range 5, (x.ofLp 2 - RC a) ^ j * fr (5 * a + j) ‖x - cen a‖
    rw [sum_range_succ' _ 4, ur, sub_eq_neg_add, ← sum_neg_distrib]
    --> ⊢ ∑ x_1 ∈ range 4, -(‖x - cen a‖ ^ (x_1 + 1) * |fr (5 * a + (x_1 + 1)) ‖x - cen a‖|) + fr (5 * a) ‖x - cen a‖ ≤ ∑ k ∈ range 4, (x.ofLp 2 - RC a) ^ (k + 1) * fr (5 * a + (k + 1)) ‖x - cen a‖ + (x.ofLp 2 - RC a) ^ 0 * fr (5 * a + 0) ‖x - cen a‖
    refine add_le_add (sum_le_sum fun j _ => neg_le_of_abs_le ?_) (by simp)
    --> j : ℕ;  x✝ : j ∈ range 4
    --> ⊢ |(x.ofLp 2 - RC a) ^ (j + 1) * fr (5 * a + (j + 1)) ‖x - cen a‖| ≤ ‖x - cen a‖ ^ (j + 1) * |fr (5 * a + (j + 1)) ‖x - cen a‖|
    rw [abs_mul, abs_pow]; gcongr; /-> ⊢ |x.ofLp 2 - RC a| ≤ ‖x - cen a‖ -/ simpa [cen] using PiLp.norm_apply_le (x - cen a) 2
  --> ⊢ ∑ a ∈ range 4, ∑ j ∈ range 5, (x.ofLp 2 - RC a) ^ j * fr (5 * a + j) ‖x - cen a‖ ≤ ↑(vec vtot - vec cvec) x
  have : vec vtot - vec cvec = vec fun i => if sat (psh i) < 4 then vtot i - cvec i else 0 := by
    rw [← vec_sub]; unfold vec lc; refine sum_congr rfl fun i hi => ?_
    --> i : ℕ;  hi : i ∈ range NP
    --> ⊢ (fun i => vtot i - cvec i) i • pr i = (fun i => if sat (psh i) < 4 then vtot i - cvec i else 0) i • pr i
    rcases C.2.1 i (mem_range.1 hi) with h | h <;> simp [h]
  rw [this, vec_apply F]; simp only [fr, mul_sum, sum_comm (t := range NS)]
  --> ⊢ ∑ y ∈ range NS, ∑ x_1 ∈ range 4, ∑ x_2 ∈ range 5, (x.ofLp 2 - RC x_1) ^ x_2 * (fco (5 * x_1 + x_2) y * rexp (-sa y * ‖x - cen x_1‖ ^ 2)) ≤ ∑ s ∈ range NS, ∑ j ∈ range (sdg s), (if sat (psh (soff s + j)) < 4 then vtot (soff s + j) - cvec (soff s + j) else 0) * ↑(gg s j) x
  refine le_of_eq (sum_congr rfl fun s hs => ?_); rw [mem_range] at hs
  --> s : ℕ;  hs : s < NS
  --> ⊢ ∑ x_1 ∈ range 4, ∑ x_2 ∈ range 5, (x.ofLp 2 - RC x_1) ^ x_2 * (fco (5 * x_1 + x_2) s * rexp (-sa s * ‖x - cen x_1‖ ^ 2)) = …
  rw [sum_comm]; symm
  --> ⊢ … = ∑ y ∈ range 5, ∑ x_1 ∈ range 4, (x.ofLp 2 - RC x_1) ^ y * (fco (5 * x_1 + y) s * rexp (-sa s * ‖x - cen x_1‖ ^ 2))
  refine sum_subset_zero_on_sdiff (range_mono (F.2.1 s hs).2) (fun j hj => sum_eq_zero fun a ha => ?_) fun j hj => ?_
  --> j : ℕ;  hj : j ∈ range 5 \ range (sdg s);  a : ℕ;  ha : a ∈ range 4
  --> ⊢ (x.ofLp 2 - RC a) ^ j * (fco (5 * a + j) s * rexp (-sa s * ‖x - cen a‖ ^ 2)) = 0
  · simp at hj ha; rw [fco, if_pos (by omega), if_neg (by omega)]; /-> hj : j < 5 ∧ sdg s ≤ j;  ha : a < 4  ⊢ (x.ofLp 2 - RC a) ^ j * (0 * rexp (-sa s * ‖x - cen a‖ ^ 2)) = 0 -/ simp
  --> j : ℕ;  hj : j ∈ range (sdg s)
  --> ⊢ … = ∑ x_1 ∈ range 4, (x.ofLp 2 - RC x_1) ^ j * (fco (5 * x_1 + j) s * rexp (-sa s * ‖x - cen x_1‖ ^ 2))
  · rw [mem_range] at hj; have := (F.2.1 s hs).2
    --> hj : j < sdg s;  this : sdg s ≤ 5
    rw [sum_congr rfl (g := fun a => if sat s = a then (vtot (soff s + j) - cvec (soff s + j)) * gg s j x else 0) fun a ha => ?_]
    --> ⊢ … = ∑ a ∈ range 4, if sat s = a then (vtot (soff s + j) - cvec (soff s + j)) * ↑(gg s j) x else 0
    · simp [F.2.2.1 s hs j hj]
    --> a : ℕ;  ha : a ∈ range 4
    --> ⊢ (x.ofLp 2 - RC a) ^ j * (fco (5 * a + j) s * rexp (-sa s * ‖x - cen a‖ ^ 2)) = if sat s = a then (vtot (soff s + j) - cvec (soff s + j)) * ↑(gg s j) x else 0
    · rw [mem_range] at ha
      --> ha : a < 4
      rw [fco, if_pos (by omega), show (5 * a + j) / 5 = a by omega, show (5 * a + j) % 5 = j by omega]
      --> ⊢ (x.ofLp 2 - RC a) ^ j * ((if sat s = a ∧ j < sdg s then vtot (soff s + j) - cvec (soff s + j) else 0) * rexp (-sa s * ‖x - cen a‖ ^ 2)) = …
      by_cases h : sat s = a <;> simp [h, hj, gg_rad]; /-> h : sat s = a  ⊢ (x.ofLp 2 - RC a) ^ j * (… * rexp (-(sa s * ‖x - cen a‖ ^ 2))) = (vtot (soff s + j) - cvec (soff s + j)) * ((x.ofLp 2 - RC a) ^ j * rexp (-(sa s * ‖x - cen a‖ ^ 2))) -/ ring
theorem Kf_le {g} (hg : Orth g) : Kf (nO 0) ph g ≤ ∑ b ∈ range (nT 0), ∫ x, (if bel b < 2 then Kr b ‖x - cen (bat b)‖ else 0) * g x ^ 2 := by
  let u (o b) : TF := if bel b < 2 then ch o (eta (cm o) b) * g else 0
  trans ∑ o ∈ range 3, ∑ b ∈ range (nT 0), exp (glw b) * cd (u o b) (u o b)
  --> ⊢ Kf (nO 0) ph g ≤ ∑ o ∈ range 3, ∑ b ∈ range (nT 0), rexp (glw b) * (cd (u o b)) (u o b)
  · refine sum_le_sum fun o ho => ?_
    --> o : ℕ;  ho : o ∈ range 3
    --> ⊢ ∑ j ∈ range (nO 0 (cm o)), (cd ((ch o) (ph (cm o) j) * g)) ((ch o) (ph (cm o) j) * g) ≤ …
    have e (j) : ch o (ph (cm o) j) * g = lc (nT 0) (gcm (cm o) j) (u o) := by
      rw [ph_eq, lc_map, mul_comm, mul_lc]; refine sum_congr rfl fun b _ => ?_
      --> b : ℕ;  x✝ : b ∈ range (nT 0)
      --> ⊢ gcm (cm o) j b • (fun i => g * (ch o) (eta (cm o) i)) b = gcm (cm o) j b • u o b
      simp only [u, gcm]; /-> ⊢ (if bel b < 2 then gco (cm o) j b else 0) • (g * (ch o) (eta (cm o) b)) = (if bel b < 2 then gco (cm o) j b else 0) • if bel b < 2 then (ch o) (eta (cm o) b) * g else 0 -/ split_ifs <;> simp [mul_comm]
    have := psd_trace (C.2.2.1 (cm o) (by rw [mem_range] at ho; unfold cm; omega)) (B := fun b c => cd (u o b) (u o c))
      (fun y => (ps_cd.pos _).trans_eq (lc_quad cd _ y _ _)) fun _ _ _ _ => cd_comm _ _
    --> this : 0 ≤ ∑ i ∈ range (nT 0), ∑ j ∈ range (nT 0), ((if i = j then rexp (glw i) else 0) - ∑ j_1 ∈ range (nO 0 (cm o)), gcm (cm o) j_1 i * gcm (cm o) j_1 j) * (cd (u o i)) (u o j)
    simp only [sub_mul, sum_sub_distrib, ite_mul, zero_mul, sum_ite_eq, sum_ite_mem, inter_self, sub_nonneg] at this
    --> this : ∑ x ∈ range (nT 0), ∑ x_1 ∈ range (nT 0), (∑ j ∈ range (nO 0 (cm o)), gcm (cm o) j x * gcm (cm o) j x_1) * (cd (u o x)) (u o x_1) ≤ ∑ x ∈ range (nT 0), rexp (glw x) * (cd (u o x)) (u o x)
    refine le_trans (le_of_eq ?_) this
    --> ⊢ … = ∑ x ∈ range (nT 0), ∑ x_1 ∈ range (nT 0), (∑ j ∈ range (nO 0 (cm o)), gcm (cm o) j x * gcm (cm o) j x_1) * (cd (u o x)) (u o x_1)
    simp only [e, lc_quad, quad, sum_mul]; rw [sum_comm]; refine sum_congr rfl fun _ _ => ?_
    --> x✝ : x✝¹ ∈ range (nT 0)
    --> ⊢ ∑ x ∈ range (nO 0 (cm o)), ∑ x_1 ∈ range (nT 0), gcm (cm o) x x✝¹ * (cd (u o x✝¹)) (u o x_1) * gcm (cm o) x x_1 = ∑ x ∈ range (nT 0), ∑ i ∈ range (nO 0 (cm o)), gcm (cm o) i x✝¹ * gcm (cm o) i x * (cd (u o x✝¹)) (u o x)
    rw [sum_comm]; /-> ⊢ ∑ y ∈ range (nT 0), ∑ x ∈ range (nO 0 (cm o)), gcm (cm o) x x✝¹ * (cd (u o x✝¹)) (u o y) * gcm (cm o) x y = … -/ exact sum_congr rfl fun _ _ => sum_congr rfl fun _ _ => by ring
  --> ⊢ ∑ o ∈ range 3, ∑ b ∈ range (nT 0), rexp (glw b) * (cd (u o b)) (u o b) ≤ …
  rw [sum_comm]; refine sum_le_sum fun b hb => ?_
  --> b : ℕ;  hb : b ∈ range (nT 0)  ⊢ ∑ x ∈ range 3, rexp (glw b) * (cd (u x b)) (u x b) ≤ …
  by_cases h : bel b < 2
  swap; simp only [u, if_neg h]; /-> h : ¬bel b < 2  ⊢ ∑ x ∈ range 3, rexp (glw b) * (cd 0) 0 ≤ ∫ (x : Space), 0 * ↑g x ^ 2 -/ simp
  --> h : bel b < 2
  refine (sum_le_sum fun o ho => mul_le_mul_of_nonneg_left (neutral_le (exp_pos (gla b)) (cen (bat b)) (u o b) ?_) (exp_pos _).le).trans_eq ?_
  --> o : ℕ;  ho : o ∈ range 3  ⊢ ∫ (x : Space), ↑(u o b) x = 0
  · simpa only [u, if_pos h, ip_def, TF.mul_apply] using hg o (by rw [mem_range] at ho; omega) b (mem_range.1 hb)
  --> ⊢ ∑ i ∈ range 3, rexp (glw b) * ∫ (x : Space), π / 2 * (rexp (gla b) + ‖x - cen (bat b)‖ ^ 2) ^ 2 / rexp (gla b) * ↑(u i b) x ^ 2 = …
  simp only [← integral_const_mul]
  --> ⊢ ∑ x ∈ range 3, ∫ (a : Space), rexp (glw b) * (π / 2 * (rexp (gla b) + ‖a - cen (bat b)‖ ^ 2) ^ 2 / rexp (gla b) * ↑(u x b) a ^ 2) = …
  rw [← integral_finsetSum _ fun o _ => Integrable.const_mul (by generalize u o b = v; fun_prop) _]; congr 1; ext x
  --> x : Space
  --> ⊢ ∑ i ∈ range 3, rexp (glw b) * (π / 2 * (rexp (gla b) + ‖x - cen (bat b)‖ ^ 2) ^ 2 / rexp (gla b) * ↑(u i b) x ^ 2) = …
  have e := cen_sq (bat b) x
  --> e : ‖x - cen (bat b)‖ ^ 2 = ss x + (x.ofLp 2 - RC (bat b)) ^ 2
  simp only [u, if_pos h, TF.mul_apply, ch, hm_apply, eta_apply F, Kr]
  generalize ‖x - cen (bat b)‖ = r at *
  --> r : ℝ;  e : r ^ 2 = ss x + (x.ofLp 2 - RC (bat b)) ^ 2  ⊢ (long)
  generalize fr (20 + b) r = f; generalize exp (gla b) = A; generalize bel b = l at *
  --> f A : ℝ;  l : ℕ;  h : l < 2
  --> ⊢ ∑ x_1 ∈ range 3, rexp (glw b) * (π / 2 * (A + r ^ 2) ^ 2 / A * (hh (cm x_1) (cw x_1) x * ((∑ x_2 ∈ range 3, if 2 * x_2 + cm x_1 ≤ l then shc l (cm x_1) x_2 * ss x ^ x_2 * (x.ofLp 2 - RC (bat b)) ^ (l - cm x_1 - 2 * x_2) else 0) * f) * ↑g x) ^ 2) = rexp (glw b) * (π / 2 / A) * (A * (r ^ l * |f|) + r ^ (l + 2) * |f|) ^ 2 * ↑g x ^ 2
  rw [show (A * (r ^ l * |f|) + r ^ (l + 2) * |f|) ^ 2 = (A + r ^ 2) ^ 2 * (r ^ 2) ^ l * |f| ^ 2 by ring, sq_abs, e]
  --> ⊢ ∑ x_1 ∈ range 3, rexp (glw b) * (π / 2 * (A + (ss x + (x.ofLp 2 - RC (bat b)) ^ 2)) ^ 2 / A * …) = rexp (glw b) * (π / 2 / A) * ((A + (ss x + (x.ofLp 2 - RC (bat b)) ^ 2)) ^ 2 * (ss x + (x.ofLp 2 - RC (bat b)) ^ 2) ^ l * f ^ 2) * ↑g x ^ 2
  interval_cases l <;> simp [sum_range_succ, hh, ze, shc, ss] <;> ring

theorem crude : Crude (WTOT + 0.00064) (∑ a ∈ range 4, kap a) TK := by
  intro g hg
  --> g : TF;  hg : Orth g
  --> ⊢ TK * Kf (nO 0) ph g ≤ (WTOT + 64e-5) / 2 * (kin g) g + (ip ((vec vtot - vec cvec) * g)) g + (∑ a ∈ range 4, kap a) * (ip g) g
  have a := sum_nonneg (s := range 4) fun a ha => atom_ok F C (mem_range.1 ha) hg
  --> a : 0 ≤ ∑ i ∈ range 4, ((∫ (x : Space), wr i ‖x - cen i‖ * gradSq (↑g) x) / 2 + 8e-5 * (kin g) g + ∫ (x : Space), vr i ‖x - cen i‖ * ↑g x ^ 2)
  simp only [sum_add_distrib, ← sum_div, sum_const, card_range, nsmul_eq_mul] at a
  --> a : 0 ≤ (∑ i ∈ range 4, ∫ (x : Space), wr i ‖x - cen i‖ * gradSq (↑g) x) / 2 + ↑4 * (8e-5 * (kin g) g) + ∑ x ∈ range 4, ∫ (x_1 : Space), vr x ‖x_1 - cen x‖ * ↑g x_1 ^ 2
  have i1 {w : Space → ℝ} (h : Slow w) : Integrable fun x => w x * gradSq g x := by have := g.trial; generalize g.fn = f at *; /-> f : Space → ℝ;  a : 0 ≤ (∑ i ∈ range 4, ∫ (x : Space), wr i ‖x - cen i‖ * gradSq f x) / 2 + ↑4 * (8e-5 * (kin g) g) + ∑ x ∈ range 4, ∫ (x_1 : Space), vr x ‖x_1 - cen x‖ * f x_1 ^ 2;  this : Trial fun x => f x  ⊢ Integrable (fun x => w x * gradSq f x) volume -/ fun_prop
  have i2 {w : Space → ℝ} (h : Slow w) : Integrable fun x => w x * g x ^ 2 := by fun_prop
  have b : ∑ a ∈ range 4, ∫ x, wr a ‖x - cen a‖ * gradSq g x ≤ WTOT * kin g g := by
    rw [← integral_finsetSum _ fun a _ => i1 (slow_wr a _), kin_self, ← integral_const_mul]
    --> ⊢ ∫ (a : Space), ∑ i ∈ range 4, wr i ‖a - cen i‖ * gradSq (↑g) a ≤ ∫ (a : Space), WTOT * gradSq (↑g) a
    refine integral_mono (integrable_finsetSum _ fun a _ => i1 (slow_wr a _)) (i1 (by fun_prop)) fun x => ?_
    --> x : Space  ⊢ ∑ i ∈ range 4, wr i ‖x - cen i‖ * gradSq (↑g) x ≤ WTOT * gradSq (↑g) x
    simp only [← sum_mul]; /-> ⊢ (∑ i ∈ range 4, wr i ‖x - cen i‖) * gradSq (↑g) x ≤ WTOT * gradSq (↑g) x -/ exact mul_le_mul_of_nonneg_right (wr_sum C x) (by unfold gradSq; /-> ⊢ 0 ≤ ∑ k, pd (unit k) (↑g) x ^ 2 -/ positivity)
  have i3 (b) : Integrable fun x => (if bel b < 2 then Kr b ‖x - cen (bat b)‖ else 0) * g x ^ 2 := i2 (by split_ifs; exact slow_Kr _ _; /-> b : ℕ;  h✝ : ¬bel b < 2  ⊢ Slow fun x => 0 -/ fun_prop)
  have c : (∑ a ∈ range 4, ∫ x, vr a ‖x - cen a‖ * g x ^ 2) + TK * (∑ b ∈ range (nT 0), ∫ x, (if bel b < 2 then Kr b ‖x - cen (bat b)‖ else 0) * g x ^ 2) ≤
      ip ((vec vtot - vec cvec) * g + (∑ a ∈ range 4, kap a) • g) g := by
    have j1 := integrable_finsetSum (range 4) fun a _ => i2 (slow_vr a (cen a))
    --> j1 : Integrable (fun a => ∑ i ∈ range 4, vr i ‖a - cen i‖ * ↑g a ^ 2) volume
    have j2 := (integrable_finsetSum (range (nT 0)) fun b _ => i3 b).const_mul TK
    --> j2 : Integrable (fun x => TK * ∑ i ∈ range (nT 0), (if bel i < 2 then Kr i ‖x - cen (bat i)‖ else 0) * ↑g x ^ 2) volume
    rw [← integral_finsetSum _ fun a _ => i2 (slow_vr a _), ← integral_finsetSum _ fun b _ => i3 b, ← integral_const_mul, ← integral_add j1 j2, ip_def]
    --> ⊢ ∫ (a : Space), ∑ i ∈ range 4, vr i ‖a - cen i‖ * ↑g a ^ 2 + TK * ∑ i ∈ range (nT 0), (if bel i < 2 then Kr i ‖a - cen (bat i)‖ else 0) * ↑g a ^ 2 ≤ ∫ (x : Space), ↑… x * ↑g x
    refine integral_mono (j1.add j2) (intR (TF.rapid _) g.rapid) fun x => ?_
    --> x : Space
    --> ⊢ ∑ i ∈ range 4, vr i ‖x - cen i‖ * ↑g x ^ 2 + TK * ∑ i ∈ range (nT 0), (if bel i < 2 then Kr i ‖x - cen (bat i)‖ else 0) * ↑g x ^ 2 ≤ …
    have : ∑ a ∈ range 4, ∑ b ∈ range (nT 0), (if bat b = a ∧ bel b < 2 then Kr b ‖x - cen a‖ else 0) = ∑ b ∈ range (nT 0), if bel b < 2 then Kr b ‖x - cen (bat b)‖ else 0 := by
      rw [sum_comm]; refine sum_congr rfl fun b hb => ?_
      --> b : ℕ;  hb : b ∈ range (nT 0)
      --> ⊢ (∑ x_1 ∈ range 4, if bat b = x_1 ∧ bel b < 2 then Kr b ‖x - cen x_1‖ else 0) = …
      simp only [ite_and, sum_ite_eq, mem_range, C.2.2.2.2.2.2.1 b (mem_range.1 hb), if_true]
    simp only [← sum_mul, vr, sum_sub_distrib, sum_add_distrib, ← mul_sum, this, TF.add_apply, TF.mul_apply, TF.smul_apply]
    --> ⊢ (∑ x ∈ range 4, kap x + ∑ x_1 ∈ range 4, ur x_1 ‖x - cen x_1‖ - TK * ∑ b ∈ range (nT 0), if bel b < 2 then Kr b ‖x - cen (bat b)‖ else 0) * ↑g x ^ 2 + TK * ((∑ b ∈ range (nT 0), if bel b < 2 then Kr b ‖x - cen (bat b)‖ else 0) * ↑g x ^ 2) ≤ (↑(vec vtot - vec cvec) x * ↑g x + (∑ x ∈ range 4, kap x) * ↑g x) * ↑g x
    linarith [mul_le_mul_of_nonneg_right (ur_le F C x) (sq_nonneg (g x))]
  simp only [map_add, map_smul, LinearMap.add_apply, LinearMap.smul_apply, smul_eq_mul] at c
  --> c : … ≤ (ip ((vec vtot - vec cvec) * g)) g + (∑ a ∈ range 4, kap a) * (ip g) g
  push_cast at a
  --> a : 0 ≤ … + 4 * (8e-5 * (kin g) g) + …
  linarith [mul_le_mul_of_nonneg_left (Kf_le F C hg) C.1.2.2.2.2.1.le]
end HF
end
end

-- Module Ener
section
noncomputable section
namespace HF
open QM Finset Real Filter Topology
variable {ι κ : Type}

def one (s : Finset ι) (u : ι → TF) : ℝ := ∑ i ∈ s, kin (u i) (u i) / 2 - ∑ i ∈ s, ∑ j ∈ s, cd (u i * u j) (u i * u j) / 2
def dens (s : Finset ι) (u : ι → TF) : TF := ∑ i ∈ s, u i * u i
def elec (ρ : TF) : ℝ := nuclearRepulsion nuclei + cd ρ ρ / 2 - ∫ r, (nuclei.map fun n => n.1 / ‖r - n.2‖).sum * ρ r
def ON (s : Finset ι) (u : ι → TF) : Prop := ∀ i ∈ s, ip (u i) (u i) = 1 ∧ ∀ j ∈ s, i ≠ j → ip (u i) (u j) = 0
theorem hf_eq {n m} (a : Fin n → TF) (b : Fin m → TF) : hartreeFock nuclei (fun i => (a i).fn) (fun i => (b i).fn) = one univ a + one univ b + elec (dens univ a + dens univ b) := by
  simp only [hartreeFock, oneSpin, one, elec, electrostatic, selfRepulsion, cd_def, dens, TF.add_apply, TF.sum_apply, TF.mul_apply, Pi.mul_apply, kin_self, gradientEnergy, ← sum_div, integral_div, gradSq, pd, unit, sq]
theorem Ap.add {F G f g} (h : Ap F f) (k : Ap G g) : Ap (fun n => F n + G n) (f + g) := by
  have e (f g : TF) : (f + g).fn = fun x => f x + g x := by ext; /-> x✝ : Space  ⊢ ↑(f + g) x✝ = ↑f x✝ + ↑g x✝ -/ simp
  simpa only [Ap, e] using Approximates.add h k
theorem Ap.smul {F f} {c : ℕ → ℝ} {d} (h : Ap F f) (k : Tendsto c atTop (𝓝 d)) : Ap (fun n => c n • F n) (d • f) := by
  have e (c : ℝ) (f : TF) : (c • f).fn = fun x => c * f x := by ext; simp
  obtain ⟨B, hB⟩ := k.abs.bddAbove_range
  --> B : ℝ;  hB : B ∈ upperBounds (Set.range fun x => |c x|)
  have m {F : ℕ → Space → ℝ} {f} (h : Converges F f) := h.bounded_mul (G := fun n _ => c n) (g := fun _ => d) (fun _ => measurable_const) (fun n _ => hB ⟨n, rfl⟩) (.of_forall fun _ _ => k)
  --> m : ∀ {F : ℕ → Space → ℝ} {f : Space → ℝ}, Converges F f → Converges (fun n x => c n * F n x) fun x => d * f x
  refine ⟨fun n => ?_, TF.trial _, (m h.value).congr (by simp) (by simp), fun v => (m (h.slope v)).congr (by simp [e, pd_const_mul]) (by simp [e, pd_const_mul])⟩
  --> n : ℕ  ⊢ Test ↑((fun n => c n • F n) n)
  rw [e]; /-> ⊢ Test fun x => c n * ↑(F n) x -/ exact (Approximates.const_mul h (c n)).test n
theorem Ap.sum (s : Finset ι) {F : ι → ℕ → TF} {f : ι → TF} (h : ∀ i ∈ s, Ap (F i) (f i)) : Ap (fun n => ∑ i ∈ s, F i n) (∑ i ∈ s, f i) := by
  have e (f : ι → TF) : (∑ i ∈ s, f i).fn = fun x => ∑ i ∈ s, 1 * f i x := by ext; /-> x✝ : Space  ⊢ ↑(∑ i ∈ s, f i) x✝ = ∑ i ∈ s, 1 * ↑(f i) x✝ -/ simp
  simpa only [Ap, e] using Approximates.sum s (fun _ => 1) h
theorem ON.approx {s : Finset ι} {u} (h : ON s u) : ∃ F : ι → ℕ → TF, (∀ i ∈ s, Ap (F i) (u i)) ∧ ∀ᶠ n in atTop, ON s (F · n) := by
  classical
  induction s using Finset.induction_on with
  --> h : ON ∅ u  ⊢ ∃ F, (∀ i ∈ ∅, Ap (F i) (u i)) ∧ ∀ᶠ (n : ℕ) in atTop, ON ∅ fun x => F x n
  | empty => exact ⟨0, by simp, by simp [ON]⟩
  | insert a s ha ih =>
    --> a : ι;  ha : a ∉ s
    --> ih : ON s u → ∃ F, (∀ i ∈ s, Ap (F i) (u i)) ∧ ∀ᶠ (n : ℕ) in atTop, ON s fun x => F x n
    --> h : ON (insert a s) u
    --> ⊢ ∃ F, (∀ i ∈ insert a s, Ap (F i) (u i)) ∧ ∀ᶠ (n : ℕ) in atTop, ON (insert a s) fun x => F x n
    obtain ⟨F, f1, f2⟩ := ih fun i hi => ⟨(h i (by simp [hi])).1, fun j hj => (h i (by simp [hi])).2 j (by simp [hj])⟩
    --> F : ι → ℕ → TF;  f1 : ∀ i ∈ s, Ap (F i) (u i);  f2 : ∀ᶠ (n : ℕ) in atTop, ON s fun x => F x n
    obtain ⟨G, g⟩ := (u a).ap
    --> G : ℕ → TF;  g : Ap G (u a)
    have ne {i} (hi : i ∈ s) : i ≠ a := fun k => ha (k ▸ hi)
    obtain ⟨H, hH, h1⟩ : ∃ H, (∀ n, H n = G n + ∑ i ∈ s, (-ip (G n) (F i n)) • F i n) ∧ Ap H (u a) := by
      refine ⟨_, fun _ => rfl, ?_⟩
      --> ⊢ Ap (fun x => G x + ∑ i ∈ s, -(ip (G x)) (F i x) • F i x) (u a)
      have := g.add (Ap.sum s fun i hi => (f1 i hi).smul (g.cv.ip (f1 i hi).cv).neg)
      --> this : Ap (fun n => G n + ∑ i ∈ s, -(ip (G n)) (F i n) • F i n) (u a + ∑ i ∈ s, -(ip (u a)) (u i) • u i)
      rwa [sum_eq_zero (f := fun i => (-ip (u a) (u i)) • u i) fun i hi => by rw [(h a (by simp)).2 i (by simp [hi]) (ne hi).symm]; simp, add_zero] at this
    have t := h1.cv.ip h1.cv; rw [(h a (by simp)).1] at t
    --> t : Tendsto (fun n => (ip (H n)) (H n)) atTop (𝓝 1)
    refine ⟨Function.update F a fun n => (√(ip (H n) (H n)))⁻¹ • H n, ?_, ?_⟩
    --> ⊢ ∀ i ∈ insert a s, Ap (Function.update F a (fun n => (√((ip (H n)) (H n)))⁻¹ • H n) i) (u i)
    · rw [forall_mem_insert]
      --> ⊢ Ap (Function.update F a … a) (u a) ∧ ∀ x ∈ s, Ap (Function.update F a (fun n => (√((ip (H n)) (H n)))⁻¹ • H n) x) (u x)
      exact ⟨by simpa using h1.smul (t.sqrt.inv₀ (by simp)), fun i hi => by simpa [ne hi] using f1 i hi⟩
    --> ⊢ ∀ᶠ (n : ℕ) in atTop, ON (insert a s) fun x => Function.update F a (fun n => (√((ip (H n)) (H n)))⁻¹ • H n) x n
    · filter_upwards [f2, t.eventually (lt_mem_nhds one_pos)] with n o p
      --> n : ℕ;  o : ON s fun x => F x n;  p : 0 < (ip (H n)) (H n)
      have z (i) (hi : i ∈ s) : ip (H n) (F i n) = 0 := by
        simp only [hH, map_add, map_sum, map_smul, LinearMap.add_apply, LinearMap.sum_apply, LinearMap.smul_apply]
        --> ⊢ (ip (G n)) (F i n) + ∑ x ∈ s, -(ip (G n)) (F x n) • (ip (F x n)) (F i n) = 0
        rw [sum_eq_single_of_mem i hi fun j hj k => by simp [(o j hj).2 i hi k]]; /-> ⊢ (ip (G n)) (F i n) + -(ip (G n)) (F i n) • (ip (F i n)) (F i n) = 0 -/ simp [(o i hi).1]
      simp only [ON, forall_mem_insert, Function.update_self]
      refine ⟨⟨?_, by simp, fun i hi _ => by simp [ne hi, z i hi]⟩, fun i hi => ⟨by simpa [ne hi] using (o i hi).1, fun _ => by rw [ip_comm]; simp [ne hi, z i hi], fun j hj k => by simpa [ne hi, ne hj] using (o i hi).2 j hj k⟩⟩
      --> ⊢ (ip ((√((ip (H n)) (H n)))⁻¹ • H n)) ((√((ip (H n)) (H n)))⁻¹ • H n) = 1
      simp only [map_smul, LinearMap.smul_apply, smul_eq_mul]; field_simp; /-> ⊢ (ip (H n)) (H n) = √((ip (H n)) (H n)) ^ 2 -/ exact (sq_sqrt p.le).symm
theorem one_lim {s : Finset ι} {u} {F : ι → ℕ → TF} (h : ∀ i ∈ s, Ap (F i) (u i)) :
    Tendsto (fun n => one s (F · n)) atTop (𝓝 (one s u)) ∧ Cv (fun n => dens s (F · n)) (dens s u) :=
  ⟨(tendsto_finsetSum _ fun i hi => (h i hi).kin.div_const 2).sub (tendsto_finsetSum _ fun i hi => tendsto_finsetSum _ fun j hj =>
    (((h i hi).cv.mul (h j hj).cv).cd ((h i hi).cv.mul (h j hj).cv)).div_const 2),
    (Converges.sum s fun i hi => (h i hi).cv.mul (h i hi).cv).congr (by simp [dens]) (by simp [dens])⟩
theorem ON.fin {s : Finset ι} {u} (h : ON s u) (t : ∀ i ∈ s, Test (u i).fn) {n} (c : s.card = n) :
    ∃ a : Fin n → TF, AreOrbitals (fun i => (a i).fn) ∧ one univ a = one s u ∧ dens univ a = dens s u := by
  let e := (s.equivFinOfCardEq c).symm
  have k {M : Type} [AddCommMonoid M] (f : ι → M) : ∑ i ∈ s, f i = ∑ i, f (e i) := by rw [← sum_coe_sort s, ← e.sum_comp]
  refine ⟨fun i => u (e i), ⟨fun i => ⟨(t _ (e i).2).1, (t _ (e i).2).2⟩, fun i j => ?_⟩, by simp only [one, k], by simp only [dens, k]⟩
  --> i j : Fin n
  --> ⊢ ∫ (r : Space), (fun i => ↑((fun i => u ↑(e i)) i)) i r * (fun i => ↑((fun i => u ↑(e i)) i)) j r = if i = j then 1 else 0
  rw [← ip_def]; split_ifs with p
  --> p : i = j  ⊢ (ip ((fun i => u ↑(e i)) i)) ((fun i => u ↑(e i)) j) = 1
  · rw [p]; /-> ⊢ (ip ((fun i => u ↑(e i)) j)) ((fun i => u ↑(e i)) j) = 1 -/ exact (h _ (e j).2).1
  --> p : ¬i = j  ⊢ (ip ((fun i => u ↑(e i)) i)) ((fun i => u ↑(e i)) j) = 0
  · exact (h _ (e i).2).2 _ (e j).2 (by simpa using p)
def ESet : Set ℝ := {E | ∃ (α : Fin 13 → Space → ℝ) (β : Fin 12 → Space → ℝ), AreOrbitals α ∧ AreOrbitals β ∧ E = hartreeFock nuclei α β}
theorem upper_of {s t : Finset ι} {u v} (hu : ON s u) (hv : ON t v) (cs : s.card = 13) (ct : t.card = 12) {B}
    (h : one s u + one t v + elec (dens s u + dens t v) < B) : ∃ E ∈ ESet, E < B := by
  obtain ⟨F, f1, f2⟩ := hu.approx; obtain ⟨G, g1, g2⟩ := hv.approx
  --> F : ι → ℕ → TF;  f1 : ∀ i ∈ s, Ap (F i) (u i);  f2 : ∀ᶠ (n : ℕ) in atTop, ON s fun x => F x n
  --> G : ι → ℕ → TF;  g1 : ∀ i ∈ t, Ap (G i) (v i);  g2 : ∀ᶠ (n : ℕ) in atTop, ON t fun x => G x n
  have c : Cv (fun n => dens s (F · n) + dens t (G · n)) (dens s u + dens t v) := (Converges.add (one_lim f1).2 (one_lim g1).2).congr (by simp) (by simp)
  have l := ((one_lim f1).1.add (one_lim g1).1).add ((((c.cd c).div_const 2).const_add (nuclearRepulsion nuclei)).sub
    (Converges.integral_mul (V := fun r => (nuclei.map fun n => n.1 / ‖r - n.2‖).sum) c (by fun_prop)))
  obtain ⟨n, p, q, r⟩ := (f2.and (g2.and (l.eventually (gt_mem_nhds h)))).exists
  --> n : ℕ;  p : ON s fun x => F x n;  q : ON t fun x => G x n
  --> r : ((one s fun x => F x n) + one t fun x => G x n) + (nuclearRepulsion nuclei + (cd ((dens s fun x => F x n) + dens t fun x => G x n)) ((dens s fun x => F x n) + dens t fun x => G x n) / 2 - ∫ (x : Space), (List.map (fun n => n.1 / ‖x - n.2‖) nuclei).sum * ↑((fun n => (dens s fun x => F x n) + dens t fun x => G x n) n) x) < B
  obtain ⟨a, a1, a2, a3⟩ := p.fin (fun i hi => (f1 i hi).test n) cs
  --> a : Fin 13 → TF;  a1 : AreOrbitals fun i => ↑(a i);  a2 : one univ a = one s fun x => F x n
  --> a3 : dens univ a = dens s fun x => F x n
  obtain ⟨b, b1, b2, b3⟩ := q.fin (fun i hi => (g1 i hi).test n) ct
  --> b : Fin 12 → TF;  b1 : AreOrbitals fun i => ↑(b i);  b2 : one univ b = one t fun x => G x n
  --> b3 : dens univ b = dens t fun x => G x n
  exact ⟨_, ⟨_, _, a1, b1, rfl⟩, by rw [hf_eq, a2, a3, b2, b3]; /-> ⊢ ((one s fun x => F x n) + one t fun x => G x n) + elec ((dens s fun x => F x n) + dens t fun x => G x n) < B -/ exact r⟩
theorem orb_TF {n} {α : Fin n → Space → ℝ} (h : AreOrbitals α) : ∃ a : Fin n → TF, ON univ a ∧ α = fun i => (a i).fn :=
  ⟨fun i => .mk _ (Test.trial ⟨(h.1 i).1, (h.1 i).2⟩), fun i _ => by simp [ip_def, h.2], by simp⟩
theorem ON.bessel {s : Finset ι} {u} (h : ON s u) (f : TF) : ∑ i ∈ s, ip f (u i) * ip f (u i) ≤ ip f f := by
  classical
  have m (f : TF) : MemLp f.fn 2 := Decays₂.memLp (f := fun x => f x) (by fun_prop)
  have := QM.bessel s (fun i _ => m (u i)) (fun i hi j hj => by rw [← ip_def]; split_ifs with p; exacts [p ▸ (h i hi).1, (h i hi).2 j hj p]) (m f)
  --> this : ∑ i ∈ s, (∫ (x : Space), ↑(u i) x * ↑f x) ^ 2 ≤ ∫ (x : Space), ↑f x ^ 2
  simpa only [sq, ← ip_def, ip_comm _ f] using this

theorem two_body {A : BF} {c : TF} (h : ∀ y f, coul y f f / 2 ≤ A f f + c y * ip f f) (s : Finset ι) (w : ι → ℝ) (u : ι → TF) :
    0 ≤ ∑ i ∈ s, ∑ j ∈ s, w i * w j * ((A (u i) (u j) + ip (c * u i) (u j)) * ip (u i) (u j) - cd (u i * u j) (u i * u j) / 2) := by
  have e (f g : TF) (y) : f y * g y * coul y f g = ∫ x, (f * g) y * (f * g) x / ‖y - x‖ := by
    rw [coul, wp_def, ← integral_const_mul]; congr 1; ext x; simp only [TF.mul_apply, norm_sub_rev y]; /-> x : Space  ⊢ ↑f y * ↑g y * (1 / ‖x - y‖ * (↑f x * ↑g x)) = ↑f y * ↑g y * (↑f x * ↑g x) / ‖x - y‖ -/ ring
  have k (f g : TF) : ∃ F : Space → ℝ, Integrable F ∧ (∀ y, F y = f y * g y * (A f g + c y * ip f g - coul y f g / 2)) ∧ (A f g + ip (c * f) g) * ip f g - cd (f * g) (f * g) / 2 = ∫ y, F y := by
    have i1 := (intR f.rapid g.rapid).const_mul (A f g); have i2 := (intR (c * f).rapid g.rapid).const_mul (ip f g)
    --> i1 : Integrable (fun x => (A f) g * (↑f x * ↑g x)) volume
    --> i2 : Integrable (fun x => (ip f) g * (↑(c * f) x * ↑g x)) volume
    have i3 := (Electrostatics.integrable (f * g).rapid (f * g).rapid).integral_prod_left.div_const 2
    --> i3 : Integrable (fun x => (∫ (y : Space), ↑(f * g) (x, y).1 * ↑(f * g) (x, y).2 / ‖(x, y).1 - (x, y).2‖) / 2) volume
    refine ⟨_, (i1.fun_add i2).sub' i3, fun y => by simp only [← e]; simp; ring, ?_⟩
    --> ⊢ … = ∫ (y : Space), (A f) g * (↑f y * ↑g y) + (ip f) g * (↑(c * f) y * ↑g y) - (∫ (y_1 : Space), ↑(f * g) (y, y_1).1 * ↑(f * g) (y, y_1).2 / ‖(y, y_1).1 - (y, y_1).2‖) / 2
    rw [integral_sub (i1.fun_add i2) i3, integral_add i1 i2]; simp only [integral_const_mul, integral_div, ← ip_def, ← cd_def]; /-> ⊢ … = (A f) g * (ip f) g + (ip f) g * (ip (c * f)) g - (cd (f * g)) (f * g) / 2 -/ ring
  choose F f1 f2 f3 using k
  --> F : TF → TF → Space → ℝ;  f1 : ∀ (f g : TF), Integrable (F f g) volume
  --> f2 : ∀ (f g : TF) (y : Space), F f g y = ↑f y * ↑g y * ((A f) g + ↑c y * (ip f) g - ((coul y) f) g / 2)
  --> f3 : ∀ (f g : TF), ((A f) g + (ip (c * f)) g) * (ip f) g - (cd (f * g)) (f * g) / 2 = ∫ (y : Space), F f g y
  simp only [f3, ← integral_const_mul, ← sum_product']
  --> ⊢ 0 ≤ ∑ x ∈ s ×ˢ s, ∫ (a : Space), w x.1 * w x.2 * F (u x.1) (u x.2) a
  rw [← integral_finsetSum _ fun _ _ => (f1 _ _).const_mul _]
  --> ⊢ 0 ≤ ∫ (a : Space), ∑ i ∈ s ×ˢ s, w i.1 * w i.2 * F (u i.1) (u i.2) a ∂volume
  refine integral_nonneg fun y => (sub_nonneg.2 (h y (∑ i ∈ s, (w i * u i y) • u i))).trans_eq ?_
  --> y : Space
  --> ⊢ (A (∑ i ∈ s, (w i * ↑(u i) y) • u i)) (∑ i ∈ s, (w i * ↑(u i) y) • u i) + ↑c y * (ip (∑ i ∈ s, (w i * ↑(u i) y) • u i)) (∑ i ∈ s, (w i * ↑(u i) y) • u i) - ((coul y) (∑ i ∈ s, (w i * ↑(u i) y) • u i)) (∑ i ∈ s, (w i * ↑(u i) y) • u i) / 2 = ∑ i ∈ s ×ˢ s, w i.1 * w i.2 * F (u i.1) (u i.2) y
  simp only [map_sum, map_smul, LinearMap.sum_apply, LinearMap.smul_apply, smul_eq_mul, mul_sum, sum_div, ← sum_add_distrib, ← sum_sub_distrib, sum_product_right, f2]
  --> ⊢ ∑ x ∈ s, ∑ x_1 ∈ s, (w x * ↑(u x) y * (w x_1 * ↑(u x_1) y * (A (u x_1)) (u x)) + ↑c y * (w x * ↑(u x) y * (w x_1 * ↑(u x_1) y * (ip (u x_1)) (u x))) - w x * ↑(u x) y * (w x_1 * ↑(u x_1) y * ((coul y) (u x_1)) (u x)) / 2) = ∑ x ∈ s, ∑ x_1 ∈ s, w x_1 * w x * (↑(u x_1) y * ↑(u x) y * ((A (u x_1)) (u x) + ↑c y * (ip (u x_1)) (u x) - ((coul y) (u x_1)) (u x) / 2))
  exact sum_congr rfl fun _ _ => sum_congr rfl fun _ _ => by ring
end HF
end
end

-- Module Final
def Final.Facts : Prop :=
  (((0 : ℕ) < (Numerics.«NMS»)) ∧ (((Numerics.«mg» (0 : ℕ)) = (0 : ℝ)) ∧ (((Numerics.«mg» (Numerics.«NMS»)) = (0 : ℝ)) ∧ (∀ «s» : ℕ, «s» < (Numerics.«NS») → (((0 : ℕ) < (Numerics.«sdg» «s»)) ∧ (((Numerics.«sat» «s») < (4 : ℕ)) ∨ ((Numerics.«vnuc» «s») = (0 : ℝ)))))))) ∧
  … (the rest restates the numerics in Lean)
section
noncomputable section
namespace HF
open QM Finset Real Numerics

def oset (u : ℕ) : Finset (Σ _ : ℕ, ℕ) := (range 3).sigma fun c => range (nN u (cm c))
def oo (u : ℕ) (p : Σ _ : ℕ, ℕ) : TF := ch p.1 (vec (orb u (cm p.1) p.2))
theorem cl0 (B f g) : cl B 0 f g = B f g := by simp [cl_def]
theorem pr_TX {w a} (h : pj (npi w a) = 0) : pr (npi w a) = TX (nxx w a) := by
  have := gg_exp (psh (npi w a)) 0 0 1 one_pos
  --> this : (sm 0) (gg (psh (npi w a)) 0) = lc 1 (E1 (psh (npi w a)) 0) (TP (psh (npi w a)) NS 0)
  rw [sm_zero] at this
  --> this : gg (psh (npi w a)) 0 = lc 1 (E1 (psh (npi w a)) 0) (TP (psh (npi w a)) NS 0)
  rw [pr, h, this, TX, nxx, Nat.mul_div_cancel _ (by omega), Nat.mul_mod_left, Nat.mul_add_div (by omega), Nat.mul_add_mod, Nat.div_eq_of_lt (Nat.lt_succ_self _), Nat.mod_succ]
  --> ⊢ lc 1 (E1 (psh (npi w a)) 0) (TP (psh (npi w a)) NS 0) = TP (psh (npi w a) + 0) NS (0 / 9) (0 % 9)
  simp [lc, E1, qm_product, sb]; rw [qm_expansion]; simp
theorem enn : nuclearRepulsion nuclei = ENN := …  -- left out, as it's much like another proof
def Vn (r : Space) : ℝ := (nuclei.map fun n => n.1 / ‖r - n.2‖).sum
theorem Vn_w : Weight Vn := by unfold Vn; fun_prop
theorem Vn_eq (x) : Vn x = ∑ a ∈ range 4, ZN a / ‖x - cen a‖ := by simp [Vn, nuclei, sum_range_succ, ZN, cen, RC, add_assoc]
def Vs (w : ℕ) (x : Space) : ℝ := ∑ a ∈ range 4, ZN a * softCoulomb √(sa (psh (npi w a))) ‖x - cen a‖
theorem Vs_w (w) : Weight (Vs w) := by unfold Vs; /-> ⊢ Weight fun x => ∑ a ∈ range 4, ZN a * softCoulomb √(sa (psh (npi w a))) ‖x - cen a‖ -/ fun_prop
theorem ae_cen : ∀ᵐ x : Space, ∀ a, 0 < ‖x - cen a‖ := ae_all_iff.2 fun a => by filter_upwards [volume.ae_ne (cen a)] with x h; /-> x : Space;  h : x ≠ cen a  ⊢ 0 < ‖x - cen a‖ -/ simpa [sub_eq_zero]
def sdn (w : ℕ) : TF := nuc 0 + (1 / (4 * π)) • Lv 0 (vhs w)
theorem cd_sdn (f w) : cd f (sdn w) = cd f (nuc 0) + ip f (vec (vhs w)) := by
  have := (pot_vec 0 1 (vhs w)).cd f
  --> this : (cd f) ((hm 0 1) (Lv 0 (vhs w))) = 4 * π * (ip f) ((hm 0 1) (vec (vhs w)))
  simp only [hm_zero] at this; rw [sdn, map_add, map_smul, this, smul_eq_mul]; /-> this : (cd f) (Lv 0 (vhs w)) = 4 * π * (ip f) (vec (vhs w))  ⊢ (cd f) (nuc 0) + 1 / (4 * π) * (4 * π * (ip f) (vec (vhs w))) = (cd f) (nuc 0) + (ip f) (vec (vhs w)) -/ field_simp
theorem ip_dens {ι} (s : Finset ι) (u v) : ip (dens s u) v = ∑ i ∈ s, ip (v * u i) (u i) := by
  simp only [dens, map_sum, LinearMap.sum_apply]; /-> ⊢ ∑ d ∈ s, (ip (u d * u d)) v = ∑ i ∈ s, (ip (v * u i)) (u i) -/ exact sum_congr rfl fun i _ => ip_congr fun x => by simp; /-> i : ι;  x✝ : i ∈ s;  x : Space  ⊢ ↑(u i) x * ↑(u i) x * ↑v x = ↑v x * ↑(u i) x * ↑(u i) x -/ ring

variable (F : Shell.Facts) (J : Job.Facts)
include J in
theorem cd_nuc {w} (hw : w < 2) (f) : cd f (nuc w) = ∫ x, Vs w x * f x := by
  simp only [nuc, lc_right, Vs, sum_mul]
  --> ⊢ ∑ i ∈ range 4, nz w i * (cd f) (pr (npi w i)) = ∫ (x : Space), ∑ i ∈ range 4, ZN i * softCoulomb √(sa (psh (npi w i))) ‖x - cen i‖ * ↑f x
  rw [integral_finsetSum _ fun a _ => (Weight.mul_rapid (by fun_prop) f.rapid).integrable]; refine sum_congr rfl fun a ha => ?_
  --> a : ℕ;  ha : a ∈ range 4
  --> ⊢ nz w a * (cd f) (pr (npi w a)) = ∫ (a_1 : Space), ZN a * softCoulomb √(sa (psh (npi w a))) ‖a_1 - cen a‖ * ↑f a_1
  obtain ⟨-, p, q⟩ := J.2.2.2.1 w hw a (mem_range.1 ha)
  --> p : pj (npi w a) = 0;  q : sat (psh (npi w a)) = a
  rw [cd_def, ← integral_const_mul]; congr 1; ext x
  --> x : Space
  --> ⊢ nz w a * ∫ (y : Space), ↑f x * ↑(pr (npi w a)) y / ‖x - y‖ = ZN a * softCoulomb √(sa (psh (npi w a))) ‖x - cen a‖ * ↑f x
  have s := sa_pos (psh (npi w a))
  --> s : 0 < sa (psh (npi w a))
  have := hermiteGauss_coulomb (l := ![0, 0, 0]) (P := cen a) (C := x) s
  --> this : ∫ (x_1 : Space), 1 / ‖x_1 - x‖ * hermiteGauss (sa (psh (npi w a))) ![0, 0, 0] (cen a - x_1) = 2 * π / sa (psh (npi w a)) * hermiteCoulomb 0 (sa (psh (npi w a))) ![0, 0, 0] (cen a - x)
  rw [hermiteCoulomb_zero, ← nsq, show ![0, 0, 0] = (0 : Fin 3 → ℕ) by decide] at this
  --> this : ∫ (x_1 : Space), 1 / ‖x_1 - x‖ * hermiteGauss (sa (psh (npi w a))) 0 (cen a - x_1) = 2 * π / sa (psh (npi w a)) * ((-2 * sa (psh (npi w a))) ^ 0 * boys 0 (sa (psh (npi w a)) * ‖cen a - x‖ ^ 2))
  simp only [hermiteGauss_zero, one_div_mul_eq_div, norm_sub_rev (cen a), norm_sub_rev _ x] at this
  --> this : ∫ (x_1 : Space), rexp (-sa (psh (npi w a)) * ‖x_1 - cen a‖ ^ 2) / ‖x - x_1‖ = 2 * π / sa (psh (npi w a)) * ((-2 * sa (psh (npi w a))) ^ 0 * boys 0 (sa (psh (npi w a)) * ‖x - cen a‖ ^ 2))
  simp only [pr, gg_rad, p, q, pow_zero, one_mul, mul_div_assoc (f x), integral_const_mul, this, softCoulomb_eq_boys, sq_sqrt s.le, nz]
  --> ⊢ ZN a * (sa (psh (npi w a)) * √(sa (psh (npi w a))) / (π * √π)) * (↑f x * (2 * π / sa (psh (npi w a)) * boys 0 (sa (psh (npi w a)) * ‖x - cen a‖ ^ 2))) = ZN a * (2 * √(sa (psh (npi w a))) / √π * boys 0 (sa (psh (npi w a)) * ‖x - cen a‖ ^ 2)) * ↑f x
  field_simp
include F J
theorem DSS_eq (w) : cd (sdn w) (sdn w) = DSS w := by
  have n := J.2.2.2.1 0 two_pos
  --> n : ∀ a < 4, npi 0 a < NP ∧ pj (npi 0 a) = 0 ∧ sat (psh (npi 0 a)) = a
  have a : cd (nuc 0) (nuc 0) = ∑ a ∈ range 4, nz 0 a * ∑ b ∈ range 4, nz 0 b * Gf 0 (nxx 0 a) (nxx 0 b) := by
    rw [nuc, lc_left]; refine sum_congr rfl fun a ha => ?_; rw [lc_right]; congr 1; refine sum_congr rfl fun b hb => ?_
    --> a : ℕ;  ha : a ∈ range 4;  b : ℕ;  hb : b ∈ range 4
    --> ⊢ nz 0 b * (cd (pr (npi 0 a))) (pr (npi 0 b)) = nz 0 b * Gf 0 (nxx 0 a) (nxx 0 b)
    rw [pr_TX (n a (mem_range.1 ha)).2.1, pr_TX (n b (mem_range.1 hb)).2.1, ← Gf_eq, cl0]
  have b : ip (nuc 0) (vec (vhs w)) = ∑ a ∈ range 4, nz 0 a * ∑ l ∈ range NP, vhs w l * SM 0 0 (npi 0 a) l := by
    rw [nuc, lc_left]; refine sum_congr rfl fun a ha => ?_; congr 1
    --> a : ℕ;  ha : a ∈ range 4
    --> ⊢ (ip (pr (npi 0 a))) (vec (vhs w)) = ∑ l ∈ range NP, vhs w l * SM 0 0 (npi 0 a) l
    exact on_vec (fun j hj => by rw [← SM_eq F _ _ (n a (mem_range.1 ha)).1 hj, cl0, sm_zero]) _
  rw [cd_sdn, cd_comm, cd_sdn, DSS, ← a, ← b, ← on_vec fun j => Lv_ip F 0 (vhs w), cl0, sdn]
  --> ⊢ (cd (nuc 0)) (nuc 0) + (ip (nuc 0)) (vec (vhs w)) + (ip (nuc 0 + (1 / (4 * π)) • Lv 0 (vhs w))) (vec (vhs w)) = (cd (nuc 0)) (nuc 0) + 2 * (ip (nuc 0)) (vec (vhs w)) + 1 / (4 * π) * (ip (Lv 0 (vhs w))) (vec (vhs w))
  simp only [map_add, map_smul, LinearMap.add_apply, LinearMap.smul_apply, smul_eq_mul]; /-> ⊢ … + ((ip (nuc 0)) (vec (vhs w)) + …) = (cd (nuc 0)) (nuc 0) + 2 * (ip (nuc 0)) (vec (vhs w)) + 1 / (4 * π) * (ip (Lv 0 (vhs w))) (vec (vhs w)) -/ ring
theorem XL_le {u} (u0 : u ≠ 0) (hu : u < 4) : XL u ≤ ∑ p ∈ oset u, ∑ q ∈ oset u, cd (oo u p * oo u q) (oo u p * oo u q) := by
  simp only [oset, sum_sigma]; refine sum_le_sum fun c hc => sum_le_sum fun a ha => ?_
  --> c : ℕ;  hc : c ∈ range 3;  a : ℕ;  ha : a ∈ range (nN u ((c + 1) / 2))
  --> ⊢ ∑ t ∈ range 3, ∑ j ∈ range (nN u ((t + 1) / 2)), ntw ((c + 1) / 2) t * (4 * π * FK (jid u ((c + 1) / 2) t j) a a) ≤ ∑ a_1 ∈ range 3, ∑ s ∈ range (nN u (cm a_1)), (cd (oo u ⟨c, a⟩ * oo u ⟨a_1, s⟩)) (oo u ⟨c, a⟩ * oo u ⟨a_1, s⟩)
  rw [mem_range] at hc ha
  --> hc : c < 3;  ha : a < nN u ((c + 1) / 2)
  trans ∑ t ∈ range 3, ∑ j ∈ range (nN u (cm t)), tw (cm c) t * cl cd (tq (cm c) t) (psi u (cm c) t j a) (psi u (cm c) t j a)
  --> ⊢ … ≤ ∑ t ∈ range 3, ∑ j ∈ range (nN u (cm t)), tw (cm c) t * ((cl cd (tq (cm c) t)) (psi u (cm c) t j a)) (psi u (cm c) t j a)
  · refine sum_le_sum fun t ht => sum_le_sum fun j hj => mul_le_mul_of_nonneg_left ?_ (by unfold ntw; /-> t : ℕ;  ht : t ∈ range 3;  j : ℕ;  hj : j ∈ range (nN u ((t + 1) / 2))  ⊢ 0 ≤ if t = 0 then 1 else if (c + 1) / 2 = 0 then if t = 1 then 2 else 0 else if (c + 1) / 2 = 1 ∧ t = 2 then 1 / 4 else 1 / 2 -/ positivity)
    --> t : ℕ;  ht : t ∈ range 3;  j : ℕ;  hj : j ∈ range (nN u ((t + 1) / 2))
    --> ⊢ 4 * π * FK (jid u ((c + 1) / 2) t j) a a ≤ ((cl cd (tq (cm c) t)) (psi u (cm c) t j a)) (psi u (cm c) t j a)
    have ha : a < nX u (cm c) := by rw [nX, if_neg u0]; /-> ⊢ a < nN u (cm c) -/ exact ha
    change 4 * π * FK (jid u (cm c) t j) a a ≤ _
    --> ⊢ 4 * π * FK (jid u (cm c) t j) a a ≤ ((cl cd (tq (cm c) t)) (psi u (cm c) t j a)) (psi u (cm c) t j a)
    rw [← FK_eq F J hu (by rw [if_neg u0, cm]; omega) (mem_range.1 ht) (mem_range.1 hj) ha ha]
    --> ⊢ 4 * π * ((cl ip (tq (cm c) t)) (2 • psi u (cm c) t j a - fL u (cm c) t j a)) (fV u (cm c) t j a) ≤ …
    have := (ps_cd.cl (tq (cm c) t)).pos (psi u (cm c) t j a - fL u (cm c) t j a)
    --> this : 0 ≤ ((cl cd (tq (cm c) t)) (psi u (cm c) t j a - fL u (cm c) t j a)) (psi u (cm c) t j a - fL u (cm c) t j a)
    rw [(ps_cd.cl _).expand_sub] at this
    --> this : 0 ≤ ((cl cd (tq (cm c) t)) (psi u (cm c) t j a)) (psi u (cm c) t j a) - 2 * ((cl cd (tq (cm c) t)) (psi u (cm c) t j a)) (fL u (cm c) t j a) + ((cl cd (tq (cm c) t)) (fL u (cm c) t j a)) (fL u (cm c) t j a)
    have k (f) : cl cd (tq (cm c) t) f (fL u (cm c) t j a) = 4 * π * cl ip (tq (cm c) t) f (fV u (cm c) t j a) := by simp only [cl_def]; /-> ⊢ (cd ((hm (tq (cm c) t) 1) f)) ((hm (tq (cm c) t) 1) (fL u (cm c) t j a)) = 4 * π * (ip ((hm (tq (cm c) t) 1) f)) ((hm (tq (cm c) t) 1) (fV u (cm c) t j a)) -/ exact (pot_vec _ _ _).cd _
    rw [k, k] at this
    --> this : 0 ≤ … - 2 * (4 * π * ((cl ip (tq (cm c) t)) (psi u (cm c) t j a)) (fV u (cm c) t j a)) + 4 * π * ((cl ip (tq (cm c) t)) (fL u (cm c) t j a)) (fV u (cm c) t j a)
    simp only [map_sub, map_smul, LinearMap.sub_apply, LinearMap.smul_apply, smul_eq_mul]; /-> ⊢ 4 * π * (2 * ((cl ip (tq (cm c) t)) (psi u (cm c) t j a)) (fV u (cm c) t j a) - ((cl ip (tq (cm c) t)) (fL u (cm c) t j a)) (fV u (cm c) t j a)) ≤ … -/ linarith
  --> ⊢ ∑ t ∈ range 3, ∑ j ∈ range (nN u (cm t)), tw (cm c) t * ((cl cd (tq (cm c) t)) (psi u (cm c) t j a)) (psi u (cm c) t j a) ≤ …
  · simp only [oo, mul_comm (ch c _), sum_range_succ _ 2, sum_range_succ _ 1, sum_range_one, cm0, cm1, cm2, add_assoc, ← sum_add_distrib, ch_mul (by omega : 0 < 3), ch_mul (by omega : 1 < 3), ch_mul (by omega : 2 < 3)]
    have v : vx u (cm c) a = orb u (cm c) a := funext fun _ => if_neg u0
    refine add_le_add (sum_le_sum fun j _ => le_of_eq ?_) (sum_le_sum fun j _ => le_of_eq ?_)
    --> j : ℕ;  x✝ : j ∈ range (nN u 0)
    --> ⊢ tw (cm c) 0 * ((cl cd (tq (cm c) 0)) (psi u (cm c) 0 j a)) (psi u (cm c) 0 j a) = (cd (ZZ 0 c fun t => (sm (t / 2)) (vec (orb u 0 j) * vec (orb u (cm c) a)))) (ZZ 0 c fun t => (sm (t / 2)) (vec (orb u 0 j) * vec (orb u (cm c) a)))
    · simp [tw, tq, ZZ, psi, v, ch, inv_cd.block (ax_mul (ax_vec _) (ax_vec _)) (ax_mul (ax_vec _) (ax_vec _)), show ang (cm c) (cw c) (cw c) = 1 by interval_cases c <;> simp [ang]]
    --> j : ℕ;  x✝ : j ∈ range (nN u 1)  ⊢ (long)
    · rw [inv_cd.ZZ (fun _ => ax_sm _ (ax_mul (ax_vec _) (ax_vec _))) (fun _ => ax_sm _ (ax_mul (ax_vec _) (ax_vec _))) (by omega) (by omega), if_pos rfl]; simp only [psi, v, cm1, cm2]
theorem GS_on {u o} (hu : u < 2) (ho : o < 2) (n) (hn : n ≤ nO (u + 2) o) : ∀ j < n, ∀ k < n, cl ip o (vec (GS u o j)) (vec (GS u o k)) = if j = k then 1 else 0 := by
  induction n with
  --> hn : 0 ≤ nO (u + 2) o
  --> ⊢ ∀ j < 0, ∀ k < 0, ((cl ip o) (vec (GS u o j))) (vec (GS u o k)) = if j = k then 1 else 0
  | zero => simp
  | succ n ih =>
    --> ih : n ≤ nO (u + 2) o → ∀ j < n, ∀ k < n, ((cl ip o) (vec (GS u o j))) (vec (GS u o k)) = if j = k then 1 else 0
    --> hn : n + 1 ≤ nO (u + 2) o
    --> ⊢ ∀ j < n + 1, ∀ k < n + 1, ((cl ip o) (vec (GS u o j))) (vec (GS u o k)) = if j = k then 1 else 0
    have ih := ih (by omega)
    --> ih : ∀ j < n, ∀ k < n, ((cl ip o) (vec (GS u o j))) (vec (GS u o k)) = if j = k then 1 else 0
    have p := J.1 u hu o ho n hn
    --> p : 0 < ∑ l ∈ range NP, raw u o n l * SR u o n l - ∑ k ∈ range n, (∑ l ∈ range NP, GS u o k l * SR u o n l) ^ 2
    have s (x : ℕ → ℝ) : ∑ l ∈ range NP, x l * SR u o n l = cl ip o (vec (raw u o n)) (vec x) := (on_vec (fun j => vec_ip0 F _ _) _).symm
    have e : GS u o n = fun i => (√(∑ l ∈ range NP, raw u o n l * SR u o n l - ∑ k ∈ range n, (∑ l ∈ range NP, GS u o k l * SR u o n l) ^ 2))⁻¹ * (raw u o n i - ∑ k ∈ range n, (∑ l ∈ range NP, GS u o k l * SR u o n l) * GS u o k i) := by
      ext i; /-> i : ℕ  ⊢ GS u o n i = … -/ rw [GS, div_eq_inv_mul]
    have e := congrArg vec e
    --> e : vec (GS u o n) = vec …
    rw [vec_mul, vec_sub, vec_sum] at e
    --> e : vec (GS u o n) = … • (vec (raw u o n) - lc n (fun k => ∑ l ∈ range NP, GS u o k l * SR u o n l) fun j => vec (GS u o j))
    have q := sq_sqrt p.le; have q0 := sqrt_pos.2 p
    --> q : √(∑ l ∈ range NP, raw u o n l * SR u o n l - ∑ k ∈ range n, (∑ l ∈ range NP, GS u o k l * SR u o n l) ^ 2) ^ 2 = ∑ l ∈ range NP, raw u o n l * SR u o n l - ∑ k ∈ range n, (∑ l ∈ range NP, GS u o k l * SR u o n l) ^ 2
    --> q0 : 0 < √(∑ l ∈ range NP, raw u o n l * SR u o n l - ∑ k ∈ range n, (∑ l ∈ range NP, GS u o k l * SR u o n l) ^ 2)
    generalize √_ = d at e q q0; simp only [s] at e q
    --> d : ℝ;  q0 : 0 < d
    --> e : vec (GS u o n) = d⁻¹ • (vec (raw u o n) - lc n (fun k => ((cl ip o) (vec (raw u o n))) (vec (GS u o k))) fun j => vec (GS u o j))
    --> q : d ^ 2 = ((cl ip o) (vec (raw u o n))) (vec (raw u o n)) - ∑ x ∈ range n, ((cl ip o) (vec (raw u o n))) (vec (GS u o x)) ^ 2
    have c := (ps_ip.cl o).comm
    --> c : ∀ (f g : TF), ((cl ip o) f) g = ((cl ip o) g) f
    have z (k) (hk : k < n) : cl ip o (vec (GS u o k)) (vec (GS u o n)) = 0 := by
      rw [e, map_smul, map_sub, lc_right, sum_congr rfl fun j hj => by rw [ih k hk j (mem_range.1 hj)]]; /-> ⊢ d⁻¹ • (((cl ip o) (vec (GS u o k))) (vec (raw u o n)) - ∑ j ∈ range n, ((cl ip o) (vec (raw u o n))) (vec (GS u o j)) * if k = j then 1 else 0) = 0 -/ simp [hk, c (vec (GS u o k))]
    have z1 : cl ip o (vec (GS u o n)) (vec (GS u o n)) = 1 := by
      nth_rw 2 [e]; rw [map_smul, map_sub, lc_right, sum_eq_zero fun k hk => by rw [c (vec (GS u o n)), z k (mem_range.1 hk), mul_zero], c, e, map_smul, map_sub, lc_right]
      --> ⊢ d⁻¹ • (d⁻¹ • (((cl ip o) (vec (raw u o n))) (vec (raw u o n)) - ∑ i ∈ range n, ((cl ip o) (vec (raw u o n))) (vec (GS u o i)) * ((cl ip o) (vec (raw u o n))) (vec (GS u o i))) - 0) = 1
      simp only [← sq, ← q, smul_eq_mul, sub_zero]; /-> ⊢ d⁻¹ * (d⁻¹ * d ^ 2) = 1 -/ field_simp
    intro j hj k hk
    --> j : ℕ;  hj : j < n + 1;  k : ℕ;  hk : k < n + 1
    rcases Nat.lt_succ_iff_lt_or_eq.1 hj with a | a <;> rcases Nat.lt_succ_iff_lt_or_eq.1 hk with b | b
    --> a : j < n;  b : k < n
    · exact ih j a k b
    --> a : j < n;  b : k = n
    · rw [b, z j a, if_neg a.ne]
    --> a : j = n;  b : k < n
    · rw [a, c, z k b, if_neg b.ne']
    --> a : j = n;  b : k = n
    · rw [a, b, z1, if_pos rfl]
theorem upper (G : Gram.Facts) (S : Schur.Facts) (Z : Final.Facts) {B} (h : UPPER < B) : ∃ E ∈ ESet, E < B := by
  obtain ⟨c1, c2, c3, c4⟩ := Z.2.2.2.1
  --> c1 : nO 2 0 + nO 2 1 + nO 2 1 = 13;  c2 : nO 3 0 + nO 3 1 + nO 3 1 = 12;  c3 : nO 2 0 ≤ 9
  --> c4 : nO 3 0 ≤ 9
  have on (u) (hu : u < 2) : ON (oset (u + 2)) (oo (u + 2)) := by
    suffices k : ∀ p ∈ oset (u + 2), ∀ q ∈ oset (u + 2), ip (oo (u + 2) p) (oo (u + 2) q) = if p = q then 1 else 0 from fun p hp => ⟨by simp [k p hp p hp], fun q hq n => by simp [k p hp q hq, n]⟩
    rintro ⟨c, j⟩ hp ⟨d, k⟩ hq
    --> c j : ℕ;  hp : ⟨c, j⟩ ∈ oset (u + 2);  d k : ℕ;  hq : ⟨d, k⟩ ∈ oset (u + 2)
    --> ⊢ (ip (oo (u + 2) ⟨c, j⟩)) (oo (u + 2) ⟨d, k⟩) = if ⟨c, j⟩ = ⟨d, k⟩ then 1 else 0
    simp only [oset, mem_sigma, mem_range, nN, if_neg (by omega : ¬u + 2 < 2)] at hp hq
    --> hp : c < 3 ∧ j < nO (u + 2) (cm c);  hq : d < 3 ∧ k < nO (u + 2) (cm d)
    rw [oo, oo, inv_ip.chan (ax_vec _) (ax_vec _)]
    --> ⊢ (if ⟨c, j⟩.fst = ⟨d, k⟩.fst then ((cl ip (cm ⟨c, j⟩.fst)) (vec (orb (u + 2) (cm ⟨c, j⟩.fst) ⟨c, j⟩.snd))) (vec (orb (u + 2) (cm ⟨d, k⟩.fst) ⟨d, k⟩.snd)) else 0) = if ⟨c, j⟩ = ⟨d, k⟩ then 1 else 0
    by_cases e : c = d; swap; /-> e : ¬c = d -/ simp [e]
    --> e : c = d
    subst e
    --> hq : c < 3 ∧ k < nO (u + 2) (cm c)
    --> ⊢ (if ⟨c, j⟩.fst = ⟨c, k⟩.fst then … (vec (orb (u + 2) (cm ⟨c, k⟩.fst) ⟨c, k⟩.snd)) else 0) = if ⟨c, j⟩ = ⟨c, k⟩ then 1 else 0
    have m : cm c < 2 := by rw [cm]; /-> ⊢ (c + 1) / 2 < 2 -/ omega
    have n9 : nO (u + 2) (cm c) ≤ 9 := by generalize cm c = o at m; clear * - c1 c2 c3 c4 m hu; /-> o : ℕ;  m : o < 2  ⊢ nO (u + 2) o ≤ 9 -/ interval_cases u <;> interval_cases o <;> simp <;> omega
    have o (j) (h : j < 9) : orb (u + 2) (cm c) j = GS u (cm c) j := by ext; /-> ⊢ orb (u + 2) (cm c) j x✝ = GS u (cm c) j x✝ -/ simp [orb, h]
    simp [o j (by omega), o k (by omega), GS_on F J hu m _ le_rfl j hp.2 k hq.2]
  refine upper_of (on 0 two_pos) (on 1 one_lt_two) (by simpa [oset, sum_range_succ, nN] using c1) (by simpa [oset, sum_range_succ, nN] using c2) (lt_of_le_of_lt ?_ h)
  --> ⊢ one (oset (0 + 2)) (oo (0 + 2)) + one (oset (1 + 2)) (oo (1 + 2)) + elec (dens (oset (0 + 2)) (oo (0 + 2)) + dens (oset (1 + 2)) (oo (1 + 2))) ≤ UPPER
  have d (u) : dens (oset (u + 2)) (oo (u + 2)) = ∑ k ∈ range 2, sm k (∑ j ∈ range (nO (u + 2) k), vec (orb (u + 2) k j) * vec (orb (u + 2) k j)) := by
    simp only [dens, oset, sum_sigma, oo, nN, if_neg (by omega : ¬u + 2 < 2), sum_range_succ _ 2, sum_range_succ _ 1, sum_range_one, cm0, cm1, cm2, add_assoc, ← sum_add_distrib, ch0, sm_zero, map_sum]
    --> ⊢ ∑ x ∈ range (nO (u + 2) 0), vec (orb (u + 2) 0 x) * vec (orb (u + 2) 0 x) + ∑ x ∈ range (nO (u + 2) 1), ((ch 1) (vec (orb (u + 2) 1 x)) * (ch 1) (vec (orb (u + 2) 1 x)) + (ch 2) (vec (orb (u + 2) 1 x)) * (ch 2) (vec (orb (u + 2) 1 x))) = ∑ x ∈ range (nO (u + 2) 0), vec (orb (u + 2) 0 x) * vec (orb (u + 2) 0 x) + ∑ x ∈ range (nO (u + 2) 1), (sm 1) (vec (orb (u + 2) 1 x) * vec (orb (u + 2) 1 x))
    congr 1; refine sum_congr rfl fun j _ => ?_; ext x; simp [ch, hh, ze, ss]; /-> j : ℕ;  x✝ : j ∈ range (nO (u + 2) 1);  x : Space  ⊢ x.ofLp 0 * ↑(vec (orb (u + 2) 1 j)) x * (x.ofLp 0 * ↑(vec (orb (u + 2) 1 j)) x) + x.ofLp 1 * ↑(vec (orb (u + 2) 1 j)) x * (x.ofLp 1 * ↑(vec (orb (u + 2) 1 j)) x) = (x.ofLp 0 ^ 2 + x.ofLp 1 ^ 2) * (↑(vec (orb (u + 2) 1 j)) x * ↑(vec (orb (u + 2) 1 j)) x) -/ ring
  have r : dens (oset 2) (oo 2) + dens (oset 3) (oo 3) = rhoU := by
    rw [d 0, d 1, rhoU, ← sum_add_distrib]; /-> ⊢ ∑ x ∈ range 2, ((sm x) (∑ j ∈ range (nO (0 + 2) x), vec (orb (0 + 2) x j) * vec (orb (0 + 2) x j)) + (sm x) (∑ j ∈ range (nO (1 + 2) x), vec (orb (1 + 2) x j) * vec (orb (1 + 2) x j))) = ∑ k ∈ range 2, (sm k) (∑ u ∈ range 2, ∑ j ∈ range (nO (u + 2) k), vec (orb (u + 2) k j) * vec (orb (u + 2) k j)) -/ exact sum_congr rfl fun k _ => by rw [sum_range_succ _ 1, sum_range_one, map_add]
  have t (u) : ∑ p ∈ oset u, kin (oo u p) (oo u p) = OBS u 0 := by
    rw [oset, sum_sigma]; refine sum_congr rfl fun c _ => sum_congr rfl fun j _ => ?_
    --> c : ℕ;  x✝¹ : c ∈ range 3;  j : ℕ;  x✝ : j ∈ range (nN u ((c + 1) / 2))
    --> ⊢ (kin (oo u ⟨c, j⟩)) (oo u ⟨c, j⟩) = ∑ l ∈ range NP, orb u ((c + 1) / 2) j l * ∑ i ∈ range NP, orb u ((c + 1) / 2) j i * if 0 = 0 then KM ((c + 1) / 2) i l else VM 2 ((c + 1) / 2) i l
    refine (pot_vec _ _ _ _).trans ((inv_ip.chan (ax_Lv _ _) (ax_vec _) c c).trans ?_)
    --> ⊢ (if c = c then ((cl ip (cm c)) (Lv (cm ⟨c, j⟩.fst) (orb u (cm ⟨c, j⟩.fst) ⟨c, j⟩.snd))) (vec (orb u (cm ⟨c, j⟩.fst) ⟨c, j⟩.snd)) else 0) = …
    rw [if_pos rfl, on_vec fun j => Lv_ip F _ _]; /-> ⊢ ∑ j_1 ∈ range NP, orb u (cm ⟨c, j⟩.fst) ⟨c, j⟩.snd j_1 * ∑ i ∈ range NP, orb u (cm ⟨c, j⟩.fst) ⟨c, j⟩.snd i * KM (cm c) i j_1 = … -/ rfl
  have v (u) : ip (dens (oset u) (oo u)) (vec (pots 2)) = OBS u 1 := by
    rw [ip_dens, oset, sum_sigma]; refine sum_congr rfl fun c _ => sum_congr rfl fun j _ => ?_
    --> c : ℕ;  x✝¹ : c ∈ range 3;  j : ℕ;  x✝ : j ∈ range (nN u ((c + 1) / 2))
    --> ⊢ (ip (vec (pots 2) * oo u ⟨c, j⟩)) (oo u ⟨c, j⟩) = ∑ l ∈ range NP, orb u ((c + 1) / 2) j l * ∑ i ∈ range NP, orb u ((c + 1) / 2) j i * if 1 = 0 then KM ((c + 1) / 2) i l else VM 2 ((c + 1) / 2) i l
    rw [oo, ch, mul_hm]; refine (inv_ip.chan (ax_mul (ax_vec _) (ax_vec _)) (ax_vec _) c c).trans ?_
    --> ⊢ (if c = c then ((cl ip (cm c)) (vec (pots 2) * vec (orb u (cm ⟨c, j⟩.fst) ⟨c, j⟩.snd))) (vec (orb u (cm ⟨c, j⟩.fst) ⟨c, j⟩.snd)) else 0) = …
    rw [if_pos rfl, on_vec fun j => VM_eq F _ _ _]; /-> ⊢ ∑ j_1 ∈ range NP, orb u (cm ⟨c, j⟩.fst) ⟨c, j⟩.snd j_1 * ∑ j_2 ∈ range NP, orb u (cm ⟨c, j⟩.fst) ⟨c, j⟩.snd j_2 * VM 2 (cm c) j_2 j_1 = … -/ rfl
  have v : ip rhoU (vec (vhs 1)) = OBS 2 1 + OBS 3 1 := by rw [← r, map_add, LinearMap.add_apply, ← v, ← v]; /-> ⊢ (ip (dens (oset 2) (oo 2))) (vec (vhs 1)) + (ip (dens (oset 3) (oo 3))) (vec (vhs 1)) = (ip (dens (oset 2) (oo 2))) (vec (pots 2)) + (ip (dens (oset 3) (oo 3))) (vec (pots 2)) -/ rfl
  have n (w) (hw : w < 2) : cd rhoU (nuc w) = DRN w := by
    rw [← GF_six F, GF, lc_left]; refine sum_congr rfl fun x _ => ?_
    --> x : ℕ;  x✝ : x ∈ range NX
    --> ⊢ hc 6 0 x * (cd (TX x)) (nuc w) = if x / 27 % (NS + 1) = NS ∨ x / 27 % (NS + 1) ≤ x / 27 / (NS + 1) ∧ x % 27 / 9 < 2 ∧ x % 27 % 9 + 1 < sdg (x / 27 / (NS + 1)) + sdg (x / 27 % (NS + 1)) then hc 6 0 x * ∑ a ∈ range 4, nz w a * Gf 0 x (nxx w a) else 0
    split_ifs with k
    --> k : x / 27 % (NS + 1) = NS ∨ x / 27 % (NS + 1) ≤ x / 27 / (NS + 1) ∧ x % 27 / 9 < 2 ∧ x % 27 % 9 + 1 < sdg (x / 27 / (NS + 1)) + sdg (x / 27 % (NS + 1))
    --> ⊢ hc 6 0 x * (cd (TX x)) (nuc w) = hc 6 0 x * ∑ a ∈ range 4, nz w a * Gf 0 x (nxx w a)
    · rw [nuc, lc_right]; congr 1; /-> ⊢ ∑ i ∈ range 4, nz w i * (cd (TX x)) (pr (npi w i)) = ∑ a ∈ range 4, nz w a * Gf 0 x (nxx w a) -/ exact sum_congr rfl fun a ha => by rw [pr_TX (J.2.2.2.1 w hw a (mem_range.1 ha)).2.1, ← Gf_eq, cl0]
    --> k : ¬(x / 27 % (NS + 1) = NS ∨ x / 27 % (NS + 1) ≤ x / 27 / (NS + 1) ∧ x % 27 / 9 < 2 ∧ x % 27 % 9 + 1 < sdg (x / 27 / (NS + 1)) + sdg (x / 27 % (NS + 1)))
    --> ⊢ hc 6 0 x * (cd (TX x)) (nuc w) = 0
    · rw [hc, hcs, if_neg fun h => k (.inl h), if_neg fun h => k (.inr ⟨h.1, h.2.2⟩), zero_mul]
  have e : cd (rhoU - sdn 1) (rhoU - sdn 1) ≤ GG 5 0 0 := by
    rw [show rhoU - sdn 1 = GF 5 0 from (GF_five F J).symm]
    --> ⊢ (cd (GF 5 0)) (GF 5 0) ≤ GG 5 0 0
    simpa [gq, gn, lc, quad, cl0] using GG_le G J (K := 5) (by have := S.2.2.1.2.2; omega) fun _ => 1
  rw [ps_cd.expand_sub, DSS_eq F J, cd_sdn, v, n 0 two_pos] at e
  --> e : (cd rhoU) rhoU - 2 * (DRN 0 + (OBS 2 1 + OBS 3 1)) + DSS 1 ≤ GG 5 0 0
  have a : DRN 1 ≤ ∫ x, Vn x * rhoU x := by
    rw [← n 1 one_lt_two, cd_nuc J one_lt_two]
    --> ⊢ ∫ (x : Space), Vs 1 x * ↑rhoU x ≤ ∫ (x : Space), Vn x * ↑rhoU x
    refine integral_mono_ae ((Vs_w 1).mul_rapid rhoU.rapid).integrable (Vn_w.mul_rapid rhoU.rapid).integrable ?_
    --> ⊢ (fun x => Vs 1 x * ↑rhoU x) ≤ᵐ[volume] fun x => Vn x * ↑rhoU x
    filter_upwards [ae_cen] with x hx
    --> x : Space;  hx : ∀ (a : ℕ), 0 < ‖x - cen a‖  ⊢ Vs 1 x * ↑rhoU x ≤ Vn x * ↑rhoU x
    refine mul_le_mul_of_nonneg_right ?_ (by simp only [← r, dens, TF.add_apply, TF.sum_apply, TF.mul_apply, ← sq]; /-> ⊢ 0 ≤ ∑ i ∈ oset 2, ↑(oo 2 i) x ^ 2 + ∑ i ∈ oset 3, ↑(oo 3 i) x ^ 2 -/ positivity)
    --> ⊢ Vs 1 x ≤ Vn x
    rw [Vn_eq]; /-> ⊢ Vs 1 x ≤ ∑ a ∈ range 4, ZN a / ‖x - cen a‖ -/ exact sum_le_sum fun a _ => by rw [div_eq_mul_one_div]; /-> a : ℕ;  x✝ : a ∈ range 4  ⊢ ZN a * softCoulomb √(sa (psh (npi 1 a))) ‖x - cen a‖ ≤ ZN a * (1 / ‖x - cen a‖) -/ exact mul_le_mul_of_nonneg_left (softCoulomb_le _ (hx a)) (by unfold ZN; /-> ⊢ 0 ≤ if a = 0 then 9 else if a = 1 then 1 else if a = 2 then 3 else 12 -/ positivity)
  simp only [Nat.reduceAdd, r, one, ← sum_div, t, elec, enn, UPPER]; unfold Vn at a
  --> a : DRN 1 ≤ ∫ (x : Space), (List.map (fun n => n.1 / ‖x - n.2‖) nuclei).sum * ↑rhoU x
  --> ⊢ OBS 2 0 / 2 - (∑ i ∈ oset 2, ∑ i_1 ∈ oset 2, (cd (oo 2 i * oo 2 i_1)) (oo 2 i * oo 2 i_1)) / 2 + (OBS 3 0 / 2 - (∑ i ∈ oset 3, ∑ i_1 ∈ oset 3, (cd (oo 3 i * oo 3 i_1)) (oo 3 i * oo 3 i_1)) / 2) + (ENN + (cd rhoU) rhoU / 2 - ∫ (r : Space), (List.map (fun n => n.1 / ‖r - n.2‖) nuclei).sum * ↑rhoU r) ≤ ENN + (OBS 2 0 + OBS 3 0 - XL 2 - XL 3 + GG 5 0 0 - DSS 1) / 2 + OBS 2 1 + OBS 3 1 + DRN 0 - DRN 1
  linarith only [a, e, XL_le F J (u := 2) (by omega) (by omega), XL_le F J (u := 3) (by omega) (by omega)]

theorem nuc_le (Z : Final.Facts) (f : TF) : ∫ x, Vn x * (f * f) x ≤ cd (f * f) (nuc 0) + ip ((vec vhar - vec vtot) * f) f + ∑ a ∈ range 4, (neta a * (4 * kin f f) + nlow a * ip f f) := by
  obtain ⟨⟨m0, m1, m2, m3⟩, z, -⟩ := Z
  --> m0 : 0 < NMS;  m1 : mg 0 = 0;  m2 : mg NMS = 0;  m3 : ∀ s < NS, 0 < sdg s ∧ (sat s < 4 ∨ vnuc s = 0)
  --> z : ∀ a < 4, 0 < neta a ∧ ∀ i < NMS, -nlow a ≤ NPo a (mg i) (mg (i + 1)) 0 + ∑ k ∈ range 8, min 0 (NPo a (mg i) (mg (i + 1)) (k + 1))
  have hy (y : Space) : ∫ x, 1 / ‖x - y‖ ^ 2 * f x ^ 2 ≤ 4 * kin f f := by
    obtain ⟨F, h⟩ := f.ap
    --> F : ℕ → TF;  h : Ap F f
    exact le_of_tendsto_of_tendsto' (h.value.sq.integral_mul (V := fun x => 1 / ‖x - y‖ ^ 2) (by fun_prop)) (h.kin.const_mul 4) fun n => by rw [kin_self]; /-> n : ℕ  ⊢ ∫ (x : Space), 1 / ‖x - y‖ ^ 2 * ↑(F n) x ^ 2 ≤ 4 * ∫ (x : Space), gradSq (↑(F n)) x -/ exact hardy (h.test n) y
  have i0 (y : Space) : Integrable fun x => 1 / ‖x - y‖ ^ 2 * f x ^ 2 := by fun_prop
  have i1 (a) := ((i0 (cen a)).const_mul (neta a)).fun_add ((intR f.rapid f.rapid).const_mul (nlow a))
  --> i1 : ∀ (a : ℕ), Integrable (fun i => neta a * (1 / ‖i - cen a‖ ^ 2 * ↑f i ^ 2) + nlow a * (↑f i * ↑f i)) volume
  have i2 := integrable_finsetSum (range 4) fun a _ => i1 a
  --> i2 : Integrable (fun a => ∑ i ∈ range 4, (neta i * (1 / ‖a - cen i‖ ^ 2 * ↑f a ^ 2) + nlow i * (↑f a * ↑f a))) volume
  have i3 := ((Vs_w 0).mul_rapid (f * f).rapid).integrable
  --> i3 : Integrable (fun x => Vs 0 x * ↑(f * f) x) volume
  have i4 := intR ((vec vhar - vec vtot) * f).rapid f.rapid
  --> i4 : Integrable (fun x => ↑((vec vhar - vec vtot) * f) x * ↑f x) volume
  refine (integral_mono_ae (Vn_w.mul_rapid (f * f).rapid).integrable ((i3.fun_add i4).fun_add i2) ?_).trans ?_
  --> ⊢ (fun x => Vn x * ↑(f * f) x) ≤ᵐ[volume] fun i => Vs 0 i * ↑(f * f) i + ↑((vec vhar - vec vtot) * f) i * ↑f i + ∑ i_1 ∈ range 4, (neta i_1 * (1 / ‖i - cen i_1‖ ^ 2 * ↑f i ^ 2) + nlow i_1 * (↑f i * ↑f i))
  · filter_upwards [ae_cen] with x hx
    --> x : Space;  hx : ∀ (a : ℕ), 0 < ‖x - cen a‖
    --> ⊢ Vn x * ↑(f * f) x ≤ Vs 0 x * ↑(f * f) x + ↑((vec vhar - vec vtot) * f) x * ↑f x + ∑ i ∈ range 4, (neta i * (1 / ‖x - cen i‖ ^ 2 * ↑f x ^ 2) + nlow i * (↑f x * ↑f x))
    have k := sum_le_sum (s := range 4) fun a ha => (((minorant_poles (r₀ := mg 0) (n := 8) (neta a) (-ZN a) (.inl (z a (mem_range.1 ha)).1)).add (minorant_soft (ZN a) √(sa (psh (npi 0 a))))).add
      (.sum (J := NS) fun s _ => minorant_gaussian (if sat s = a then vnuc s else 0) (sa_pos s).le)).le (z a (mem_range.1 ha)).2 m0 m1.ge (hx a) (m1.trans_le (hx a).le) (.inl m2)
    --> k : ∑ i ∈ range 4, -nlow i ≤ ∑ i ∈ range 4, (neta i / ‖x - cen i‖ ^ 2 + -ZN i / ‖x - cen i‖ + ZN i * softCoulomb √(sa (psh (npi 0 i))) ‖x - cen i‖ + ∑ j ∈ range NS, (if sat j = i then vnuc j else 0) * rexp (-sa j * ‖x - cen i‖ ^ 2))
    have e : (vec vhar - vec vtot) x = ∑ a ∈ range 4, ∑ s ∈ range NS, (if sat s = a then vnuc s else 0) * exp (-sa s * ‖x - cen a‖ ^ 2) := by
      rw [← vec_sub]; simp only [vtot, sub_sub_cancel]; rw [vec_one F, sum_comm]; refine sum_congr rfl fun s hs => ?_
      --> s : ℕ;  hs : s ∈ range NS
      --> ⊢ (if 0 < sdg s then vnuc s * ↑(gg s 0) x else 0) = ∑ x_1 ∈ range 4, (if sat s = x_1 then vnuc s else 0) * rexp (-sa s * ‖x - cen x_1‖ ^ 2)
      obtain ⟨p, q⟩ := m3 s (mem_range.1 hs)
      --> p : 0 < sdg s;  q : sat s < 4 ∨ vnuc s = 0
      rcases q with q | q <;> simp [p, q, gg_rad]
    simp only [sum_add_distrib, ← e, neg_div, sum_neg_distrib, ← Vn_eq] at k
    --> k : -∑ x ∈ range 4, nlow x ≤ ∑ x_1 ∈ range 4, neta x_1 / ‖x - cen x_1‖ ^ 2 + -Vn x + ∑ x_1 ∈ range 4, ZN x_1 * softCoulomb √(sa (psh (npi 0 x_1))) ‖x - cen x_1‖ + ↑(vec vhar - vec vtot) x
    simp only [sum_add_distrib, ← mul_assoc, ← sum_mul, mul_one_div, TF.mul_apply, Vs]
    --> ⊢ Vn x * ↑f x * ↑f x ≤ (∑ a ∈ range 4, ZN a * softCoulomb √(sa (psh (npi 0 a))) ‖x - cen a‖) * ↑f x * ↑f x + ↑(vec vhar - vec vtot) x * ↑f x * ↑f x + ((∑ i ∈ range 4, neta i / ‖x - cen i‖ ^ 2) * ↑f x ^ 2 + (∑ i ∈ range 4, nlow i) * ↑f x * ↑f x)
    linarith only [mul_le_mul_of_nonneg_right k (sq_nonneg (f x))]
  --> ⊢ ∫ (x : Space), Vs 0 x * ↑(f * f) x + ↑((vec vhar - vec vtot) * f) x * ↑f x + ∑ i ∈ range 4, (neta i * (1 / ‖x - cen i‖ ^ 2 * ↑f x ^ 2) + nlow i * (↑f x * ↑f x)) ≤ …
  · rw [integral_add (i3.fun_add i4) i2, integral_add i3 i4, integral_finsetSum _ fun a _ => i1 a, ← ip_def, cd_nuc J two_pos]
    --> ⊢ (∫ (a : Space), Vs 0 a * ↑(f * f) a) + (ip ((vec vhar - vec vtot) * f)) f + ∑ i ∈ range 4, ∫ (a : Space), neta i * (1 / ‖a - cen i‖ ^ 2 * ↑f a ^ 2) + nlow i * (↑f a * ↑f a) ≤ (∫ (x : Space), Vs 0 x * ↑(f * f) x) + (ip ((vec vhar - vec vtot) * f)) f + …
    refine add_le_add le_rfl (sum_le_sum fun a ha => ?_)
    --> a : ℕ;  ha : a ∈ range 4
    --> ⊢ ∫ (a_1 : Space), neta a * (1 / ‖a_1 - cen a‖ ^ 2 * ↑f a_1 ^ 2) + nlow a * (↑f a_1 * ↑f a_1) ≤ neta a * (4 * (kin f) f) + nlow a * (ip f) f
    rw [integral_add ((i0 _).const_mul _) ((intR f.rapid f.rapid).const_mul _), integral_const_mul, integral_const_mul, ← ip_def]
    --> ⊢ (neta a * ∫ (a_1 : Space), 1 / ‖a_1 - cen a‖ ^ 2 * ↑f a_1 ^ 2) + nlow a * (ip f) f ≤ …
    exact add_le_add (mul_le_mul_of_nonneg_left (hy _) (z a (mem_range.1 ha)).1.le) le_rfl
theorem spin_le (G : Gram.Facts) (S : Schur.Facts) (C : Crude.Facts) (Z : Final.Facts) (B : BO) {n} {α : Fin n → TF} (on : ON univ α) :
    n * MU0 - TRM + XL 1 / 2 - AA ≤ one univ α + cd (dens univ α) (sdn 0) - ∫ x, Vn x * dens univ α x := by
  obtain ⟨z1, z2, z3, z4, z5⟩ := Z.2.2.1
  --> z1 : TK = 1 + TKS;  z2 : WTOT + 64e-5 + 2 * DEL ≤ TAU - EPS;  z3 : ∑ a ∈ range 4, kap a ≤ -MU - CINF
  --> z4 : TAU + 8 * ∑ a ∈ range 4, neta a ≤ 1;  z5 : MU0 + ∑ a ∈ range 4, nlow a ≤ MU
  have sc := schur F G J S (z1 ▸ crude F C) z2 z3
  --> sc : ∀ (f : TF), Kf (nO 0) ph f ≤ ((Bz 2) f) f
  have tb := two_body (A := Af - ip.comp (LinearMap.mulLeft ℝ (vec cvec))) (c := vec cvec) (fun y f => by
    --> y : Space;  f : TF
    --> ⊢ ((coul y) f) f / 2 ≤ ((Af - ip ∘ₗ LinearMap.mulLeft ℝ (vec cvec)) f) f + ↑(vec cvec) y * (ip f) f
    simp only [LinearMap.sub_apply, LinearMap.comp_apply, LinearMap.mulLeft_apply, Af_def]; linarith only [B y f]) (univ.disjSum (oset 1)) (Sum.elim (fun _ => 1) fun _ => -1) (Sum.elim α (oo 1))
  simp only [sum_disjSum, Sum.elim_inl, Sum.elim_inr, LinearMap.sub_apply, LinearMap.comp_apply, LinearMap.mulLeft_apply, sub_add_cancel, sum_add_distrib, ← mul_sum, sum_sub_distrib, ← sum_div] at tb
  simp only [sum_comm (s := oset 1) (t := univ), Af_comm (α _) (oo _ _), ip_comm (α _) (oo _ _), mul_comm (α _) (oo _ _)] at tb
  have aa : ∑ p ∈ oset 1, ∑ q ∈ oset 1, Af (oo 1 p) (oo 1 q) * ip (oo 1 p) (oo 1 q) = AA := by
    simp only [oset, sum_sigma]; refine sum_congr rfl fun c hc => sum_congr rfl fun j _ => ?_
    --> c : ℕ;  hc : c ∈ range 3;  j : ℕ;  x✝ : j ∈ range (nO 0 ((c + 1) / 2))
    --> ⊢ ∑ a ∈ range 3, ∑ s ∈ range (nN 1 (cm a)), (Af (oo 1 ⟨c, j⟩)) (oo 1 ⟨a, s⟩) * (ip (oo 1 ⟨c, j⟩)) (oo 1 ⟨a, s⟩) = ∑ k ∈ range (nO 0 ((c + 1) / 2)), AJK ((c + 1) / 2) j k * ∑ l ∈ range NP, phi ((c + 1) / 2) k l * FP ((c + 1) / 2) j l
    simp only [oo, inv_ip.chan (ax_vec _) (ax_vec _), mul_ite, mul_zero, sum_ite_irrel, sum_const_zero, sum_ite_eq, if_pos hc]; refine sum_congr rfl fun k _ => ?_
    --> k : ℕ;  x✝ : k ∈ range (nO 0 ((c + 1) / 2))
    --> ⊢ (Af ((ch c) (vec (orb 1 (cm c) j)))) ((ch c) (vec (orb 1 (cm c) k))) * ((cl ip (cm c)) (vec (orb 1 (cm c) j))) (vec (orb 1 (cm c) k)) = …
    rw [Af_ch, inv_ip.chan (sub_mem (add_mem (add_mem (Ax.smul_mem _ (ax_Lv _ _)) (Ax.smul_mem _ (ax_vec _))) (ax_mul (ax_vec _) (ax_vec _))) (ax_lc (ax_xi _))) (ax_vec _), if_pos rfl, show cvec = pots 1 from rfl]
    --> ⊢ ((cl ip (cm c)) ((EPS / 2) • Lv (cm c) (orb 1 (cm c) j) + CINF • vec (orb 1 (cm c) j) + vec (pots 1) * vec (orb 1 (cm c) j) - lc (nAm (cm c)) (fun k => ((cl ip (cm c)) (xi (cm c) k)) (vec (orb 1 (cm c) j))) (xi (cm c)))) (vec (orb 1 (cm c) k)) * … = …
    simp only [map_add, map_sub, map_smul, LinearMap.add_apply, LinearMap.sub_apply, LinearMap.smul_apply, smul_eq_mul, lc_left, on_vec fun j => XP_eq F _ _, on_vec fun j => Lv_ip F _ _, on_vec fun j => vec_ip0 F _ _, on_vec fun j => VM_eq F _ _ _]; rfl
  have dg (i) : ∑ j, Af (α i) (α j) * ip (α i) (α j) = Af (α i) (α i) := by
    rw [sum_eq_single_of_mem i (mem_univ _) fun j h k => by rw [(on i (mem_univ _)).2 j h k.symm, mul_zero], (on i (mem_univ _)).1, mul_one]
  simp only [aa, dg] at tb
  have tr : ∑ i, ip (MM (α i)) (α i) ≤ TRM := by
    simp only [MM, FR_ip]; rw [sum_comm]; refine sum_le_sum fun c _ => ?_
    --> c : ℕ;  x✝ : c ∈ range 9
    --> ⊢ ∑ x, ∑ k ∈ range (nM (cm c)), (ip ((ch c) (vec (mv (cm c) k)))) (α x) * (ip ((ch c) (vec (mv (cm c) k)))) (α x) ≤ ∑ k ∈ range (nM ((c + 1) / 2)), ∑ l ∈ range NP, mv ((c + 1) / 2) k l * MP ((c + 1) / 2) k l
    rw [sum_comm]; /-> ⊢ ∑ y ∈ range (nM (cm c)), ∑ x, (ip ((ch c) (vec (mv (cm c) y)))) (α x) * (ip ((ch c) (vec (mv (cm c) y)))) (α x) ≤ … -/ exact sum_le_sum fun k _ => (on.bessel _).trans_eq (by rw [inv_ip.chan (ax_vec _) (ax_vec _), if_pos rfl, on_vec fun j => vec_ip0 F _ _]; /-> k : ℕ;  x✝ : k ∈ range (nM (cm c))  ⊢ ∑ j ∈ range NP, mv (cm c) k j * ∑ i ∈ range NP, mv (cm c) k i * SM (cm c) 0 i j = … -/ rfl)
  have each (f : TF) (h : ip f f = 1) : MU0 + ∑ p ∈ oset 1, cd (oo 1 p * f) (oo 1 p * f) + Af f f + ∫ x, Vn x * (f * f) x ≤
      kin f f / 2 + cd (f * f) (sdn 0) + ip (MM f) f + 2 * ∑ p ∈ oset 1, Af (oo 1 p) f * ip (oo 1 p) f := by
    have a : Kf (nO 0) ph f = ∑ p ∈ oset 1, cd (oo 1 p * f) (oo 1 p * f) := by rw [oset, sum_sigma]; /-> ⊢ Kf (nO 0) ph f = ∑ a ∈ range 3, ∑ s ∈ range (nN 1 (cm a)), (cd (oo 1 ⟨a, s⟩ * f)) (oo 1 ⟨a, s⟩ * f) -/ rfl
    have b : G0 f = ∑ p ∈ oset 1, ip (oo 1 p) f • oo 1 p := by rw [oset, sum_sigma, G0, FR_apply]; /-> ⊢ ∑ c ∈ range 3, ∑ k ∈ range (nO 0 (cm c)), (ip ((ch c) (ph (cm c) k))) f • (ch c) (ph (cm c) k) = ∑ a ∈ range 3, ∑ s ∈ range (nN 1 (cm a)), (ip (oo 1 ⟨a, s⟩)) f • oo 1 ⟨a, s⟩ -/ rfl
    have s := sc f; have n := nuc_le F J Z f
    --> α : Fin n✝ → TF;  dg : ∀ (i : Fin n✝), ∑ j, (Af (α i)) (α j) * (ip (α i)) (α j) = (Af (α i)) (α i)
    --> s : Kf (nO 0) ph f ≤ ((Bz 2) f) f
    --> n : ∫ (x : Space), Vn x * ↑(f * f) x ≤ (cd (f * f)) (nuc 0) + (ip ((vec vhar - vec vtot) * f)) f + ∑ a ∈ range 4, (neta a * (4 * (kin f) f) + nlow a * (ip f) f)
    simp only [a, Bz_def, b, map_sub, map_smul, map_sum, LinearMap.sub_apply, LinearMap.smul_apply, LinearMap.sum_apply, smul_eq_mul, h, mul_comm (ip (oo _ _) f), Nat.cast_ofNat] at s
    --> s : ∑ p ∈ oset 1, (cd (oo 1 p * f)) (oo 1 p * f) ≤ TAU / 2 * (kin f) f - MU * 1 + (ip (vec vtot * f)) f + (ip (MM f)) f - ((Af f) f - 2 * ∑ x ∈ oset 1, (Af (oo 1 x)) f * (ip (oo 1 x)) f)
    simp only [sum_add_distrib, ← sum_mul, h, sub_mul, map_sub, LinearMap.sub_apply] at n
    --> n : ∫ (x : Space), Vn x * ↑(f * f) x ≤ (cd (f * f)) (nuc 0) + ((ip (vec vhar * f)) f - (ip (vec vtot * f)) f) + ((∑ i ∈ range 4, neta i) * (4 * (kin f) f) + (∑ i ∈ range 4, nlow i) * 1)
    rw [cd_sdn, show ip (f * f) (vec (vhs 0)) = ip (vec vhar * f) f from ip_congr fun x => by rw [show vhs 0 = vhar from rfl]; simp; /-> x : Space  ⊢ ↑f x * ↑f x * ↑(vec vhar) x = ↑(vec vhar) x * ↑f x * ↑f x -/ ring]
    --> ⊢ … ≤ (kin f) f / 2 + ((cd (f * f)) (nuc 0) + (ip (vec vhar * f)) f) + (ip (MM f)) f + …
    linarith only [s, n, z5, mul_le_mul_of_nonneg_right z4 (ps_kin.pos f)]
  have each := sum_le_sum (s := univ) fun i h => each (α i) (on i h).1
  --> each : ∑ i, (MU0 + ∑ p ∈ oset 1, (cd (oo 1 p * α i)) (oo 1 p * α i) + (Af (α i)) (α i) + ∫ (x : Space), Vn x * ↑(α i * α i) x) ≤ ∑ i, ((kin (α i)) (α i) / 2 + (cd (α i * α i)) (sdn 0) + (ip (MM (α i))) (α i) + 2 * ∑ p ∈ oset 1, (Af (oo 1 p)) (α i) * (ip (oo 1 p)) (α i))
  simp only [sum_add_distrib, ← sum_div, ← mul_sum, sum_const, card_univ, Fintype.card_fin, nsmul_eq_mul] at each
  --> each : ↑n * MU0 + ∑ x, ∑ p ∈ oset 1, (cd (oo 1 p * α x)) (oo 1 p * α x) + ∑ x, (Af (α x)) (α x) + ∑ x, ∫ (x_1 : Space), Vn x_1 * ↑(α x * α x) x_1 ≤ (∑ i, (kin (α i)) (α i)) / 2 + ∑ x, (cd (α x * α x)) (sdn 0) + ∑ x, (ip (MM (α x))) (α x) + 2 * ∑ i, …
  simp only [dens, TF.sum_apply, mul_sum, map_sum, LinearMap.sum_apply, one, ← sum_div]
  --> ⊢ ↑n * MU0 - TRM + XL 1 / 2 - AA ≤ (∑ i, (kin (α i)) (α i)) / 2 - (∑ i, ∑ i_1, (cd (α i * α i_1)) (α i * α i_1)) / 2 + ∑ d, (cd (α d * α d)) (sdn 0) - ∫ (x : Space), ∑ i, Vn x * ↑(α i * α i) x
  rw [integral_finsetSum _ fun i _ => (Vn_w.mul_rapid (TF.rapid _)).integrable]
  --> ⊢ ↑n * MU0 - TRM + XL 1 / 2 - AA ≤ … - ∑ i, ∫ (a : Space), Vn a * ↑(α i * α i) a
  linarith only [each, tb, tr, XL_le F J (u := 1) (by omega) (by omega)]
theorem lower (G : Gram.Facts) (S : Schur.Facts) (C : Crude.Facts) (Z : Final.Facts) (B : BO) : ∀ E ∈ ESet, LOWER ≤ E := by
  rintro _ ⟨α, β, p, q, rfl⟩
  --> α : Fin 13 → Space → ℝ;  β : Fin 12 → Space → ℝ;  p : AreOrbitals α;  q : AreOrbitals β
  --> ⊢ LOWER ≤ hartreeFock nuclei α β
  obtain ⟨a, ha, rfl⟩ := orb_TF p; obtain ⟨b, hb, rfl⟩ := orb_TF q
  --> a : Fin 13 → TF;  ha : ON univ a;  p : AreOrbitals fun i => ↑(a i);  b : Fin 12 → TF;  hb : ON univ b
  --> q : AreOrbitals fun i => ↑(b i)  ⊢ LOWER ≤ hartreeFock nuclei (fun i => ↑(a i)) fun i => ↑(b i)
  have h1 := spin_le F J G S C Z B ha; have h2 := spin_le F J G S C Z B hb
  --> h1 : ↑13 * MU0 - TRM + XL 1 / 2 - AA ≤ one univ a + (cd (dens univ a)) (sdn 0) - ∫ (x : Space), Vn x * ↑(dens univ a) x
  --> h2 : ↑12 * MU0 - TRM + XL 1 / 2 - AA ≤ one univ b + (cd (dens univ b)) (sdn 0) - ∫ (x : Space), Vn x * ↑(dens univ b) x
  have h3 := ps_cd.pos (dens univ a + dens univ b - sdn 0)
  --> h3 : 0 ≤ (cd (dens univ a + dens univ b - sdn 0)) (dens univ a + dens univ b - sdn 0)
  rw [ps_cd.expand_sub, DSS_eq F J] at h3
  --> h3 : 0 ≤ (cd (dens univ a + dens univ b)) (dens univ a + dens univ b) - 2 * (cd (dens univ a + dens univ b)) (sdn 0) + DSS 0
  have h4 := LinearMap.map_add₂ cd (dens univ a) (dens univ b) (sdn 0)
  --> h4 : (cd (dens univ a + dens univ b)) (sdn 0) = (cd (dens univ a)) (sdn 0) + (cd (dens univ b)) (sdn 0)
  have h5 := integral_add (Vn_w.mul_rapid (dens univ a).rapid).integrable (Vn_w.mul_rapid (dens univ b).rapid).integrable
  --> h5 : ∫ (a_1 : Space), Vn a_1 * ↑(dens univ a) a_1 + Vn a_1 * ↑(dens univ b) a_1 = (∫ (a_1 : Space), Vn a_1 * ↑(dens univ a) a_1) + ∫ (a : Space), Vn a * ↑(dens univ b) a
  simp only [← mul_add, ← TF.add_apply] at h5
  --> h5 : ∫ (a_1 : Space), Vn a_1 * ↑(dens univ a + dens univ b) a_1 = …
  rw [hf_eq, elec, enn, LOWER]; unfold Vn at h1 h2 h5; push_cast at h1 h2
  --> h1 : 13 * MU0 - TRM + XL 1 / 2 - AA ≤ … - ∫ (x : Space), (List.map (fun n => n.1 / ‖x - n.2‖) nuclei).sum * ↑(dens univ a) x
  --> h2 : 12 * MU0 - TRM + XL 1 / 2 - AA ≤ … - ∫ (x : Space), (List.map (fun n => n.1 / ‖x - n.2‖) nuclei).sum * ↑(dens univ b) x
  --> h5 : ∫ (a_1 : Space), (List.map (fun n => n.1 / ‖a_1 - n.2‖) nuclei).sum * ↑(dens univ a + dens univ b) a_1 = (∫ (a_1 : Space), (List.map (fun n => n.1 / ‖a_1 - n.2‖) nuclei).sum * ↑(dens univ a) a_1) + ∫ (a : Space), (List.map (fun n => n.1 / ‖a - n.2‖) nuclei).sum * ↑(dens univ b) a
  --> ⊢ ENN - DSS 0 / 2 + 25 * MU0 - 2 * TRM + XL 1 - 2 * AA ≤ one univ a + one univ b + (ENN + (cd (dens univ a + dens univ b)) (dens univ a + dens univ b) / 2 - ∫ (r : Space), (List.map (fun n => n.1 / ‖r - n.2‖) nuclei).sum * ↑(dens univ a + dens univ b) r)
  linarith only [h1, h2, h3, h4, h5]
end HF
end
end

-- Module Stur
section
noncomputable section
namespace HF
open QM Finset Real Numerics Filter Topology HermiteGaussian Gaussian

theorem IE_int (n : ℕ) {k a : ℝ} (hk : 0 ≤ k) (ha : 0 < a) : IntegrableOn (fun r => r ^ n * exp (-k * r - a * r ^ 2)) (Set.Ioi 0) := by
  refine (integrableOn_rpow_mul_exp_neg_mul_sq ha (s := n) (by linarith [n.cast_nonneg (α := ℝ)])).mono' (Continuous.aestronglyMeasurable (by fun_prop)) ?_
  --> ⊢ ∀ᵐ (a_1 : ℝ) ∂volume.restrict (Set.Ioi 0), ‖a_1 ^ n * rexp (-k * a_1 - a * a_1 ^ 2)‖ ≤ a_1 ^ ↑n * rexp (-a * a_1 ^ 2)
  filter_upwards [ae_restrict_mem measurableSet_Ioi] with r (h : 0 < r)
  --> r : ℝ;  h : 0 < r  ⊢ ‖r ^ n * rexp (-k * r - a * r ^ 2)‖ ≤ r ^ ↑n * rexp (-a * r ^ 2)
  rw [norm_of_nonneg (by positivity), rpow_natCast]; gcongr; /-> ⊢ -k * r - a * r ^ 2 ≤ -a * r ^ 2 -/ nlinarith
theorem IE_eq (n : ℕ) {k a : ℝ} (hk : 0 ≤ k) (ha : 0 < a) : ∫ r in Set.Ioi 0, r ^ n * exp (-k * r - a * r ^ 2) = IE n k a := by
  induction n using two_steps with
  | zero =>
    --> ⊢ ∫ (r : ℝ) in Set.Ioi 0, r ^ 0 * rexp (-k * r - a * r ^ 2) = IE 0 k a
    rw [IE, if_pos rfl, Numerics.erf]
    obtain ⟨s, s0, rfl⟩ : ∃ s, 0 < s ∧ a = s ^ 2 := ⟨√a, by positivity, (sq_sqrt ha.le).symm⟩
    have i : Integrable fun t : ℝ => exp (-t ^ 2) := by simpa using integrable_exp_neg_mul_sq one_pos
    have e1 := intervalIntegral.integral_interval_add_Ioi (a := 0) (b := k / (2 * s)) i.restrict i.restrict
    --> e1 : (∫ (x : ℝ) in 0..k / (2 * s), rexp (-x ^ 2)) + ∫ (x : ℝ) in Set.Ioi (k / (2 * s)), rexp (-x ^ 2) ∂volume = ∫ (x : ℝ) in Set.Ioi 0, rexp (-x ^ 2) ∂volume
    have e2 : ∫ t in Set.Ioi (0:ℝ), exp (-t ^ 2) = √π / 2 := by simpa using integral_gaussian_Ioi 1
    have e3 := integral_comp_mul_left_Ioi (fun t => exp (-(t + k / (2 * s)) ^ 2)) 0 s0
    --> e3 : ∫ (x : ℝ) in Set.Ioi 0, rexp (-(s * x + k / (2 * s)) ^ 2) = s⁻¹ • ∫ (x : ℝ) in Set.Ioi (s * 0), rexp (-(x + k / (2 * s)) ^ 2)
    have e4 := (measurePreserving_add_right volume (k / (2 * s))).setIntegral_preimage_emb (measurableEmbedding_addRight _) (fun t => exp (-t ^ 2)) (Set.Ioi (k / (2 * s)))
    --> e4 : ∫ (x : ℝ) in (fun x => x + k / (2 * s)) ⁻¹' Set.Ioi (k / (2 * s)), rexp (-(x + k / (2 * s)) ^ 2) = ∫ (y : ℝ) in Set.Ioi (k / (2 * s)), rexp (-y ^ 2)
    rw [Set.preimage_add_const_Ioi, sub_self] at e4
    --> e4 : ∫ (x : ℝ) in Set.Ioi 0, rexp (-(x + k / (2 * s)) ^ 2) = ∫ (y : ℝ) in Set.Ioi (k / (2 * s)), rexp (-y ^ 2)
    rw [mul_zero, e4, eq_sub_of_add_eq' e1, e2, smul_eq_mul] at e3
    --> e3 : … = s⁻¹ * (√π / 2 - ∫ (x : ℝ) in 0..k / (2 * s), rexp (-x ^ 2))
    trans exp (k ^ 2 / (4 * s ^ 2)) * ∫ r in Set.Ioi 0, exp (-(s * r + k / (2 * s)) ^ 2)
    --> ⊢ … = rexp (k ^ 2 / (4 * s ^ 2)) * ∫ (r : ℝ) in Set.Ioi 0, rexp (-(s * r + k / (2 * s)) ^ 2)
    · rw [← integral_const_mul]; congr 1; ext r; rw [← exp_add, pow_zero, one_mul]; congr 1; field_simp; /-> r : ℝ  ⊢ r * s ^ 2 * (-k - r * s ^ 2) * 4 * 2 ^ 2 = k ^ 2 * 2 ^ 2 + -(4 * (r * s ^ 2 * 2 + k) ^ 2) -/ ring
    --> ⊢ rexp (k ^ 2 / (4 * s ^ 2)) * ∫ (r : ℝ) in Set.Ioi 0, rexp (-(s * r + k / (2 * s)) ^ 2) = …
    · rw [e3, sqrt_sq s0.le]; field_simp
  | succ n a1 a2 =>
    --> a1 : ∫ (r : ℝ) in Set.Ioi 0, r ^ n * rexp (-k * r - a * r ^ 2) = IE n k a
    --> a2 : ∫ (r : ℝ) in Set.Ioi 0, r ^ (n - 1) * rexp (-k * r - a * r ^ 2) = IE (n - 1) k a
    --> ⊢ ∫ (r : ℝ) in Set.Ioi 0, r ^ (n + 1) * rexp (-k * r - a * r ^ 2) = IE (n + 1) k a
    have i1 := (IE_int (n - 1) hk ha).const_mul n; have i2 := (IE_int n hk ha).const_mul k; have i3 := (IE_int (n + 1) hk ha).const_mul (2 * a)
    --> i1 : Integrable (fun x => ↑n * (x ^ (n - 1) * rexp (-k * x - a * x ^ 2))) (volume.restrict (Set.Ioi 0))
    --> i2 : Integrable (fun x => k * (x ^ n * rexp (-k * x - a * x ^ 2))) (volume.restrict (Set.Ioi 0))
    --> i3 : Integrable (fun x => 2 * a * (x ^ (n + 1) * rexp (-k * x - a * x ^ 2))) (volume.restrict (Set.Ioi 0))
    have d (r : ℝ) : HasDerivAt (fun r => r ^ n * exp (-k * r - a * r ^ 2)) (n * (r ^ (n - 1) * exp (-k * r - a * r ^ 2)) - k * (r ^ n * exp (-k * r - a * r ^ 2)) - 2 * a * (r ^ (n + 1) * exp (-k * r - a * r ^ 2))) r :=
      ((hasDerivAt_pow n r).fun_mul (((hasDerivAt_id' r).const_mul (-k)).fun_sub ((hasDerivAt_pow 2 r).const_mul a)).exp).congr_deriv (by simp; /-> r : ℝ  ⊢ ↑n * r ^ (n - 1) * rexp (-(k * r) - a * r ^ 2) + r ^ n * (rexp (-(k * r) - a * r ^ 2) * (-k - a * (2 * r))) = ↑n * (r ^ (n - 1) * rexp (-(k * r) - a * r ^ 2)) - k * (r ^ n * rexp (-(k * r) - a * r ^ 2)) - 2 * a * (r ^ (n + 1) * rexp (-(k * r) - a * r ^ 2)) -/ ring)
    have := integral_Ioi_of_hasDerivAt_of_tendsto' (a := 0) (fun r _ => d r) ((i1.sub' i2).sub' i3) (tendsto_zero_of_hasDerivAt_of_integrableOn_Ioi (fun r _ => d r) ((i1.sub' i2).sub' i3) (IE_int n hk ha))
    --> this : ∫ (x : ℝ) in Set.Ioi 0, ↑n * (x ^ (n - 1) * rexp (-k * x - a * x ^ 2)) - k * (x ^ n * rexp (-k * x - a * x ^ 2)) - 2 * a * (x ^ (n + 1) * rexp (-k * x - a * x ^ 2)) = 0 - 0 ^ n * rexp (-k * 0 - a * 0 ^ 2)
    rw [integral_sub (i1.sub' i2) i3, integral_sub i1 i2] at this
    --> this : ((∫ (a_1 : ℝ) in Set.Ioi 0, ↑n * (a_1 ^ (n - 1) * rexp (-k * a_1 - a * a_1 ^ 2))) - ∫ (a_1 : ℝ) in Set.Ioi 0, k * (a_1 ^ n * rexp (-k * a_1 - a * a_1 ^ 2))) - ∫ (a_1 : ℝ) in Set.Ioi 0, 2 * a * (a_1 ^ (n + 1) * rexp (-k * a_1 - a * a_1 ^ 2)) = …
    simp only [integral_const_mul, a1, a2] at this
    --> this : ↑n * IE (n - 1) k a - k * IE n k a - 2 * a * ∫ (a_1 : ℝ) in Set.Ioi 0, a_1 ^ (n + 1) * rexp (-k * a_1 - a * a_1 ^ 2) = …
    rw [IE, if_neg (by omega), eq_div_iff (by positivity)]
    --> ⊢ (∫ (r : ℝ) in Set.Ioi 0, …) * (2 * a) = (if n + 1 = 1 then 1 else ↑(n + 1 - 1) * IE (n + 1 - 2) k a) - k * IE (n + 1 - 1) k a
    generalize ∫ r in Set.Ioi 0, r ^ (n + 1) * exp (-k * r - a * r ^ 2) = X at this ⊢
    --> X : ℝ;  this : ↑n * IE (n - 1) k a - k * IE n k a - 2 * a * X = 0 - 0 ^ n * rexp (-k * 0 - a * 0 ^ 2)
    --> ⊢ X * (2 * a) = (if n + 1 = 1 then 1 else ↑(n + 1 - 1) * IE (n + 1 - 2) k a) - k * IE (n + 1 - 1) k a
    cases n <;> simp at this ⊢ <;> linarith

def yerr (k : ℝ) (n : ℕ) (w q : ℕ → ℝ) : ℝ := 4 * π * ((k / √π) ^ 2 / (4 * k ^ 3) + ∑ t ∈ range n, w t * (∑ s ∈ range n, w s * IE 4 0 (q t + q s) - 2 * (k / √π) * IE 3 k (q t)))
def kf (n : ℕ) (w q : ℕ → ℝ) (y : Space) : TF := lc n w fun t => mk' (gto (q t) y 0)
theorem kf_apply {n w q} (hq : ∀ t, 0 < q t) (y x) : kf n w q y x = ∑ t ∈ range n, w t * exp (-q t * ‖x - y‖ ^ 2) := by
  simp [kf, lc_apply, mk'_apply (trial_gto (hq _)), gto]
theorem stur {k : ℝ} (hk : 0 < k) (y : Space) {n w q} (hq : ∀ t, 0 < q t) : ∃ S : TF, coul y S S = 1 ∧
    (∀ f, 2 * k * coul y f f ≤ kin f f / 2 + k ^ 2 / 2 * ip f f + k * coul y S f ^ 2) ∧
    ∀ u, (coul y S u - ip (kf n w q y) u) ^ 2 ≤ yerr k n w q * (4 * kin u u) := by
  have m : hydrogenShells 1 = {(0, 0, 0)} := by
    ext ⟨a, b, c⟩; simp only [hydrogenShells, mem_filter, mem_product, mem_range, mem_Icc, mem_singleton, Prod.mk.injEq]; /-> a : ℕ;  b : ℤ;  c : ℕ  ⊢ (a < 1 ∧ (-↑1 ≤ b ∧ b ≤ ↑1) ∧ c < 1) ∧ b.natAbs ≤ a ∧ c + a < 1 ↔ a = 0 ∧ b = 0 ∧ c = 0 -/ omega
  have m0 : (0, 0, 0) ∈ hydrogenShells 1 := by simp [m]
  obtain ⟨S, hS⟩ : ∃ S : TF, ∀ x, S x = sturmian k (0, 0, 0) (x - y) := ⟨.mk _ ((trial_sturmian hk m0).comp (by fun_prop : Proper fun x : Space => x - y)), by simp⟩
  have e (f : TF) : coul y S f = ∫ x, sturmian k (0, 0, 0) (x - y) / ‖x - y‖ * f x := by
    simp only [coul, wp_def, hS]; congr 1; ext; /-> ⊢ 1 / ‖x✝ - y‖ * (sturmian k (0, 0, 0) (x✝ - y) * ↑f x✝) = sturmian k (0, 0, 0) (x✝ - y) / ‖x✝ - y‖ * ↑f x✝ -/ ring
  refine ⟨S, ?_, fun f => ?_, fun u => ?_⟩
  --> ⊢ ((coul y) S) S = 1
  · simp only [e, hS]; /-> ⊢ ∫ (x : Space), sturmian k (0, 0, 0) (x - y) / ‖x - y‖ * sturmian k (0, 0, 0) (x - y) = 1 -/ rw [integral_sub_right_eq_self (fun x => sturmian k (0, 0, 0) x / ‖x‖ * sturmian k (0, 0, 0) x), sturmian_orthonormal hk m0 m0, if_pos rfl]
  --> f : TF  ⊢ 2 * k * ((coul y) f) f ≤ (kin f) f / 2 + k ^ 2 / 2 * (ip f) f + k * ((coul y) S) f ^ 2
  · obtain ⟨F, h⟩ := f.ap
    --> F : ℕ → TF;  h : Ap F f
    refine le_of_tendsto_of_tendsto' ((h.cv.wp h.cv _ _).const_mul _) (((h.kin.div_const 2).add ((h.cv.ip h.cv).const_mul _)).add (((S.cv.wp h.cv _ _).pow 2).const_mul _)) fun n => ?_
    --> ⊢ 2 * k * ((wp (fun x => 1 / ‖x - y‖) ⋯) (F n)) (F n) ≤ (kin (F n)) (F n) / 2 + k ^ 2 / 2 * (ip (F n)) (F n) + k * ((wp (fun x => 1 / ‖x - y‖) ⋯) S) (F n) ^ 2
    have := sturmian_shells hk y 1 (h.test n)
    --> this : (-(k ^ 2 / 2) * ∫ (x : Space), ↑(F n) x ^ 2) - ∑ q ∈ hydrogenShells 1, k * (↑1 - ↑q.1 - ↑q.2.2) * (∫ (x : Space), sturmian k q (x - y) / ‖x - y‖ * ↑(F n) x) ^ 2 ≤ form₁ (fun x => -(k * (↑1 + 1)) / ‖x - y‖) ↑(F n) ↑(F n)
    rw [m, sum_singleton, ← e, form₁_self (by fun_prop) (h.test n).trial, ← kin_self, ← ip_self] at this
    --> this : -(k ^ 2 / 2) * (ip (F n)) (F n) - k * (↑1 - ↑(0, 0, 0).1 - ↑(0, 0, 0).2.2) * ((coul y) S) (F n) ^ 2 ≤ (kin (F n)) (F n) / 2 + ∫ (x : Space), -(k * (↑1 + 1)) / ‖x - y‖ * ↑(F n) x ^ 2
    simp only [div_eq_mul_one_div (-(k * _)), mul_assoc (-(k * _)), integral_const_mul, coul] at this
    --> this : -(k ^ 2 / 2) * (ip (F n)) (F n) - k * (↑1 - ↑0 - ↑0) * ((wp (fun x => 1 / ‖x - y‖) ⋯) S) (F n) ^ 2 ≤ (kin (F n)) (F n) / 2 + -(k * (↑1 + 1)) * ∫ (a : Space), 1 / ‖a - y‖ * ↑(F n) a ^ 2
    rw [wp_self]; push_cast at this; /-> this : -(k ^ 2 / 2) * (ip (F n)) (F n) - k * (1 - 0 - 0) * … ≤ (kin (F n)) (F n) / 2 + -(k * (1 + 1)) * …  ⊢ 2 * k * ∫ (x : Space), 1 / ‖x - y‖ * ↑(F n) x ^ 2 ≤ … -/ linarith
  --> u : TF
  have Se (x) : S x = k / √π * exp (-k * ‖x - y‖) := by
    rw [hS, sturmian_eq (by simp)]
    --> ⊢ (2 * k) ^ (0 + 1) * √(↑(Nat.factorial 0) / ↑(0 + 2 * 0 + 1).factorial) * laguerre 0 (2 * 0 + 1) (2 * k * ‖x - y‖) * solidHarmonic 0 0 (x - y) * rexp (-k * ‖x - y‖) = k / √π * rexp (-k * ‖x - y‖)
    simp [laguerre, solidHarmonic, legendreFactor, show √4 = 2 by rw [sqrt_eq_iff_mul_self_eq] <;> norm_num]; /-> ⊢ 2 * k * ((√π)⁻¹ * 2⁻¹) = k / √π -/ ring
  let Z (r : ℝ) := k / √π * exp (-k * r) - r * ∑ t ∈ range n, w t * exp (-q t * r ^ 2)
  have cZ : Continuous Z := by fun_prop
  have tr := Transforms.radial y (fun r => Z r ^ 2) (cZ.pow 2).measurable
  --> tr : Transforms (fun x => Z ‖x - y‖ ^ 2) (Set.Ioi 0) fun r => 4 * π * r ^ 2 * Z r ^ 2
  have ze (r : ℝ) : 4 * π * r ^ 2 * Z r ^ 2 = 4 * π * ((k / √π) ^ 2 * (r ^ 2 * exp (-(2 * k) * r)) + ∑ t ∈ range n, w t * (∑ s ∈ range n, w s * (r ^ 4 * exp (-0 * r - (q t + q s) * r ^ 2)) - 2 * (k / √π) * (r ^ 3 * exp (-k * r - q t * r ^ 2)))) := by
    rw [sum_congr rfl (g := fun t => w t * exp (-q t * r ^ 2) * (r ^ 4 * ∑ s ∈ range n, w s * exp (-q s * r ^ 2) - 2 * (k / √π) * r ^ 3 * exp (-k * r))) fun t _ => ?_, ← sum_mul, show -(2 * k) * r = -k * r + -k * r by ring, exp_add]
    --> ⊢ 4 * π * r ^ 2 * Z r ^ 2 = 4 * π * ((k / √π) ^ 2 * (r ^ 2 * (rexp (-k * r) * rexp (-k * r))) + (∑ i ∈ range n, w i * rexp (-q i * r ^ 2)) * (r ^ 4 * ∑ s ∈ range n, w s * rexp (-q s * r ^ 2) - 2 * (k / √π) * r ^ 3 * rexp (-k * r)))
    · simp only [Z]; /-> ⊢ 4 * π * r ^ 2 * (k / √π * rexp (-k * r) - r * ∑ t ∈ range n, w t * rexp (-q t * r ^ 2)) ^ 2 = 4 * π * (… + … * (r ^ 4 * ∑ i ∈ range n, w i * rexp (-q i * r ^ 2) - …)) -/ ring
    --> t : ℕ;  x✝ : t ∈ range n
    --> ⊢ … = w t * rexp (-q t * r ^ 2) * (r ^ 4 * ∑ s ∈ range n, w s * rexp (-q s * r ^ 2) - 2 * (k / √π) * r ^ 3 * rexp (-k * r))
    · rw [mul_assoc (w t), mul_sub (exp _), mul_sum, mul_sum]; congr 2
      --> ⊢ … = ∑ i ∈ range n, rexp (-q t * r ^ 2) * (r ^ 4 * (w i * rexp (-q i * r ^ 2)))
      · exact sum_congr rfl fun s _ => by rw [show -0 * r - (q t + q s) * r ^ 2 = -q t * r ^ 2 + -q s * r ^ 2 by ring, exp_add]; /-> s : ℕ;  x✝ : s ∈ range n  ⊢ w s * (r ^ 4 * (rexp (-q t * r ^ 2) * rexp (-q s * r ^ 2))) = rexp (-q t * r ^ 2) * (r ^ 4 * (w s * rexp (-q s * r ^ 2))) -/ ring
      --> ⊢ … = rexp (-q t * r ^ 2) * (2 * (k / √π) * r ^ 3 * rexp (-k * r))
      · rw [sub_eq_add_neg, exp_add, ← neg_mul]; /-> ⊢ 2 * (k / √π) * (r ^ 3 * (rexp (-k * r) * rexp (-q t * r ^ 2))) = … -/ ring
  have i0 : IntegrableOn (fun r : ℝ => r ^ 2 * exp (-(2 * k) * r)) (Set.Ioi 0) := by
    simpa using integrableOn_rpow_mul_exp_neg_mul_rpow (s := 2) (p := 1) (b := 2 * k) (by norm_num) (by norm_num) (by positivity)
  have v0 : ∫ r in Set.Ioi (0:ℝ), r ^ 2 * exp (-(2 * k) * r) = 1 / (4 * k ^ 3) := by
    have := integral_rpow_mul_exp_neg_mul_Ioi (a := 3) (r := 2 * k) (by norm_num) (by positivity)
    --> this : ∫ (t : ℝ) in Set.Ioi 0, t ^ (3 - 1) * rexp (-(2 * k * t)) = (1 / (2 * k)) ^ 3 * Gamma 3
    norm_num at this; simp only [neg_mul]; rw [this]; field_simp; /-> this : ∫ (t : ℝ) in Set.Ioi 0, t ^ 2 * rexp (-(2 * k * t)) = (k⁻¹ * (1 / 2)) ^ 3 * 2  ⊢ 4 = 2 ^ 2 -/ norm_num
  have i1 (t s) := (IE_int 4 le_rfl (add_pos (hq t) (hq s))).const_mul (w s)
  --> i1 : ∀ (t s : ℕ), Integrable (fun x => w s * (x ^ 4 * rexp (-0 * x - (q t + q s) * x ^ 2))) (volume.restrict (Set.Ioi 0))
  have i2 (t) := integrable_finsetSum (range n) fun s _ => i1 t s
  --> i2 : ∀ (t : ℕ), Integrable (fun a => ∑ i ∈ range n, w i * (a ^ 4 * rexp (-0 * a - (q t + q i) * a ^ 2))) (volume.restrict (Set.Ioi 0))
  have i3 (t) := (IE_int 3 hk.le (hq t)).const_mul (2 * (k / √π))
  --> i3 : ∀ (t : ℕ), Integrable (fun x => 2 * (k / √π) * (x ^ 3 * rexp (-k * x - q t * x ^ 2))) (volume.restrict (Set.Ioi 0))
  have i4 (t) := ((i2 t).sub' (i3 t)).const_mul (w t)
  --> i4 : ∀ (t : ℕ), Integrable (fun x => w t * (∑ i ∈ range n, w i * (x ^ 4 * rexp (-0 * x - (q t + q i) * x ^ 2)) - 2 * (k / √π) * (x ^ 3 * rexp (-k * x - q t * x ^ 2)))) (volume.restrict (Set.Ioi 0))
  have i5 := integrable_finsetSum (range n) fun s _ => i4 s
  --> i5 : Integrable (fun a => ∑ i ∈ range n, w i * (∑ i_1 ∈ range n, w i_1 * (a ^ 4 * rexp (-0 * a - (q i + q i_1) * a ^ 2)) - 2 * (k / √π) * (a ^ 3 * rexp (-k * a - q i * a ^ 2)))) (volume.restrict (Set.Ioi 0))
  simp only [ze] at tr
  --> tr : Transforms (fun x => Z ‖x - y‖ ^ 2) (Set.Ioi 0) fun r => 4 * π * ((k / √π) ^ 2 * (r ^ 2 * rexp (-(2 * k) * r)) + ∑ t ∈ range n, w t * (∑ s ∈ range n, w s * (r ^ 4 * rexp (-0 * r - (q t + q s) * r ^ 2)) - 2 * (k / √π) * (r ^ 3 * rexp (-k * r - q t * r ^ 2))))
  have iZ := tr.integrable.2 (((i0.const_mul _).fun_add i5).const_mul _)
  --> iZ : Integrable (fun x => Z ‖x - y‖ ^ 2) volume
  have vZ : ∫ x, Z ‖x - y‖ ^ 2 = yerr k n w q := by
    rw [tr.integral, integral_const_mul, integral_add (i0.const_mul _) i5, integral_const_mul, v0, integral_finsetSum _ fun t _ => i4 t, yerr, mul_one_div]
    --> ⊢ 4 * π * ((k / √π) ^ 2 / (4 * k ^ 3) + ∑ i ∈ range n, ∫ (a : ℝ) in Set.Ioi 0, w i * (∑ i_1 ∈ range n, w i_1 * (a ^ 4 * rexp (-0 * a - (q i + q i_1) * a ^ 2)) - 2 * (k / √π) * (a ^ 3 * rexp (-k * a - q i * a ^ 2)))) = 4 * π * ((k / √π) ^ 2 / (4 * k ^ 3) + ∑ t ∈ range n, w t * (∑ s ∈ range n, w s * IE 4 0 (q t + q s) - 2 * (k / √π) * IE 3 k (q t)))
    congr 2; refine sum_congr rfl fun t _ => ?_
    --> t : ℕ;  x✝ : t ∈ range n
    --> ⊢ ∫ (a : ℝ) in Set.Ioi 0, w t * (∑ i ∈ range n, w i * (a ^ 4 * rexp (-0 * a - (q t + q i) * a ^ 2)) - 2 * (k / √π) * (a ^ 3 * rexp (-k * a - q t * a ^ 2))) = …
    rw [integral_const_mul, integral_sub (i2 t) (i3 t), integral_finsetSum _ fun s _ => i1 t s]
    --> ⊢ w t * ((∑ i ∈ range n, ∫ (a : ℝ) in Set.Ioi 0, …) - ∫ (a : ℝ) in Set.Ioi 0, …) = …
    simp only [integral_const_mul, IE_eq _ hk.le (hq t), IE_eq _ le_rfl (add_pos (hq t) (hq _))]
  have hy : ∫ x, (u x / ‖x - y‖) ^ 2 ≤ 4 * kin u u := by
    obtain ⟨F, h⟩ := u.ap
    --> F : ℕ → TF;  h : Ap F u
    have := le_of_tendsto_of_tendsto' (h.value.sq.integral_mul (V := fun x => 1 / ‖x - y‖ ^ 2) (by fun_prop)) (h.kin.const_mul 4) fun n => by rw [kin_self]; exact hardy (h.test n) y
    --> this : ∫ (x : Space), 1 / ‖x - y‖ ^ 2 * ↑u x ^ 2 ≤ 4 * (kin u) u
    simpa only [div_pow, one_div_mul_eq_div] using this
  have cs := cauchy_schwarz (μ := volume) (f := fun x => Z ‖x - y‖) (g := fun x => u x / ‖x - y‖) ((memLp_two_iff_integrable_sq (Continuous.aestronglyMeasurable (by fun_prop))).2 iZ) (Decays₂.memLp (by fun_prop))
  --> cs : (∫ (x : Space), Z ‖x - y‖ * (↑u x / ‖x - y‖)) ^ 2 ≤ (∫ (x : Space), Z ‖x - y‖ ^ 2) * ∫ (x : Space), (↑u x / ‖x - y‖) ^ 2
  rw [← vZ]; refine le_trans (le_of_eq ?_) (cs.trans (mul_le_mul_of_nonneg_left hy (by positivity)))
  --> ⊢ (((coul y) S) u - (ip (kf n w q y)) u) ^ 2 = (∫ (x : Space), Z ‖x - y‖ * (↑u x / ‖x - y‖)) ^ 2
  rw [coul, wp_def, ip_def, ← integral_sub (intW (by fun_prop) S.rapid u.rapid) (intR (TF.rapid _) u.rapid)]; congr 1
  --> ⊢ ∫ (a : Space), 1 / ‖a - y‖ * (↑S a * ↑u a) - ↑(kf n w q y) a * ↑u a = ∫ (x : Space), Z ‖x - y‖ * (↑u x / ‖x - y‖)
  apply integral_congr_ae; filter_upwards [volume.ae_ne y] with x hx
  --> x : Space;  hx : x ≠ y
  --> ⊢ 1 / ‖x - y‖ * (↑S x * ↑u x) - ↑(kf n w q y) x * ↑u x = Z ‖x - y‖ * (↑u x / ‖x - y‖)
  have : ‖x - y‖ ≠ 0 := by simpa [sub_eq_zero]
  simp only [Z, Se, kf_apply hq]; generalize ∑ t ∈ range n, w t * exp (-q t * ‖x - y‖ ^ 2) = T; /-> T : ℝ  ⊢ 1 / ‖x - y‖ * (k / √π * rexp (-k * ‖x - y‖) * ↑u x) - T * ↑u x = (k / √π * rexp (-k * ‖x - y‖) - ‖x - y‖ * T) * (↑u x / ‖x - y‖) -/ field_simp

def ltau (e k : ℝ) : ℝ := 1 / (1 - 1 / (2 * e * k) / 2) / 2
def lbet (e k : ℝ) : ℝ := 1 / (1 - 1 / (2 * e * k)) / 2 - ltau e k
theorem ltau_pos {e k : ℝ} (h : 1 < 2 * e * k) : 0 ≤ ltau e k ∧ 0 ≤ lbet e k := by
  have a : 0 < 1 / (2 * e * k) := one_div_pos.2 (by linarith)
  have b : 1 / (2 * e * k) < 1 := (div_lt_one (by linarith)).2 h
  unfold lbet ltau; generalize 1 / (2 * e * k) = l at *
  --> l : ℝ;  a : 0 < l;  b : l < 1  ⊢ 0 ≤ 1 / (1 - l / 2) / 2 ∧ 0 ≤ 1 / (1 - l) / 2 - 1 / (1 - l / 2) / 2
  have : 0 < 1 - l := by linarith
  have : 0 < 1 - l / 2 := by linarith
  exact ⟨by positivity, sub_nonneg.2 (by gcongr; /-> ⊢ l / 2 ≤ l -/ linarith)⟩
theorem theta {e k : ℝ} (hk : 0 < k) (h : 1 < 2 * e * k) (y : Space) (n w) {q} (hq : ∀ t, 0 < q t) (u f : TF) : ∃ E : ℝ, E ^ 2 ≤ coul y u u ∧
    (E - ip (kf n w q y) u) ^ 2 ≤ yerr k n w q * (4 * kin u u) ∧
    coul y f f / 2 ≤ e * (kin (f - u) (f - u) / 2 + k ^ 2 / 2 * ip (f - u) (f - u)) + (ltau e k * coul y u u + lbet e k * E ^ 2) := by
  obtain ⟨S, s1, s2, s3⟩ := stur hk y (n := n) (w := w) hq
  --> S : TF;  s1 : ((coul y) S) S = 1
  --> s2 : ∀ (f : TF), 2 * k * ((coul y) f) f ≤ (kin f) f / 2 + k ^ 2 / 2 * (ip f) f + k * ((coul y) S) f ^ 2
  --> s3 : ∀ (u : TF), (((coul y) S) u - (ip (kf n w q y)) u) ^ 2 ≤ yerr k n w q * (4 * (kin u) u)
  have p := ps_coul y
  --> p : PS (coul y)
  refine ⟨coul y S u, by simpa [s1] using p.cs S u, s3 u, ?_⟩
  --> ⊢ ((coul y) f) f / 2 ≤ … + (ltau e k * ((coul y) u) u + lbet e k * ((coul y) S) u ^ 2)
  obtain ⟨g, rfl⟩ : ∃ g, f = u + g := ⟨f - u, by abel⟩
  --> ⊢ ((coul y) (u + g)) (u + g) / 2 ≤ e * ((kin (u + g - u)) (u + g - u) / 2 + k ^ 2 / 2 * (ip (u + g - u)) (u + g - u)) + …
  have e0 : 0 ≤ e := by by_contra! h; /-> h : e < 0  ⊢ False -/ nlinarith
  have a := mul_le_mul_of_nonneg_left (s2 g) e0
  --> a : e * (2 * k * ((coul y) g) g) ≤ e * ((kin g) g / 2 + k ^ 2 / 2 * (ip g) g + k * ((coul y) S) g ^ 2)
  have t1 : 0 < 2 * e * k - 1 := by linarith
  have t2 : 0 < 4 * e * k - 1 := by linarith
  have b := p.young (g - coul y S g • S) (u - coul y S u • S) t2
  --> b : 2 * ((coul y) (g - ((coul y) S) g • S)) (u - ((coul y) S) u • S) ≤ (4 * e * k - 1) * ((coul y) (g - ((coul y) S) g • S)) (g - ((coul y) S) g • S) + 1 / (4 * e * k - 1) * ((coul y) (u - ((coul y) S) u • S)) (u - ((coul y) S) u • S)
  have c := p.young (coul y S g • S) (coul y S u • S) t1
  --> c : 2 * ((coul y) (((coul y) S) g • S)) (((coul y) S) u • S) ≤ (2 * e * k - 1) * ((coul y) (((coul y) S) g • S)) (((coul y) S) g • S) + 1 / (2 * e * k - 1) * ((coul y) (((coul y) S) u • S)) (((coul y) S) u • S)
  simp only [map_sub, map_smul, LinearMap.sub_apply, LinearMap.smul_apply, smul_eq_mul, s1, p.comm g S, p.comm u S, p.comm g u] at b c
  --> b : 2 * (((coul y) u) g - ((coul y) S) g * ((coul y) S) u - ((coul y) S) u * (((coul y) S) g - ((coul y) S) g * 1)) ≤ (4 * e * k - 1) * (((coul y) g) g - ((coul y) S) g * ((coul y) S) g - ((coul y) S) g * (((coul y) S) g - ((coul y) S) g * 1)) + 1 / (4 * e * k - 1) * (((coul y) u) u - ((coul y) S) u * ((coul y) S) u - ((coul y) S) u * (((coul y) S) u - ((coul y) S) u * 1))
  --> c : 2 * (((coul y) S) u * (((coul y) S) g * 1)) ≤ (2 * e * k - 1) * (((coul y) S) g * (((coul y) S) g * 1)) + 1 / (2 * e * k - 1) * (((coul y) S) u * (((coul y) S) u * 1))
  have n0 : 2 * e * k ≠ 0 := by linarith
  have l1 : ltau e k = (1 + 1 / (4 * e * k - 1)) / 2 := by
    rw [ltau, show 4 * e * k = 2 * e * k * 2 by ring]; have : 2 * e * k * 2 - 1 ≠ 0 := by linarith
    --> ⊢ 1 / (1 - 1 / (2 * e * k) / 2) / 2 = (1 + 1 / (2 * e * k * 2 - 1)) / 2
    generalize 2 * e * k = z at n0 this; field_simp; /-> z : ℝ;  n0 : z ≠ 0;  this : z * 2 - 1 ≠ 0  ⊢ z * 2 = z * 2 - 1 + 1 -/ ring
  have l2 : 1 / (1 - 1 / (2 * e * k)) = 1 + 1 / (2 * e * k - 1) := by generalize 2 * e * k = z at n0 t1; field_simp; /-> z : ℝ;  n0 : z ≠ 0;  t1 : 0 < z - 1  ⊢ z = z - 1 + 1 -/ ring
  rw [add_sub_cancel_left, p.expand, lbet, l1, l2]; /-> ⊢ (((coul y) u) u + 2 * ((coul y) u) g + ((coul y) g) g) / 2 ≤ e * ((kin g) g / 2 + k ^ 2 / 2 * (ip g) g) + ((1 + 1 / (4 * e * k - 1)) / 2 * ((coul y) u) u + ((1 + 1 / (2 * e * k - 1)) / 2 - (1 + 1 / (4 * e * k - 1)) / 2) * ((coul y) S) u ^ 2) -/ linarith

def EE (h r : ℝ) : ℝ := 0.35 * h / r ^ 2 * max 0 (1 - r / (6 * h))
theorem EE_le {h r w : ℝ} (h0 : 0 < h) (r0 : 0 < r) (w0 : 0 < w) (hw : w ^ 2 = r ^ 2 + h ^ 2) : 1 / r ≤ 1.015 * (1 / w) + EE h r := by
  obtain ⟨x, x0, rfl⟩ : ∃ x, 0 < x ∧ r = x * h := ⟨r / h, by positivity, by field_simp⟩
  --> ⊢ 1 / (x * h) ≤ 1.015 * (1 / w) + EE h (x * h)
  obtain ⟨v, v0, rfl⟩ : ∃ x, 0 < x ∧ w = x * h := ⟨w / h, by positivity, by field_simp⟩
  --> ⊢ 1 / (x * h) ≤ 1.015 * (1 / (v * h)) + EE h (x * h)
  have e : v ^ 2 = x ^ 2 + 1 := mul_right_cancel₀ (pow_pos h0 2).ne' (by linarith)
  rw [EE, mul_div_mul_right _ _ h0.ne']
  --> ⊢ 1 / (x * h) ≤ 1.015 * (1 / (v * h)) + 0.35 * h / (x * h) ^ 2 * max 0 (1 - x / 6)
  have : (x - 0.35 * max 0 (1 - x / 6)) * v ≤ 1.015 * x ^ 2 := by
    rcases max_cases 0 (1 - x / 6) with ⟨a, b⟩ | ⟨a, b⟩ <;> rw [a]
    --> a : max 0 (1 - x / 6) = 0;  b : 1 - x / 6 ≤ 0  ⊢ (x - 0.35 * 0) * v ≤ 1.015 * x ^ 2
    · refine le_of_sq_le_sq ?_ (by positivity); rw [mul_pow, e]
      --> ⊢ (x - 0.35 * 0) ^ 2 * (x ^ 2 + 1) ≤ (1.015 * x ^ 2) ^ 2
      have : 36 ≤ x ^ 2 := by nlinarith
      linarith [mul_le_mul_of_nonneg_left this (sq_nonneg x)]
    --> a : max 0 (1 - x / 6) = 1 - x / 6;  b : 0 < 1 - x / 6  ⊢ (x - 0.35 * (1 - x / 6)) * v ≤ 1.015 * x ^ 2
    · rcases le_total x 0.33 with c | c
      --> c : x ≤ 0.33
      · exact (mul_nonpos_of_nonpos_of_nonneg (by linarith) v0.le).trans (by positivity)
      --> c : 0.33 ≤ x
      refine le_of_sq_le_sq ?_ (by positivity); rw [mul_pow, e]
      --> ⊢ (x - 0.35 * (1 - x / 6)) ^ 2 * (x ^ 2 + 1) ≤ (1.015 * x ^ 2) ^ 2
      linarith [mul_nonneg (mul_nonneg (by linarith : 0 ≤ 6 - x) (sub_nonneg.2 c)) (sq_nonneg (x - 0.9578)), pow_pos x0 3, sq_nonneg (x - 0.565), sq_nonneg (x - 0.57)]
  generalize max 0 (1 - x / 6) = m at *
  --> m : ℝ;  this : (x - 0.35 * m) * v ≤ 1.015 * x ^ 2
  --> ⊢ 1 / (x * h) ≤ 1.015 * (1 / (v * h)) + 0.35 * h / (x * h) ^ 2 * m
  rw [← sub_nonneg] at this ⊢
  --> this : 0 ≤ 1.015 * x ^ 2 - (x - 0.35 * m) * v
  --> ⊢ 0 ≤ 1.015 * (1 / (v * h)) + 0.35 * h / (x * h) ^ 2 * m - 1 / (x * h)
  exact (div_nonneg this (by positivity : 0 ≤ x ^ 2 * v * h)).trans_eq (by field_simp; /-> ⊢ 1.015 * x ^ 2 - (x - 0.35 * m) * v = 1.015 * x ^ 2 + 0.35 * m * v - x * v -/ ring)
theorem EE_int {h : ℝ} (h0 : 0 < h) (y : Space) : (Integrable fun x => EE h ‖x - y‖) ∧ ∫ x, EE h ‖x - y‖ = 4.2 * π * h ^ 2 := by
  suffices k : ∫ x, EE h ‖x - y‖ = 4.2 * π * h ^ 2 from ⟨.of_integral_ne_zero (by rw [k]; positivity), k⟩
  rw [(Transforms.radial y (EE h) (by unfold EE; fun_prop)).integral, setIntegral_eq_of_subset_of_forall_diff_eq_zero (s := Set.Ioc 0 (6 * h)) measurableSet_Ioi Set.Ioc_subset_Ioi_self,
    setIntegral_congr_fun (g := fun r => 1.4 * π * h - 1.4 * π / 6 * r) measurableSet_Ioc, ← intervalIntegral.integral_of_le (by positivity),
    intervalIntegral.integral_sub (by simp) (Continuous.intervalIntegrable (by fun_prop) _ _), intervalIntegral.integral_const, intervalIntegral.integral_const_mul, integral_id]
  --> ⊢ (6 * h - 0) • (1.4 * π * h) - 1.4 * π / 6 * (((6 * h) ^ 2 - 0 ^ 2) / 2) = 4.2 * π * h ^ 2
  · simp; /-> ⊢ 6 * h * (1.4 * π * h) - 1.4 * π / 6 * ((6 * h) ^ 2 / 2) = 4.2 * π * h ^ 2 -/ ring
  --> ⊢ Set.EqOn (fun x => 4 * π * x ^ 2 * EE h x) (fun r => 1.4 * π * h - 1.4 * π / 6 * r) (Set.Ioc 0 (6 * h))
  · rintro r ⟨a, b⟩; simp only [EE]; rw [max_eq_right (sub_nonneg.2 ((div_le_one (by positivity)).2 b))]; field_simp; /-> r : ℝ;  a : 0 < r;  b : r ≤ 6 * h  ⊢ 4 * 0.35 * (h * 6 - r) = (h * 6 - r) * 1.4 -/ ring
  --> ⊢ ∀ x ∈ Set.Ioi 0 \ Set.Ioc 0 (6 * h), 4 * π * x ^ 2 * EE h x = 0
  · rintro r ⟨a, b⟩; rw [EE, max_eq_left (sub_nonpos.2 ((one_le_div (by positivity)).2 (le_of_not_ge fun k => b ⟨a, k⟩)))]; /-> r : ℝ;  a : r ∈ Set.Ioi 0;  b : r ∉ Set.Ioc 0 (6 * h)  ⊢ 4 * π * r ^ 2 * (0.35 * h / r ^ 2 * 0) = 0 -/ simp
theorem coul_le {h M : ℝ} (h0 : 0 < h) {y : Space} {u : TF} (hM : ∀ x, ‖x - y‖ ≤ 6 * h → u x ^ 2 ≤ M) {g : Space → ℝ} (ig : Integrable g)
    (hg : ∀ᵐ x, 1 / √(‖x - y‖ ^ 2 + h ^ 2) * u x ^ 2 ≤ g x) : coul y u u ≤ 1.015 * (∫ x, g x) + 4.2 * π * h ^ 2 * M := by
  obtain ⟨i, e⟩ := EE_int h0 y
  --> i : Integrable (fun x => EE h ‖x - y‖) volume;  e : ∫ (x : Space), EE h ‖x - y‖ = 4.2 * π * h ^ 2
  rw [← e, ← integral_mul_const, ← integral_const_mul, ← integral_add (ig.const_mul _) (i.mul_const _), coul, wp_self]
  --> ⊢ ∫ (x : Space), 1 / ‖x - y‖ * ↑u x ^ 2 ≤ ∫ (a : Space), 1.015 * g a + EE h ‖a - y‖ * M
  refine integral_mono_of_nonneg (.of_forall fun x => by positivity) ((ig.const_mul _).add (i.mul_const _)) ?_
  --> ⊢ (fun x => 1 / ‖x - y‖ * ↑u x ^ 2) ≤ᵐ[volume] fun a => 1.015 * g a + EE h ‖a - y‖ * M
  filter_upwards [hg, volume.ae_ne y] with x a b
  --> x : Space;  a : 1 / √(‖x - y‖ ^ 2 + h ^ 2) * ↑u x ^ 2 ≤ g x;  b : x ≠ y
  --> ⊢ 1 / ‖x - y‖ * ↑u x ^ 2 ≤ 1.015 * g x + EE h ‖x - y‖ * M
  have r0 : 0 < ‖x - y‖ := by simpa [sub_eq_zero]
  have := mul_le_mul_of_nonneg_right (EE_le h0 r0 (by positivity) (sq_sqrt (by positivity))) (sq_nonneg (u x))
  --> this : 1 / ‖x - y‖ * ↑u x ^ 2 ≤ (1.015 * (1 / √(‖x - y‖ ^ 2 + h ^ 2)) + EE h ‖x - y‖) * ↑u x ^ 2
  have : EE h ‖x - y‖ * u x ^ 2 ≤ EE h ‖x - y‖ * M := by
    rcases le_total ‖x - y‖ (6 * h) with k | k
    --> k : ‖x - y‖ ≤ 6 * h
    · exact mul_le_mul_of_nonneg_left (hM x k) (by unfold EE; /-> ⊢ 0 ≤ 0.35 * h / ‖x - y‖ ^ 2 * max 0 (1 - ‖x - y‖ / (6 * h)) -/ positivity)
    --> k : 6 * h ≤ ‖x - y‖
    · rw [EE, max_eq_left (sub_nonpos.2 ((one_le_div (by positivity)).2 k))]; /-> ⊢ 0.35 * h / ‖x - y‖ ^ 2 * 0 * ↑u x ^ 2 ≤ 0.35 * h / ‖x - y‖ ^ 2 * 0 * M -/ simp
  linarith
def bil (s t a b c d : ℝ) : ℝ := (1 - s) * ((1 - t) * a + t * b) + s * ((1 - t) * c + t * d)
theorem bil_le {s t a b c d a' b' c' d' : ℝ} (hs : s ∈ Set.Icc 0 1) (ht : t ∈ Set.Icc 0 1) (_ : a ≤ a') (_ : b ≤ b') (_ : c ≤ c') (_ : d ≤ d') : bil s t a b c d ≤ bil s t a' b' c' d' := by
  have := hs.1; have := ht.1; have := sub_nonneg.2 hs.2; have := sub_nonneg.2 ht.2
  --> this✝² : 0 ≤ s;  this✝¹ : 0 ≤ t;  this✝ : 0 ≤ 1 - s;  this : 0 ≤ 1 - t
  unfold bil; /-> ⊢ (1 - s) * ((1 - t) * a + t * b) + s * ((1 - t) * c + t * d) ≤ (1 - s) * ((1 - t) * a' + t * b') + s * ((1 - t) * c' + t * d') -/ gcongr
def pt (r z : ℝ) : Space := !₂[r, 0, z]
theorem coul_cell {h M s t a b c d : ℝ} (h0 : 0 < h) (hs : s ∈ Set.Icc 0 1) (ht : t ∈ Set.Icc 0 1) (hh : (b - a) ^ 2 + (d - c) ^ 2 ≤ 4 * h ^ 2) {u : TF}
    (hM : ∀ x, ‖x - pt (a + s * (b - a)) (c + t * (d - c))‖ ≤ 6 * h → u x ^ 2 ≤ M) : coul (pt (a + s * (b - a)) (c + t * (d - c))) u u ≤
      1.015 * bil s t (coul (pt a c) u u) (coul (pt a d) u u) (coul (pt b c) u u) (coul (pt b d) u u) + 4.2 * π * h ^ 2 * M := by
  have i (y : Space) : Integrable fun x => 1 / ‖x - y‖ * u x ^ 2 := by fun_prop
  have j (a) := ((i (pt a c)).const_mul (1 - t)).fun_add ((i (pt a d)).const_mul t)
  --> j : ∀ (a : ℝ), Integrable (fun i => (1 - t) * (1 / ‖i - pt a c‖ * ↑u i ^ 2) + t * (1 / ‖i - pt a d‖ * ↑u i ^ 2)) volume
  refine (coul_le h0 hM (((j a).const_mul (1 - s)).fun_add ((j b).const_mul s)) ?_).trans_eq ?_
  --> ⊢ ∀ᵐ (x : Space), 1 / √(‖x - pt (a + s * (b - a)) (c + t * (d - c))‖ ^ 2 + h ^ 2) * ↑u x ^ 2 ≤ (1 - s) * ((1 - t) * (1 / ‖x - pt a c‖ * ↑u x ^ 2) + t * (1 / ‖x - pt a d‖ * ↑u x ^ 2)) + s * ((1 - t) * (1 / ‖x - pt b c‖ * ↑u x ^ 2) + t * (1 / ‖x - pt b d‖ * ↑u x ^ 2))
  · filter_upwards [volume.ae_ne (pt a c), volume.ae_ne (pt a d), volume.ae_ne (pt b c), volume.ae_ne (pt b d)] with x n1 n2 n3 n4
    --> x : Space;  n1 : x ≠ pt a c;  n2 : x ≠ pt a d;  n3 : x ≠ pt b c;  n4 : x ≠ pt b d
    have w0 : 0 < √(‖x - pt (a + s * (b - a)) (c + t * (d - c))‖ ^ 2 + h ^ 2) := by positivity
    have w2 := sq_sqrt (sqrt_pos.1 w0).le
    --> w2 : √(‖x - pt (a + s * (b - a)) (c + t * (d - c))‖ ^ 2 + h ^ 2) ^ 2 = ‖x - pt (a + s * (b - a)) (c + t * (d - c))‖ ^ 2 + h ^ 2
    generalize √_ = w at w0 w2 ⊢
    --> w : ℝ;  w0 : 0 < w;  w2 : w ^ 2 = ‖x - pt (a + s * (b - a)) (c + t * (d - c))‖ ^ 2 + h ^ 2
    --> ⊢ 1 / w * ↑u x ^ 2 ≤ …
    have k {y} (n : x ≠ y) : 1 / w + 1 / (2 * w ^ 3) * (w ^ 2 - ‖x - y‖ ^ 2) ≤ 1 / ‖x - y‖ := by
      have r0 : 0 < ‖x - y‖ := by simpa [sub_eq_zero]
      rw [← sub_nonneg]; /-> ⊢ 0 ≤ 1 / ‖x - y‖ - (1 / w + 1 / (2 * w ^ 3) * (w ^ 2 - ‖x - y‖ ^ 2)) -/ exact (by positivity : 0 ≤ (‖x - y‖ - w) ^ 2 * (‖x - y‖ + 2 * w) / (2 * w ^ 3 * ‖x - y‖)).trans_eq (by field_simp; /-> ⊢ (‖x - y‖ - w) ^ 2 * (‖x - y‖ + w * 2) = w ^ 3 * 2 - ‖x - y‖ * (w ^ 2 * 2 + (w ^ 2 - ‖x - y‖ ^ 2)) -/ ring)
    have v : 0 ≤ w ^ 2 - bil s t (‖x - pt a c‖ ^ 2) (‖x - pt a d‖ ^ 2) (‖x - pt b c‖ ^ 2) (‖x - pt b d‖ ^ 2) := by
      simp [w2, bil, nsq, pt]; /-> ⊢ (1 - s) * ((1 - t) * ((x.ofLp 0 - a) ^ 2 + x.ofLp 1 ^ 2 + (x.ofLp 2 - c) ^ 2) + t * ((x.ofLp 0 - a) ^ 2 + x.ofLp 1 ^ 2 + (x.ofLp 2 - d) ^ 2)) + s * ((1 - t) * ((x.ofLp 0 - b) ^ 2 + x.ofLp 1 ^ 2 + (x.ofLp 2 - c) ^ 2) + t * ((x.ofLp 0 - b) ^ 2 + x.ofLp 1 ^ 2 + (x.ofLp 2 - d) ^ 2)) ≤ (x.ofLp 0 - (a + s * (b - a))) ^ 2 + x.ofLp 1 ^ 2 + (x.ofLp 2 - (c + t * (d - c))) ^ 2 + h ^ 2 -/ linarith [sq_nonneg ((b - a) * (2 * s - 1)), sq_nonneg ((d - c) * (2 * t - 1))]
    have p := mul_le_mul_of_nonneg_right (bil_le hs ht (k n1) (k n2) (k n3) (k n4)) (sq_nonneg (u x))
    --> p : bil s t (1 / w + 1 / (2 * w ^ 3) * (w ^ 2 - ‖x - pt a c‖ ^ 2)) (1 / w + 1 / (2 * w ^ 3) * (w ^ 2 - ‖x - pt a d‖ ^ 2)) (1 / w + 1 / (2 * w ^ 3) * (w ^ 2 - ‖x - pt b c‖ ^ 2)) (1 / w + 1 / (2 * w ^ 3) * (w ^ 2 - ‖x - pt b d‖ ^ 2)) * ↑u x ^ 2 ≤ bil s t (1 / ‖x - pt a c‖) (1 / ‖x - pt a d‖) (1 / ‖x - pt b c‖) (1 / ‖x - pt b d‖) * ↑u x ^ 2
    have q := mul_nonneg v (by positivity : 0 ≤ 1 / (2 * w ^ 3) * u x ^ 2)
    --> q : 0 ≤ (w ^ 2 - bil s t (‖x - pt a c‖ ^ 2) (‖x - pt a d‖ ^ 2) (‖x - pt b c‖ ^ 2) (‖x - pt b d‖ ^ 2)) * (1 / (2 * w ^ 3) * ↑u x ^ 2)
    unfold bil at p q; /-> p : ((1 - s) * ((1 - t) * … + t * …) + s * ((1 - t) * … + t * …)) * ↑u x ^ 2 ≤ ((1 - s) * ((1 - t) * (1 / ‖x - pt a c‖) + t * (1 / ‖x - pt a d‖)) + s * ((1 - t) * (1 / ‖x - pt b c‖) + t * (1 / ‖x - pt b d‖))) * ↑u x ^ 2;  q : 0 ≤ (w ^ 2 - ((1 - s) * ((1 - t) * ‖x - pt a c‖ ^ 2 + t * ‖x - pt a d‖ ^ 2) + s * ((1 - t) * ‖x - pt b c‖ ^ 2 + t * ‖x - pt b d‖ ^ 2))) * (1 / (2 * w ^ 3) * ↑u x ^ 2) -/ linarith
  --> ⊢ (1.015 * ∫ (x : Space), (1 - s) * ((1 - t) * (1 / ‖x - pt a c‖ * ↑u x ^ 2) + t * (1 / ‖x - pt a d‖ * ↑u x ^ 2)) + s * ((1 - t) * (1 / ‖x - pt b c‖ * ↑u x ^ 2) + t * (1 / ‖x - pt b d‖ * ↑u x ^ 2))) + 4.2 * π * h ^ 2 * M = …
  · rw [integral_add ((j a).const_mul _) ((j b).const_mul _)]
    --> ⊢ 1.015 * ((∫ (a_1 : Space), (1 - s) * ((1 - t) * (1 / ‖a_1 - pt a c‖ * ↑u a_1 ^ 2) + t * (1 / ‖a_1 - pt a d‖ * ↑u a_1 ^ 2))) + ∫ (a : Space), s * ((1 - t) * (1 / ‖a - pt b c‖ * ↑u a ^ 2) + t * (1 / ‖a - pt b d‖ * ↑u a ^ 2))) + 4.2 * π * h ^ 2 * M = …
    simp only [integral_const_mul, integral_add ((i _).const_mul _) ((i _).const_mul _), bil, coul, wp_self]

theorem hsv_eq (a l p x) : hsv a l p x = ∑ u ∈ range (l + 1), qm_expansion l 0 u (1 / (2 * a)) 0 0 * D u p x := by
  simp only [hsv, D, sum_mul, mul_assoc]
theorem line_hsv {a} (ha : 0 < a) (A l x) : line a A l x = hsv a l a (A - x) := by
  have := line_mul (a := a) (b := 0) (A := A) (B := A) (i := l) (j := 0) (by simpa using ha.ne') x
  --> this : line a A l x * line 0 A 0 x = ∑ t ∈ range (l + 0 + 1), qm_product a A l 0 A 0 t * D t (a + 0) ((a * A + 0 * A) / (a + 0) - x)
  rw [hsv_eq]; /-> ⊢ line a A l x = ∑ u ∈ range (l + 1), qm_expansion l 0 u (1 / (2 * a)) 0 0 * D u a (A - x) -/ simpa [qm_product, line, ha.ne'] using this
theorem line_gauss {a q} (ha : 0 < a) (hq : 0 < q) (A l C) : ∫ x, line q C 0 x * line a A l x = √(π / (a + q)) * hsv a l (a * q / (a + q)) (A - C) := by
  have e (x) : line q C 0 x = D 0 q (x - C) := by simp [line, D_zero]
  simp only [mul_comm (line q _ _ _), line_hsv ha]; simp only [e, hsv_eq, sum_mul, mul_assoc, mul_sum]
  --> ⊢ ∫ (x : ℝ), ∑ x_1 ∈ range (l + 1), qm_expansion l 0 x_1 (1 / (2 * a)) 0 0 * (D x_1 a (A - x) * D 0 q (x - C)) = ∑ i ∈ range (l + 1), √(π / (a + q)) * (qm_expansion l 0 i (1 / (2 * a)) 0 0 * D i (a * q / (a + q)) (A - C))
  rw [integral_finsetSum]
  --> ⊢ ∑ i ∈ range (l + 1), ∫ (a_1 : ℝ), … * (D i a (A - a_1) * D 0 q (a_1 - C)) = ∑ i ∈ range (l + 1), √(π / (a + q)) * (qm_expansion l 0 i (1 / (2 * a)) 0 0 * D i (a * q / (a + q)) (A - C))
  · exact sum_congr rfl fun u _ => by rw [integral_const_mul, integral_D_mul_D ha hq.le, add_zero]; /-> u : ℕ;  x✝ : u ∈ range (l + 1)  ⊢ qm_expansion l 0 u (1 / (2 * a)) 0 0 * (√(π / (a + q)) * D u (a * q / (a + q)) (A - C)) = √(π / (a + q)) * (qm_expansion l 0 u (1 / (2 * a)) 0 0 * D u (a * q / (a + q)) (A - C)) -/ ring
  --> ⊢ ∀ i ∈ range (l + 1), Integrable (fun x => … * (D i a (A - x) * D 0 q (x - C))) volume
  · intro u _
    --> u : ℕ;  a✝ : u ∈ range (l + 1)
    --> ⊢ Integrable (fun x => qm_expansion l 0 u (1 / (2 * a)) 0 0 * (D u a (A - x) * D 0 q (x - C))) volume
    have a := (trial_D ha u).comp (by fun_prop : Proper fun x : ℝ => A - x); have b := (trial_D hq 0).comp (by fun_prop : Proper fun x : ℝ => x - C)
    --> ha : 0 < a✝¹;  a : Trial fun x => D u a✝¹ (A - x);  b : Trial fun x => D 0 q (x - C)
    --> ⊢ Integrable (fun x => qm_expansion l 0 u (1 / (2 * a✝¹)) 0 0 * (D u a✝¹ (A - x) * D 0 q (x - C))) volume
    exact (a.rapid.slow.weight.mul_rapid b.rapid).integrable.const_mul _
theorem D_le {p x lo hi : ℝ} (hp : 0 < p) (l0 : 0 ≤ lo) (l : lo ≤ |x|) (h : |x| ≤ hi) (n) : |D n p x| ≤ dabs n p hi * exp (-p * lo ^ 2) := by
  induction n using two_steps with
  --> ⊢ |D 0 p x| ≤ dabs 0 p hi * rexp (-p * lo ^ 2)
  | zero => rw [dabs, D_zero, if_pos rfl, one_mul, abs_exp, ← sq_abs x, neg_mul, neg_mul]; /-> ⊢ rexp (-(p * |x| ^ 2)) ≤ rexp (-(p * lo ^ 2)) -/ gcongr
  | succ n a b =>
    --> a : |D n p x| ≤ dabs n p hi * rexp (-p * lo ^ 2)
    --> b : |D (n - 1) p x| ≤ dabs (n - 1) p hi * rexp (-p * lo ^ 2)
    --> ⊢ |D (n + 1) p x| ≤ dabs (n + 1) p hi * rexp (-p * lo ^ 2)
    rw [dabs, if_neg (by omega), D_succ, abs_mul, neg_mul, abs_neg, abs_of_pos (by positivity), mul_assoc (2 * p), add_mul, mul_assoc hi, mul_assoc (_ : ℝ) (dabs _ _ _)]
    --> ⊢ 2 * p * |x * D n p x + ↑n * D (n - 1) p x| ≤ 2 * p * (hi * (dabs (n + 1 - 1) p hi * rexp (-p * lo ^ 2)) + ↑(n + 1 - 1) * (dabs (n + 1 - 2) p hi * rexp (-p * lo ^ 2)))
    gcongr; refine (abs_add_le _ _).trans ?_
    --> ⊢ |x * D n p x| + |↑n * D (n - 1) p x| ≤ … + …
    have := (abs_nonneg _).trans h
    --> this : 0 ≤ hi
    rw [abs_mul, abs_mul, Nat.abs_cast, Nat.add_sub_cancel]; gcongr; /-> ⊢ |D (n - 1) p x| ≤ dabs (n + 1 - 2) p hi * rexp (-p * lo ^ 2) -/ exact b
theorem hsv_interp {p x y s : ℝ} (hp : 0 < p) (xy : x ≤ y) (hs : s ∈ Set.Icc 0 1) (a l A) :
    |hsv a l p (A - (x + s * (y - x))) - ((1 - s) * hsv a l p (A - x) + s * hsv a l p (A - y))| ≤ hse a l p A x y := by
  let f (n : ℕ) (s : ℝ) := (x - y) ^ n * ∑ u ∈ range (l + 1), qm_expansion l 0 u (1 / (2 * a)) 0 0 * D (u + n) p (A - (x + s * (y - x)))
  have d (n s) : HasDerivAt (f n) (f (n + 1) s) s := by
    refine ((HasDerivAt.fun_sum fun u _ => ((hasDerivAt_D (u + n) p _).comp s ((((hasDerivAt_id' s).mul_const (y - x)).const_add x).const_sub A)).const_mul _).const_mul _).congr_deriv ?_
    --> ⊢ (x - y) ^ n * ∑ i ∈ range (l + 1), qm_expansion l 0 i (1 / (2 * a)) 0 0 * (D (i + n + 1) p (A - (x + s * (y - x))) * -(1 * (y - x))) = f (n + 1) s
    simp only [f, mul_sum, add_assoc]; /-> ⊢ ∑ i ∈ range (l + 1), (x - y) ^ n * (… * (D (i + (n + 1)) p (A - (x + s * (y - x))) * -(1 * (y - x)))) = ∑ i ∈ range (l + 1), (x - y) ^ (n + 1) * (qm_expansion l 0 i (1 / (2 * a)) 0 0 * D (i + (n + 1)) p (A - (x + s * (y - x)))) -/ exact sum_congr rfl fun _ _ => by ring
  have b (s) (hs : s ∈ Set.Icc 0 1) : |f 2 s| ≤ 8 * hse a l p A x y := by
    rw [hse, mul_div_cancel₀ _ (by norm_num), abs_mul, abs_sq, sub_sq_comm, mul_comm, sum_mul]; gcongr
    --> ⊢ |∑ u ∈ range (l + 1), qm_expansion l 0 u (1 / (2 * a)) 0 0 * D (u + 2) p (A - (x + s * (y - x)))| ≤ ∑ i ∈ range (l + 1), |qm_expansion l 0 i (1 / (2 * a)) 0 0| * dabs (i + 2) p (max (y - A) (A - x)) * rexp (-p * max 0 (max (x - A) (A - y)) ^ 2)
    refine (abs_sum_le_sum_abs _ _).trans (sum_le_sum fun u _ => ?_)
    --> u : ℕ;  x✝ : u ∈ range (l + 1)
    --> ⊢ |…| ≤ |qm_expansion l 0 u (1 / (2 * a)) 0 0| * dabs (u + 2) p (max (y - A) (A - x)) * …
    rw [abs_mul, mul_assoc]; gcongr
    --> ⊢ |D (u + 2) p (A - (x + s * (y - x)))| ≤ … * …
    have := mul_nonneg hs.1 (sub_nonneg.2 xy); have := mul_nonneg (sub_nonneg.2 hs.2) (sub_nonneg.2 xy)
    --> this✝ : 0 ≤ s * (y - x);  this : 0 ≤ (1 - s) * (y - x)
    refine D_le hp (le_max_left _ _) (max_le (abs_nonneg _) (max_le (le_abs.2 (.inr (by linarith))) (le_abs.2 (.inl (by linarith))))) ?_ _
    --> ⊢ |A - (x + s * (y - x))| ≤ max (y - A) (A - x)
    rw [max_comm]; /-> ⊢ |A - (x + s * (y - x))| ≤ max (A - x) (y - A) -/ exact max_le_max (by linarith) (by linarith)
  have k (c : ℝ) (hc : |c| = 1) := min_ends_sub_le (fun s hs => ⟨((d 0 s).fun_sub ((hasDerivAt_id' s).mul_const (f 0 1 - f 0 0))).const_mul c, ((d 1 s).sub_const _).const_mul c,
    (le_abs_self _).trans (by rw [abs_mul, hc, one_mul]; exact b s hs)⟩) ((abs_nonneg _).trans (b s hs)) hs
  --> k : ∀ (c : ℝ), |c| = 1 → min (c * (f 0 0 - 0 * (f 0 1 - f 0 0))) (c * (f 0 1 - 1 * (f 0 1 - f 0 0))) - 8 * hse a l p A x y * (1 - 0) ^ 2 / 8 ≤ c * (f 0 s - s * (f 0 1 - f 0 0))
  have k1 := k 1 (by simp); have k2 := k (-1) (by simp)
  --> k1 : min (1 * (f 0 0 - 0 * (f 0 1 - f 0 0))) (1 * (f 0 1 - 1 * (f 0 1 - f 0 0))) - 8 * hse a l p A x y * (1 - 0) ^ 2 / 8 ≤ 1 * (f 0 s - s * (f 0 1 - f 0 0))
  --> k2 : min (-1 * (f 0 0 - 0 * (f 0 1 - f 0 0))) (-1 * (f 0 1 - 1 * (f 0 1 - f 0 0))) - 8 * hse a l p A x y * (1 - 0) ^ 2 / 8 ≤ -1 * (f 0 s - s * (f 0 1 - f 0 0))
  have e (s) : f 0 s = hsv a l p (A - (x + s * (y - x))) := by simp [f, hsv_eq]
  simp [e] at k1 k2; rw [abs_le]; /-> k1 : hsv a l p (A - x) ≤ hsv a l p (A - (x + s * (y - x))) - s * (hsv a l p (A - y) - hsv a l p (A - x)) + hse a l p A x y;  k2 : -hsv a l p (A - x) ≤ s * (hsv a l p (A - y) - hsv a l p (A - x)) - hsv a l p (A - (x + s * (y - x))) + hse a l p A x y  ⊢ -hse a l p A x y ≤ … ∧ hsv a l p (A - (x + s * (y - x))) - ((1 - s) * hsv a l p (A - x) + s * hsv a l p (A - y)) ≤ hse a l p A x y -/ constructor <;> linarith
theorem perr_le {s t X x y e Z u v f : ℝ} (hs : s ∈ Set.Icc 0 1) (ht : t ∈ Set.Icc 0 1) (a : |X - ((1 - s) * x + s * y)| ≤ e) (b : |Z - ((1 - t) * u + t * v)| ≤ f) :
    |X * Z - bil s t (x * u) (x * v) (y * u) (y * v)| ≤ perr x y e u v f := by
  have k {s : ℝ} (hs : s ∈ Set.Icc 0 1) (x y : ℝ) : |(1 - s) * x + s * y| ≤ max |x| |y| := by
    refine (abs_add_le _ _).trans ?_; rw [abs_mul, abs_mul, abs_of_nonneg hs.1, abs_of_nonneg (sub_nonneg.2 hs.2)]
    --> ⊢ (1 - s) * |x| + s * |y| ≤ max |x| |y|
    nlinarith [le_max_left |x| |y|, le_max_right |x| |y|, hs.1, hs.2]
  rw [show X * Z - bil s t (x * u) (x * v) (y * u) (y * v) = (X - ((1 - s) * x + s * y)) * (((1 - t) * u + t * v) + (Z - ((1 - t) * u + t * v))) + ((1 - s) * x + s * y) * (Z - ((1 - t) * u + t * v)) by unfold bil; /-> ⊢ X * Z - ((1 - s) * ((1 - t) * (x * u) + t * (x * v)) + s * ((1 - t) * (y * u) + t * (y * v))) = … -/ ring]
  --> ⊢ |(X - ((1 - s) * x + s * y)) * ((1 - t) * u + t * v + (Z - ((1 - t) * u + t * v))) + ((1 - s) * x + s * y) * (Z - ((1 - t) * u + t * v))| ≤ perr x y e u v f
  refine (abs_add_le _ _).trans ?_; rw [abs_mul, abs_mul]
  --> ⊢ |X - ((1 - s) * x + s * y)| * |(1 - t) * u + t * v + (Z - ((1 - t) * u + t * v))| + |(1 - s) * x + s * y| * |Z - ((1 - t) * u + t * v)| ≤ perr x y e u v f
  exact add_le_add (mul_le_mul a ((abs_add_le _ _).trans (add_le_add (k ht _ _) b)) (abs_nonneg _) ((abs_nonneg _).trans a)) (mul_le_mul (k hs _ _) b (abs_nonneg _) (by positivity))
theorem bil_sum {n s t} {w X a b c d e : ℕ → ℝ} (h : ∀ i < n, |X i - bil s t (a i) (b i) (c i) (d i)| ≤ e i) :
    |∑ i ∈ range n, w i * X i - bil s t (∑ i ∈ range n, w i * a i) (∑ i ∈ range n, w i * b i) (∑ i ∈ range n, w i * c i) (∑ i ∈ range n, w i * d i)| ≤ ∑ i ∈ range n, |w i| * e i := by
  simp only [bil, mul_sum, ← sum_add_distrib, ← sum_sub_distrib]
  --> ⊢ |∑ x ∈ range n, (w x * X x - ((1 - s) * ((1 - t) * (w x * a x) + t * (w x * b x)) + s * ((1 - t) * (w x * c x) + t * (w x * d x))))| ≤ ∑ i ∈ range n, |w i| * e i
  refine (abs_sum_le_sum_abs _ _).trans (sum_le_sum fun i hi => le_trans (le_of_eq ?_) (mul_le_mul_of_nonneg_left (h i (mem_range.1 hi)) (abs_nonneg _)))
  --> i : ℕ;  hi : i ∈ range n
  --> ⊢ |w i * X i - ((1 - s) * ((1 - t) * (w i * a i) + t * (w i * b i)) + s * ((1 - t) * (w i * c i) + t * (w i * d i)))| = |w i| * |X i - bil s t (a i) (b i) (c i) (d i)|
  rw [← abs_mul, bil]; congr 1; /-> ⊢ … = w i * (X i - ((1 - s) * ((1 - t) * a i + t * b i) + s * ((1 - t) * c i + t * d i))) -/ ring
theorem bup_eq {x : ℝ} (hx : 0 < x) (n) : bup n x (exp (-x)) (√π / 2 * (Numerics.erf √x / √x)) = boys n x := by
  induction n with
  | zero =>
    --> ⊢ bup 0 x (rexp (-x)) (√π / 2 * (erf √x / √x)) = boys 0 x
    have := softCoulomb_eq_erf 1 (sqrt_pos.2 hx).ne'
    --> this : softCoulomb 1 √x = erf (1 * √x) / √x
    rw [one_mul, softCoulomb_eq_boys, sq_sqrt hx.le] at this
    --> this : 2 * 1 / √π * boys 0 (1 ^ 2 * x) = erf √x / √x
    rw [bup, if_pos rfl, ← this]; /-> ⊢ √π / 2 * (2 * 1 / √π * boys 0 (1 ^ 2 * x)) = boys 0 x -/ field_simp
  --> ih : bup n x (rexp (-x)) (√π / 2 * (erf √x / √x)) = boys n x
  --> ⊢ bup (n + 1) x (rexp (-x)) (√π / 2 * (erf √x / √x)) = boys (n + 1) x
  | succ n ih => rw [bup, if_neg (by omega), Nat.add_sub_cancel, ih, boys_succ]; field_simp; /-> ⊢ 2 * x * boys (n + 1) x + rexp (-x) - rexp (-x) = 2 * x * boys (n + 1) x -/ ring
theorem gc_sum (v : ℕ) (d : ℝ) (f : ℕ → ℝ) : ∑ i ∈ range (v + 1), qm_gauss_coefficient v i d * f i = ∑ i ∈ range (v / 2 + 1), qm_gauss_coefficient v (v - i) 1 * d ^ (v - 2 * i) * f (v - i) := by
  rw [← sum_range_reflect]; symm
  --> ⊢ … = ∑ j ∈ range (v + 1), qm_gauss_coefficient v (v + 1 - 1 - j) d * f (v + 1 - 1 - j)
  refine sum_subset_zero_on_sdiff (range_mono (by omega)) (fun i h => ?_) fun i h => ?_
  --> i : ℕ;  h : i ∈ range (v + 1) \ range (v / 2 + 1)
  --> ⊢ qm_gauss_coefficient v (v + 1 - 1 - i) d * f (v + 1 - 1 - i) = 0
  · simp at h; rw [coefficient_eq_zero (.inr (by omega)), zero_mul]
  --> i : ℕ;  h : i ∈ range (v / 2 + 1)  ⊢ … = qm_gauss_coefficient v (v + 1 - 1 - i) d * f (v + 1 - 1 - i)
  · rw [gc_scale _ _ d, Nat.add_sub_cancel, show 2 * (v - i) - v = v - 2 * i by omega]
theorem inv_kin (R : Space ≃ₗᵢ[ℝ] Space) {f g : TF} (h : ∀ x, g x = f (R x)) : kin g g = kin f f := by
  have e (f : Space → ℝ) (x) : gradSq f x = ‖fderiv ℝ f x‖ ^ 2 := by
    rw [(EuclideanSpace.basisFun (Fin 3) ℝ).norm_dual]; /-> ⊢ gradSq f x = ∑ i, (fderiv ℝ f x) ((EuclideanSpace.basisFun (Fin 3) ℝ) i) ^ 2 -/ simp [gradSq, pd, unit]
  rw [kin_self, kin_self, ← int_iso R (gradSq f)]; congr 1; ext x
  --> x : Space  ⊢ gradSq (↑g) x = gradSq (↑f) (R x)
  rw [e, e, show g.fn = f.fn ∘ R.toContinuousLinearEquiv from funext h, ContinuousLinearEquiv.comp_right_fderiv]
  --> ⊢ ‖fderiv ℝ (↑f) (↑R x) ∘SL ↑↑R‖ ^ 2 = ‖fderiv ℝ (↑f) (R x)‖ ^ 2
  congr 1; /-> ⊢ ‖fderiv ℝ (↑f) (↑R x) ∘SL ↑↑R‖ = ‖fderiv ℝ (↑f) (R x)‖ -/ exact ContinuousLinearMap.opNorm_comp_linearIsometryEquiv _ R
end HF
end
end

-- Module Grid
def Grid.Facts : Prop :=
  (((Numerics.«uof» (0 : ℕ)) = (0 : ℕ)) ∧ (∀ «c» : ℕ, «c» < (5 : ℕ) → (((Numerics.«uof» («c» + (1 : ℕ))) = ((Numerics.«uof» «c») + (Numerics.«nU» ((«c» + (1 : ℕ)) / (2 : ℕ))))) ∧ (∀ «l» : ℕ, «l» < (Numerics.«nU» ((«c» + (1 : ℕ)) / (2 : ℕ))) → (((Numerics.«bch» … (the rest restates the numerics in Lean)
section
noncomputable section
namespace HF
open QM Finset Real Numerics HermiteGaussian Gaussian

def GB (b : ℕ) : TF := ch (bch b) (pr (bp b))
def mono (b x : ℕ) : TF := .mk (gto (sa (psh (bp b))) !₂[0, 0, sz (psh (bp b))] ![mlx (bch b) x, mly (bch b) x, pj (bp b)]) (trial_gto (sa_pos _))
theorem GB_mono {b} (h : bch b < 5) : GB b = lc (nmo (bch b)) (msg (bch b)) (mono b) := by
  ext x; simp only [GB, ch, hm_apply, pr, gg, lc_apply, mono, TF.mk_apply, gto]
  --> x : Space
  --> ⊢ hh (cm (bch b)) (cw (bch b)) x * ((∏ x_1, (x.ofLp x_1 - ![0, 0, sz (psh (bp b))] x_1) ^ ![0, 0, pj (bp b)] x_1) * rexp (-sa (psh (bp b)) * ‖x - !₂[0, 0, sz (psh (bp b))]‖ ^ 2)) = ∑ x_1 ∈ range (nmo (bch b)), msg (bch b) x_1 * ((∏ x_2, (x.ofLp x_2 - ![0, 0, sz (psh (bp b))] x_2) ^ ![mlx (bch b) x_1, mly (bch b) x_1, pj (bp b)] x_2) * rexp (-sa (psh (bp b)) * ‖x - !₂[0, 0, sz (psh (bp b))]‖ ^ 2))
  generalize exp _ = e; generalize bch b = c at *
  --> e : ℝ;  c : ℕ;  h : c < 5
  --> ⊢ hh (cm c) (cw c) x * (… * e) = ∑ x_1 ∈ range (nmo c), msg c x_1 * ((∏ x_2, … ^ ![mlx c x_1, mly c x_1, pj (bp b)] x_2) * e)
  interval_cases c <;> simp [nmo, msg, mlx, mly, cm, cw, hh, ze, sum_range_succ, Fin.prod_univ_three, sq] <;> ring
def R3 (p r d : ℝ) (t u v : ℕ) : ℝ := ∑ i ∈ range (t / 2 + 1), GC2 t i * (-r) ^ (t - 2 * i) * ∑ k ∈ range (v / 2 + 1), GC2 v k * d ^ (v - 2 * k) *
  ((-2 * p) ^ (t - i + u + (v - k)) * boys (t - i + u + (v - k)) (p * (r ^ 2 + d ^ 2)))
theorem hc_plane (p t u v) {X : Space} (h : X 1 = 0) : hermiteCoulomb 0 p ![t, u, v] X = if u % 2 = 0 then qm_gauss_coefficient u (u / 2) 1 * R3 p (-X 0) (X 2) t (u / 2) v else 0 := by
  have k (f : ℕ → ℝ) : ∑ j ∈ range (u + 1), qm_gauss_coefficient u j 0 * f j = if u % 2 = 0 then qm_gauss_coefficient u (u / 2) 1 * f (u / 2) else 0 := by
    rw [gc_sum, sum_range_succ, sum_eq_zero fun i hi => by rw [mem_range] at hi; rw [zero_pow (by omega)]; /-> i : ℕ;  hi : i < u / 2  ⊢ qm_gauss_coefficient u (u - i) 1 * 0 * f (u - i) = 0 -/ simp]
    --> ⊢ 0 + qm_gauss_coefficient u (u - u / 2) 1 * 0 ^ (u - 2 * (u / 2)) * f (u - u / 2) = …
    split_ifs
    --> h✝ : u % 2 = 0
    --> ⊢ 0 + qm_gauss_coefficient u (u - u / 2) 1 * 0 ^ (u - 2 * (u / 2)) * f (u - u / 2) = qm_gauss_coefficient u (u / 2) 1 * f (u / 2)
    · rw [show u - 2 * (u / 2) = 0 by omega, show u - u / 2 = u / 2 by omega]; /-> ⊢ 0 + qm_gauss_coefficient u (u / 2) 1 * 0 ^ 0 * f (u / 2) = qm_gauss_coefficient u (u / 2) 1 * f (u / 2) -/ simp
    --> h✝ : ¬u % 2 = 0
    --> ⊢ 0 + qm_gauss_coefficient u (u - u / 2) 1 * 0 ^ (u - 2 * (u / 2)) * f (u - u / 2) = 0
    · rw [zero_pow (by omega)]; /-> ⊢ 0 + qm_gauss_coefficient u (u - u / 2) 1 * 0 * f (u - u / 2) = 0 -/ simp
  rw [hermiteCoulomb_eq_sum]; simp only [Matrix.cons_val, h, k]
  --> ⊢ (∑ i ∈ range (t + 1), qm_gauss_coefficient t i (X.ofLp 0) * if u % 2 = 0 then qm_gauss_coefficient u (u / 2) 1 * ∑ k ∈ range (v + 1), qm_gauss_coefficient v k (X.ofLp 2) * ((-2 * p) ^ (0 + i + u / 2 + k) * boys (0 + i + u / 2 + k) (p * (X.ofLp 0 ^ 2 + 0 ^ 2 + X.ofLp 2 ^ 2))) else 0) = …
  split_ifs; swap; /-> h✝ : ¬u % 2 = 0  ⊢ ∑ x ∈ range (t + 1), qm_gauss_coefficient t x (X.ofLp 0) * 0 = 0 -/ simp
  --> h✝ : u % 2 = 0
  --> ⊢ ∑ x ∈ range (t + 1), qm_gauss_coefficient t x (X.ofLp 0) * (qm_gauss_coefficient u (u / 2) 1 * ∑ k ∈ range (v + 1), qm_gauss_coefficient v k (X.ofLp 2) * ((-2 * p) ^ (0 + x + u / 2 + k) * boys (0 + x + u / 2 + k) …)) = …
  simp only [gc_sum, R3, GC2, neg_neg, neg_sq, zero_add, zero_pow two_ne_zero, add_zero, mul_left_comm _ (qm_gauss_coefficient u (u / 2) 1), ← mul_sum]
theorem vec_pick {n} (c : ℕ → ℝ) {p : ℕ → ℕ} (h : ∀ l < n, p l < NP) : vec (fun i => ∑ l ∈ range n, c l * if i = p l then 1 else 0) = lc n c fun l => pr (p l) := by
  rw [vec_sum, lc, lc]; /-> ⊢ (∑ i ∈ range n, c i • vec fun i_1 => if i_1 = p i then 1 else 0) = ∑ i ∈ range n, c i • pr (p i) -/ exact sum_congr rfl fun l hl => by simp [vec, lc, h l (mem_range.1 hl)]
theorem quad_tri {n} {A : ℕ → ℕ → ℝ} (s : ∀ i < n, ∀ j < n, A i j = A j i) (d x : ℕ → ℝ) :
    quad n (fun b c => if c < b then 2 * A b c else if c = b then A b c - d b else 0) x = quad n A x - ∑ i ∈ range n, d i * x i ^ 2 := by
  have k (B) : quad n B x = quad n (fun i j => 1 / 2 * B i j + 1 / 2 * B j i) x := by rw [quad_add, quad_mul, quad_mul, quad_transpose (A := B)]; /-> ⊢ quad n B x = 1 / 2 * quad n B x + 1 / 2 * quad n B x -/ ring
  rw [k, ← quad_diagonal, ← quad_sub]; refine quad_congr (fun i hi j hj => ?_) _
  --> i : ℕ;  hi : i < n;  j : ℕ;  hj : j < n
  --> ⊢ ((1 / 2 * if j < i then 2 * A i j else if j = i then A i j - d i else 0) + 1 / 2 * if i < j then 2 * A j i else if i = j then A j i - d j else 0) = A i j - if i = j then d i else 0
  rw [s j hj i hi]; /-> ⊢ (… + 1 / 2 * if i < j then 2 * A i j else if i = j then A i j - d j else 0) = A i j - if i = j then d i else 0 -/ split_ifs <;> first | omega | (subst_vars; ring)
theorem sum_abs_sq {n} {w m X : ℕ → ℝ} (h : ∀ b < n, |X b| ≤ m b) : (∑ b ∈ range n, w b * X b) ^ 2 ≤ (∑ b ∈ range n, m b ^ 2 / bd b) * ∑ b ∈ range n, bd b * w b ^ 2 := by
  have p (b) : 0 < bd b := exp_pos _
  refine sum_sq_le_sum_mul_sum_of_sq_le_mul _ (fun b _ => by have := p b; positivity) (fun b _ => by have := p b; positivity) fun b hb => ?_
  --> b : ℕ;  hb : b ∈ range n  ⊢ (w b * X b) ^ 2 ≤ m b ^ 2 / bd b * (bd b * w b ^ 2)
  have := p b
  --> this : 0 < bd b
  rw [show m b ^ 2 / bd b * (bd b * w b ^ 2) = w b ^ 2 * m b ^ 2 by field_simp, mul_pow, ← sq_abs (X b)]; gcongr; /-> ⊢ |X b| ≤ m b -/ exact h b (mem_range.1 hb)
theorem GB_abs (b x) : |GB b x| ≤ ‖ze x‖ ^ cm (bch b) * |x 2 - sz (psh (bp b))| ^ pj (bp b) * exp (-sa (psh (bp b)) * ‖x - cen (sat (psh (bp b)))‖ ^ 2) := by
  rw [GB, ch, hm_apply, pr, gg_rad, abs_mul, abs_mul, abs_pow, abs_exp, ← mul_assoc, sz]; gcongr
  --> ⊢ |hh (cm (bch b)) (cw (bch b)) x| ≤ ‖ze x‖ ^ cm (bch b)
  refine (Complex.abs_re_le_norm _).trans ?_; unfold cw; /-> ⊢ ‖(if bch b = 0 ∨ bch b % 2 = 1 then 1 else -Complex.I) * ze x ^ cm (bch b)‖ ≤ ‖ze x‖ ^ cm (bch b) -/ split_ifs <;> simp
theorem ze_le (x y : Space) : ‖ze x‖ ≤ ‖ze y‖ + ‖x - y‖ := by
  refine (norm_le_insert' _ (ze y)).trans (add_le_add le_rfl (le_of_sq_le_sq ?_ (norm_nonneg _)))
  --> ⊢ ‖ze x - ze y‖ ^ 2 ≤ ‖x - y‖ ^ 2
  rw [nsq, Complex.sq_norm]; /-> ⊢ Complex.normSq (ze x - ze y) ≤ (x - y).ofLp 0 ^ 2 + (x - y).ofLp 1 ^ 2 + (x - y).ofLp 2 ^ 2 -/ simp [ze, Complex.normSq_apply, ← sq, sq_nonneg]
theorem kf_GB {b} (h : bch b < 5) (L r z) : ip (kf NK (kw L) kq (pt r z)) (GB b) = ∑ t ∈ range NK, kw L t * ∑ x ∈ range (nmo (bch b)), HY b t x *
    (√(π / (sa (psh (bp b)) + kq t)) * hsv (sa (psh (bp b))) (mlx (bch b) x) (sa (psh (bp b)) * kq t / (sa (psh (bp b)) + kq t)) (0 - r) *
    (√(π / (sa (psh (bp b)) + kq t)) * hsv (sa (psh (bp b))) (pj (bp b)) (sa (psh (bp b)) * kq t / (sa (psh (bp b)) + kq t)) (sz (psh (bp b)) - z))) := by
  rw [kf, lc_left, GB_mono h]; refine sum_congr rfl fun t _ => ?_; rw [lc_right]; congr 1; refine sum_congr rfl fun x _ => ?_
  --> t : ℕ;  x✝¹ : t ∈ range NK;  x : ℕ;  x✝ : x ∈ range (nmo (bch b))
  --> ⊢ msg (bch b) x * (ip (mk' (gto (kq t) (pt r z) 0))) (mono b x) = …
  have q : 0 < kq t := exp_pos _
  rw [ip_def, mk'_apply (trial_gto q), mono, TF.mk_apply]; simp only [gto_eq_prod, ← prod_mul_distrib]
  --> ⊢ msg (bch b) x * ∫ (x_1 : Space), ∏ x_2, line (kq t) ((pt r z).ofLp x_2) (0 x_2) (x_1.ofLp x_2) * line (sa (psh (bp b))) (![0, 0, sz (psh (bp b))] x_2) (![mlx (bch b) x, mly (bch b) x, pj (bp b)] x_2) (x_1.ofLp x_2) = …
  rw [integral_prod_coord fun k y => line (kq t) (pt r z k) ((0 : Fin 3 → ℕ) k) y * line (sa (psh (bp b))) (!₂[0, 0, sz (psh (bp b))] k) (![mlx (bch b) x, mly (bch b) x, pj (bp b)] k) y]
  --> ⊢ msg (bch b) x * ∏ k, ∫ (x_1 : ℝ), line (kq t) ((pt r z).ofLp k) (0 k) x_1 * line (sa (psh (bp b))) (!₂[0, 0, sz (psh (bp b))].ofLp k) (… k) x_1 = …
  simp only [Pi.zero_apply, line_gauss (sa_pos _) q, Fin.prod_univ_three, pt, Matrix.cons_val, HY, sub_zero]; ring
def Th (L : ℕ) (y : Space) : Prop := ∀ (w : ℕ → ℝ) (E : ℝ), E ^ 2 ≤ coul y (lc NB w GB) (lc NB w GB) →
  ntau L * coul y (lc NB w GB) (lc NB w GB) + nbet L * E ^ 2 ≤ quad NB (NFu L) w + 102 * nbet L * (E - ip (kf NK (kw L) kq y) (lc NB w GB)) ^ 2
def Ok (y : Space) : Prop := ∃ L < NLV, Th L y ∧ EPS * lvk L ^ 2 / 2 + lvc L ≤ CINF + vec cvec y

variable (F : Shell.Facts) (G : Grid.Facts)
include F G
theorem VE_eq (n) {b c} (hb : b < NB) (hc : c < NB) : coul (pt (xs (ndr n)) (xs (ndz n))) (GB b) (GB c) = VE n b c := by
  have ⟨_, g2, _, g4, g5, _⟩ := G
  --> left✝¹ : uof 0 = 0 ∧ ∀ c < 5, uof (c + 1) = uof c + nU ((c + 1) / 2) ∧ ∀ l < nU ((c + 1) / 2), bch (uof c + l) = c ∧ blo (uof c + l) = l ∧ ubi ((c + 1) / 2) l < NP
  --> g2 : ∀ b < NB, bch b < 5 ∧ bp b < NP ∧ ush (bsl b) = psh (bp b)
  --> left✝ : ∀ L < NLV, 0 < lvk L ∧ 1 < 2 * EPS * lvk L ∧ 0 < lvc L ∧ ∀ m < 3, psd (nA m) fun k l => (if k = l then 1 else 0) - ((EPS / 2 + 408 * nbet L * nyerr L) * ∑ j ∈ range NP, UP L m l j * UT L m k j 0 + EPS * lvk L ^ 2 / 2 * ∑ j ∈ range NP, UP L m l j * UT L m k j 1 + 1 / lvc L * (∑ j ∈ range NP, UL L m l j * UT L m k j 2 + ∑ j ∈ range NP, US L m l j * UT L m k j 3)) - ∑ j ∈ range (nU m), UN L m k j * lvU L m l j
  --> g4 : ∀ r < NRI, ∀ k < rif r 1 + rif r 2 + rif r 3 + 1, bnP (wof (rif r 0) + k) = rif r 0
  obtain ⟨a1, a2, a3, a4, a5⟩ := g5 b hb c hc
  --> a1 : bpr b c 1 ≤ 5;  a2 : bpr b c 2 ≤ 3
  --> a3 : wsh (bpr b c 0) 0 = psh (bp b) ∧ wsh (bpr b c 0) 1 = psh (bp c) ∨ wsh (bpr b c 0) 1 = psh (bp b) ∧ wsh (bpr b c 0) 0 = psh (bp c)
  --> a4 : ∀ t < 5, ∀ u < 3, t < bpr b c 1 ∧ u < bpr b c 2 ∧ t + 2 * u < bpr b c 1 ∨ EXY b c t u = 0
  --> a5 : ∀ t < 5, ∀ u < 3, ∀ v < pj (bp b) + pj (bp c) + 1, bpr b c 1 ≤ t + 2 * u ∨ rix (bpr b c 0) t u v < NRI ∧ rif (rix (bpr b c 0) t u v) 0 = bpr b c 0 ∧ rif (rix (bpr b c 0) t u v) 1 = t ∧ rif (rix (bpr b c 0) t u v) 2 = u ∧ rif (rix (bpr b c 0) t u v) 3 = v
  have rt (r) (h : r < NRI) : RT n r = R3 (wpp (rif r 0)) (xs (ndr n)) (wpc (rif r 0) - xs (ndz n)) (rif r 1) (rif r 2) (rif r 3) := by
    simp only [RT, R3, GCX]; refine sum_congr rfl fun i _ => ?_; congr 1; refine sum_congr rfl fun k _ => ?_; congr 1
    --> i : ℕ;  x✝¹ : i ∈ range (rif r 1 / 2 + 1);  k : ℕ;  x✝ : k ∈ range (rif r 3 / 2 + 1)
    --> ⊢ BN n (wof (rif r 0) + (rif r 1 - i + rif r 2 + (rif r 3 - k))) = (-2 * wpp (rif r 0)) ^ (rif r 1 - i + rif r 2 + (rif r 3 - k)) * boys (rif r 1 - i + rif r 2 + (rif r 3 - k)) (wpp (rif r 0) * (xs (ndr n) ^ 2 + (wpc (rif r 0) - xs (ndz n)) ^ 2))
    simp only [BN, g4 r h (rif r 1 - i + rif r 2 + (rif r 3 - k)) (by omega), Nat.add_sub_cancel_left]; congr 1
    --> ⊢ (if 1e-3 < wx n (rif r 0) then bup … (wx n (rif r 0)) (rexp (-wx n (rif r 0))) (B0 n (rif r 0)) else boys … (wx n (rif r 0))) = …
    split_ifs with h; /-> h : 1e-3 < wx n (rif r 0)  ⊢ bup (rif r 1 - i + rif r 2 + (rif r 3 - k)) (wx n (rif r 0)) (rexp (-wx n (rif r 0))) (B0 n (rif r 0)) = boys (rif r 1 - i + rif r 2 + (rif r 3 - k)) (wpp (rif r 0) * (xs (ndr n) ^ 2 + (wpc (rif r 0) - xs (ndz n)) ^ 2)) -/ exacts [bup_eq (lt_trans (by norm_num) h) _, rfl]
  have w : wpp (bpr b c 0) = sa (psh (bp b)) + sa (psh (bp c)) ∧ wpc (bpr b c 0) = (sa (psh (bp b)) * sz (psh (bp b)) + sa (psh (bp c)) * sz (psh (bp c))) / (sa (psh (bp b)) + sa (psh (bp c))) := by
    rcases a3 with h | h <;> simp only [wpp, wpc, h, add_comm, and_self]
  obtain ⟨Z, hZ⟩ : ∃ Z : ℕ → ℕ → ℝ, ∀ t u, ∑ v ∈ range (pj (bp b) + pj (bp c) + 1), E2 (bp b) (bp c) v * R3 (wpp (bpr b c 0)) (xs (ndr n)) (wpc (bpr b c 0) - xs (ndz n)) t u v = Z t u := ⟨_, fun _ _ => rfl⟩
  trans ∑ u ∈ range 3, ∑ t ∈ range 5, EXY b c t u * Z t u
  --> ⊢ ((coul (pt (xs (ndr n)) (xs (ndz n)))) (GB b)) (GB c) = ∑ u ∈ range 3, ∑ t ∈ range 5, EXY b c t u * Z t u
  · rw [GB_mono (g2 b hb).1, GB_mono (g2 c hc).1, lc_left]; simp only [lc_right, EXY, mul_sum, sum_mul]
    rw [← sum_product' (s := range 3), sum_comm (s := range 3 ×ˢ _)]; refine sum_congr rfl fun x hx => ?_
    --> x : ℕ;  hx : x ∈ range (nmo (bch b))  ⊢ (long)
    rw [sum_comm]; refine sum_congr rfl fun y hy => ?_
    --> y : ℕ;  hy : y ∈ range (nmo (bch c))
    --> ⊢ msg (bch b) x * (msg (bch c) y * (… (mono b x)) (mono c y)) = ∑ x_1 ∈ range 3 ×ˢ range 5, msg (bch b) x * (msg (bch c) y * (qm_product (sa (psh (bp b))) 0 (mlx (bch b) x) (sa (psh (bp c))) 0 (mlx (bch c) y) x_1.2 * qm_product (sa (psh (bp b))) 0 (mly (bch b) x) (sa (psh (bp c))) 0 (mly (bch c) y) (2 * x_1.1) * (2 * π / (sa (psh (bp b)) + sa (psh (bp c))) * qm_gauss_coefficient (2 * x_1.1) x_1.1 1))) * Z x_1.2 x_1.1
    have l {b x} (h : x ∈ range (nmo b)) : mlx b x ≤ 2 ∧ mly b x ≤ 2 := by simp only [mem_range, nmo, mlx, mly] at *; /-> hx : x✝ < if bch b✝ = 3 then 2 else 1;  hy : y < if bch c = 3 then 2 else 1;  h : x < if b = 3 then 2 else 1  ⊢ (if b = 1 ∨ b = 4 then 1 else if b = 3 then 2 - 2 * x else 0) ≤ 2 ∧ (if b = 2 ∨ b = 4 then 1 else if b = 3 then 2 * x else 0) ≤ 2 -/ split_ifs at * <;> omega
    have ex {i j} (hi : i ≤ 2) (hj : j ≤ 2) (a b : ℝ) (f : ℕ → ℝ) : ∑ t ∈ range (i + j + 1), qm_product a 0 i b 0 j t * f t = ∑ t ∈ range 5, qm_product a 0 i b 0 j t * f t :=
      sum_subset (range_mono (by omega)) fun t _ h => by rw [qm_product_eq_zero (by simpa using h), zero_mul]
    rw [coul, wp_def]; simp only [mono, TF.mk_apply]; rw [gto_coulomb (add_pos (sa_pos _) (sa_pos _)), hermiteSum, sum_product_right]
    simp only [E2, sb, if_neg (F.2.2.2.1 _ (g2 c hc).2.1).1.ne, w] at hZ
    --> hZ : ∀ (t u : ℕ), ∑ x ∈ range (pj (bp b) + pj (bp c) + 1), qm_product (sa (psh (bp b))) (sz (psh (bp b))) (pj (bp b)) (sa (psh (bp c))) (sz (psh (bp c))) (pj (bp c)) x * R3 (sa (psh (bp b)) + sa (psh (bp c))) (xs (ndr n)) ((sa (psh (bp b)) * sz (psh (bp b)) + sa (psh (bp c)) * sz (psh (bp c))) / (sa (psh (bp b)) + sa (psh (bp c))) - xs (ndz n)) t u x = Z t u
    --> ⊢ (long)
    simp (disch := simp [productCentre, pt]) only [hc_plane]
    simp only [productCentre, pt, PiLp.sub_apply, Matrix.cons_val, mul_zero, add_zero, zero_div, zero_sub, neg_neg, ex (l hx).1 (l hy).1, ex (l hx).2 (l hy).2]
    simp only [mul_ite, mul_zero, sum_ite_irrel, sum_const_zero, mul_left_comm _ (qm_gauss_coefficient _ _ 1) (R3 _ _ _ _ _ _), ← mul_sum, hZ]
    simp only [mul_sum]; refine sum_congr rfl fun t _ => ?_
    --> t : ℕ;  x✝ : t ∈ range 5  ⊢ (long)
    simp [sum_range_succ]; ring
  --> ⊢ ∑ u ∈ range 3, ∑ t ∈ range 5, EXY b c t u * Z t u = VE n b c
  · symm; refine sum_subset_zero_on_sdiff (range_mono a2) (fun u hu => sum_eq_zero fun t ht => ?_) fun u hu => sum_subset_zero_on_sdiff (range_mono (by omega)) (fun t ht => ?_) fun t ht => ?_
    --> u : ℕ;  hu : u ∈ range 3 \ range (bpr b c 2);  t : ℕ;  ht : t ∈ range 5  ⊢ EXY b c t u * Z t u = 0
    all_goals simp only [mem_sdiff, mem_range] at hu ht
    --> hu : u < 3 ∧ ¬u < bpr b c 2;  ht : t < 5
    iterate 2 rw [(a4 t (by omega) u (by omega)).resolve_left (by omega), zero_mul]
    --> hu : u < bpr b c 2;  ht : t < bpr b c 1 - 2 * u
    --> ⊢ EXY b c t u * ∑ v ∈ range (pj (bp b) + pj (bp c) + 1), E2 (bp b) (bp c) v * RT n (rix (bpr b c 0) t u v) = EXY b c t u * Z t u
    rw [← hZ]; congr 1; refine sum_congr rfl fun v hv => ?_
    --> v : ℕ;  hv : v ∈ range (pj (bp b) + pj (bp c) + 1)
    --> ⊢ … = E2 (bp b) (bp c) v * R3 (wpp (bpr b c 0)) (xs (ndr n)) (wpc (bpr b c 0) - xs (ndz n)) t u v
    obtain ⟨r0, r1, r2, r3, r4⟩ := (a5 t (by omega) u (by omega) v (mem_range.1 hv)).resolve_left (by omega)
    --> r0 : rix (bpr b c 0) t u v < NRI;  r1 : rif (rix (bpr b c 0) t u v) 0 = bpr b c 0
    --> r2 : rif (rix (bpr b c 0) t u v) 1 = t;  r3 : rif (rix (bpr b c 0) t u v) 2 = u
    --> r4 : rif (rix (bpr b c 0) t u v) 3 = v
    rw [rt _ r0, r1, r2, r3, r4]
theorem node_ok {n} (hn : n < NN) (w) : mtau (ndL n) * coul (pt (xs (ndr n)) (xs (ndz n))) (lc NB w GB) (lc NB w GB) + 1.02 * nbet (ndL n) * (∑ b ∈ range NB, w b * SV n b) ^ 2 +
    ndp n * ∑ b ∈ range NB, bd b * w b ^ 2 ≤ quad NB (NFu (ndL n)) w := by
  have := quad_nonneg (G.2.2.2.2.2.1 n hn) w
  --> this : 0 ≤ quad NB (fun b c => if c < b then 2 * NE1 n b c else if c = b then NE1 n b c - ndp n * bd b else 0) w
  rw [quad_tri (A := NE1 n) fun i hi j hj => by simp only [NE1, ← VE_eq F G n hi hj, ← VE_eq F G n hj hi, (ps_coul _).comm (GB i), NSy, SW]; ring] at this
  --> this : 0 ≤ quad NB (NE1 n) w - ∑ i ∈ range NB, ndp n * bd i * w i ^ 2
  unfold NE1 NSy at this
  --> this : 0 ≤ quad NB (fun b c => 1 / 2 * NFu (ndL n) b c + 1 / 2 * NFu (ndL n) c b - mtau (ndL n) * VE n b c - SW n b * SV n c) w - …
  rw [quad_sub, quad_sub, quad_outer, quad_mul, quad_add, quad_mul, quad_mul, quad_transpose (A := NFu _), ← quad_congr fun i hi j hj => VE_eq F G n hi hj, ← lc_quad] at this
  --> this : 0 ≤ 1 / 2 * quad NB (NFu (ndL n)) w + 1 / 2 * quad NB (NFu (ndL n)) w - mtau (ndL n) * ((coul (pt (xs (ndr n)) (xs (ndz n)))) (lc NB w GB)) (lc NB w GB) - (∑ i ∈ range NB, SW n i * w i) * ∑ i ∈ range NB, SV n i * w i - …
  simp only [SW, mul_assoc, ← mul_sum, mul_comm (SV n _)] at this
  --> this : 0 ≤ … - 1.02 * (nbet (ndL n) * ((∑ i ∈ range NB, w i * SV n i) * ∑ i ∈ range NB, w i * SV n i)) - ndp n * ∑ i ∈ range NB, bd i * w i ^ 2
  linarith
theorem leaf_ok {e} (he : e < NC) (h0 : cek e = 0) {r z} (hr : r ∈ Set.Icc (xs (ive (ceI e) 0)) (xs (ive (ceI e) 1))) (hz : z ∈ Set.Icc (xs (ive (ceJ e) 0)) (xs (ive (ceJ e) 1))) : Ok (pt r z) := by
  have ⟨_, g2, g3, _, _, _, g7, g8, _⟩ := G
  --> left✝³ : uof 0 = 0 ∧ ∀ c < 5, uof (c + 1) = uof c + nU ((c + 1) / 2) ∧ ∀ l < nU ((c + 1) / 2), bch (uof c + l) = c ∧ blo (uof c + l) = l ∧ ubi ((c + 1) / 2) l < NP
  --> g2 : ∀ b < NB, bch b < 5 ∧ bp b < NP ∧ ush (bsl b) = psh (bp b)
  --> g3 : ∀ L < NLV, 0 < lvk L ∧ 1 < 2 * EPS * lvk L ∧ 0 < lvc L ∧ ∀ m < 3, psd (nA m) fun k l => (if k = l then 1 else 0) - ((EPS / 2 + 408 * nbet L * nyerr L) * ∑ j ∈ range NP, UP L m l j * UT L m k j 0 + EPS * lvk L ^ 2 / 2 * ∑ j ∈ range NP, UP L m l j * UT L m k j 1 + 1 / lvc L * (∑ j ∈ range NP, UL L m l j * UT L m k j 2 + ∑ j ∈ range NP, US L m l j * UT L m k j 3)) - ∑ j ∈ range (nU m), UN L m k j * lvU L m l j
  --> left✝² : ∀ r < NRI, ∀ k < rif r 1 + rif r 2 + rif r 3 + 1, bnP (wof (rif r 0) + k) = rif r 0
  --> left✝ : ∀ n < NN, psd NB fun b c => if c < b then 2 * NE1 n b c else if c = b then NE1 n b c - ndp n * bd b else 0
  --> g7 : (∀ i < NP, cvec i = ∑ l ∈ range NCV, cvc l * if i = cvi l then 1 else 0) ∧ ∀ l < NCV, cvi l < NP
  obtain ⟨-, hL, hp, r0, ab, cd, hh, H⟩ := (g8 e he).resolve_right (by omega)
  --> hL : ceL e < NLV;  hp : 0 < ceh e;  r0 : 0 ≤ xs (ive (ceI e) 0)
  --> ab : xs (ive (ceI e) 0) < xs (ive (ceI e) 1);  cd : xs (ive (ceJ e) 0) < xs (ive (ceJ e) 1)
  --> hh : (xs (ive (ceI e) 1) - xs (ive (ceI e) 0)) ^ 2 + (xs (ive (ceJ e) 1) - xs (ive (ceJ e) 0)) ^ 2 ≤ 4 * ceh e ^ 2
  --> H : ∀ i < 2, ∀ j < 2, xd (ive (ceI e) i) = 0 ∧ xd (ive (ceJ e) j) = 1 ∧ cend e i j < NN ∧ ndL (cend e i j) = ceL e ∧ ndr (cend e i j) = ive (ceI e) i ∧ ndz (cend e i j) = ive (ceJ e) j ∧ PE e ≤ ndp (cend e i j) ∧ EPS * lvk (ceL e) ^ 2 / 2 + lvc (ceL e) + CE e - CINF ≤ ∑ l ∈ range NCV, cvc l * (CX (ive (ceI e) i) l * CZ (ive (ceJ e) j) l)
  have par {a b r : ℝ} (ab : a < b) (h : r ∈ Set.Icc a b) : ∃ s ∈ Set.Icc (0:ℝ) 1, r = a + s * (b - a) := by
    have := sub_pos.2 ab
    --> this : 0 < b - a
    exact ⟨(r - a) / (b - a), ⟨div_nonneg (sub_nonneg.2 h.1) this.le, (div_le_one this).2 (by linarith [h.2])⟩, by field_simp; /-> ⊢ r = a + (r - a) -/ ring⟩
  obtain ⟨s, hs, er⟩ := par ab hr; obtain ⟨t, ht, ez⟩ := par cd hz
  --> s : ℝ;  hs : s ∈ Set.Icc 0 1
  --> er : r = xs (ive (ceI e) 0) + s * (xs (ive (ceI e) 1) - xs (ive (ceI e) 0));  t : ℝ
  --> ht : t ∈ Set.Icc 0 1;  ez : z = xs (ive (ceJ e) 0) + t * (xs (ive (ceJ e) 1) - xs (ive (ceJ e) 0))
  have H00 := H 0 two_pos 0 two_pos; have H01 := H 0 two_pos 1 one_lt_two; have H10 := H 1 one_lt_two 0 two_pos; have H11 := H 1 one_lt_two 1 one_lt_two
  --> H00 : xd (ive (ceI e) 0) = 0 ∧ xd (ive (ceJ e) 0) = 1 ∧ cend e 0 0 < NN ∧ ndL (cend e 0 0) = ceL e ∧ ndr (cend e 0 0) = ive (ceI e) 0 ∧ ndz (cend e 0 0) = ive (ceJ e) 0 ∧ PE e ≤ ndp (cend e 0 0) ∧ EPS * lvk (ceL e) ^ 2 / 2 + lvc (ceL e) + CE e - CINF ≤ ∑ l ∈ range NCV, cvc l * (CX (ive (ceI e) 0) l * CZ (ive (ceJ e) 0) l)
  --> H01 : xd (ive (ceI e) 0) = 0 ∧ xd (ive (ceJ e) 1) = 1 ∧ cend e 0 1 < NN ∧ ndL (cend e 0 1) = ceL e ∧ ndr (cend e 0 1) = ive (ceI e) 0 ∧ ndz (cend e 0 1) = ive (ceJ e) 1 ∧ PE e ≤ ndp (cend e 0 1) ∧ EPS * lvk (ceL e) ^ 2 / 2 + lvc (ceL e) + CE e - CINF ≤ ∑ l ∈ range NCV, cvc l * (CX (ive (ceI e) 0) l * CZ (ive (ceJ e) 1) l)
  --> H10 : xd (ive (ceI e) 1) = 0 ∧ xd (ive (ceJ e) 0) = 1 ∧ cend e 1 0 < NN ∧ ndL (cend e 1 0) = ceL e ∧ ndr (cend e 1 0) = ive (ceI e) 1 ∧ ndz (cend e 1 0) = ive (ceJ e) 0 ∧ PE e ≤ ndp (cend e 1 0) ∧ EPS * lvk (ceL e) ^ 2 / 2 + lvc (ceL e) + CE e - CINF ≤ ∑ l ∈ range NCV, cvc l * (CX (ive (ceI e) 1) l * CZ (ive (ceJ e) 0) l)
  --> H11 : xd (ive (ceI e) 1) = 0 ∧ xd (ive (ceJ e) 1) = 1 ∧ cend e 1 1 < NN ∧ ndL (cend e 1 1) = ceL e ∧ ndr (cend e 1 1) = ive (ceI e) 1 ∧ ndz (cend e 1 1) = ive (ceJ e) 1 ∧ PE e ≤ ndp (cend e 1 1) ∧ EPS * lvk (ceL e) ^ 2 / 2 + lvc (ceL e) + CE e - CINF ≤ ∑ l ∈ range NCV, cvc l * (CX (ive (ceI e) 1) l * CZ (ive (ceJ e) 1) l)
  refine ⟨_, hL, fun w E _ => ?_, ?_⟩
  swap
  --> ⊢ EPS * lvk (ceL e) ^ 2 / 2 + lvc (ceL e) ≤ CINF + ↑(vec cvec) (pt r z)
  · have : vec cvec (pt r z) = ∑ l ∈ range NCV, cvc l * (hsv (sa (psh (cvi l))) 0 (sa (psh (cvi l))) (0 - r) * hsv (sa (psh (cvi l))) (pj (cvi l)) (sa (psh (cvi l))) (sz (psh (cvi l)) - z)) := by
      rw [show vec cvec = lc NCV cvc fun l => pr (cvi l) by rw [← vec_pick _ g7.2]; unfold vec lc; /-> ⊢ ∑ i ∈ range NP, cvec i • pr i = ∑ i ∈ range NP, (fun i => ∑ l ∈ range NCV, cvc l * if i = cvi l then 1 else 0) i • pr i -/ exact sum_congr rfl fun i hi => by rw [g7.1 i (mem_range.1 hi)]]
      --> ⊢ ↑(lc NCV cvc fun l => pr (cvi l)) (pt r z) = …
      simp only [← line_hsv (sa_pos _), lc_apply, pr, gg_apply]; /-> ⊢ ∑ x ∈ range NCV, cvc x * (rexp (-sa (psh (cvi x)) * ss (pt r z)) * line (sa (psh (cvi x))) (sz (psh (cvi x))) (pj (cvi x)) ((pt r z).ofLp 2)) = ∑ x ∈ range NCV, cvc x * (line (sa (psh (cvi x))) 0 0 r * line (sa (psh (cvi x))) (sz (psh (cvi x))) (pj (cvi x)) z) -/ simp [pt, ss, line]
    have k := bil_sum (n := NCV) (w := cvc) fun l _ => perr_le hs ht (hsv_interp (sa_pos (psh (cvi l))) ab.le hs (sa (psh (cvi l))) 0 0) (hsv_interp (sa_pos (psh (cvi l))) cd.le ht (sa (psh (cvi l))) (pj (cvi l)) (sz (psh (cvi l))))
    rw [← er, ← ez, ← this] at k
    have b := bil_le hs ht H00.2.2.2.2.2.2.2 H01.2.2.2.2.2.2.2 H10.2.2.2.2.2.2.2 H11.2.2.2.2.2.2.2
    rw [show ∀ a, bil s t a a a a = a from fun a => by unfold bil; ring] at b
    --> b : EPS * lvk (ceL e) ^ 2 / 2 + lvc (ceL e) + CE e - CINF ≤ bil s t (∑ l ∈ range NCV, cvc l * (CX (ive (ceI e) 0) l * CZ (ive (ceJ e) 0) l)) (∑ l ∈ range NCV, cvc l * (CX (ive (ceI e) 0) l * CZ (ive (ceJ e) 1) l)) (∑ l ∈ range NCV, cvc l * (CX (ive (ceI e) 1) l * CZ (ive (ceJ e) 0) l)) (∑ l ∈ range NCV, cvc l * (CX (ive (ceI e) 1) l * CZ (ive (ceJ e) 1) l))
    simp only [CE, if_pos h0, CX, CZ] at b
    linear_combination b + (abs_le.1 k).1
  --> w : ℕ → ℝ;  E : ℝ;  x✝ : E ^ 2 ≤ ((coul (pt r z)) (lc NB w GB)) (lc NB w GB)
  --> ⊢ ntau (ceL e) * ((coul (pt r z)) (lc NB w GB)) (lc NB w GB) + nbet (ceL e) * E ^ 2 ≤ quad NB (NFu (ceL e)) w + 102 * nbet (ceL e) * (E - (ip (kf NK (kw (ceL e)) kq (pt r z))) (lc NB w GB)) ^ 2
  obtain ⟨t0, b0⟩ : 0 ≤ ntau (ceL e) ∧ 0 ≤ nbet (ceL e) := ltau_pos (g3 _ hL).2.1
  have D0 : 0 ≤ ∑ b ∈ range NB, bd b * w b ^ 2 := by unfold bd; /-> ⊢ 0 ≤ ∑ b ∈ range NB, rexp (bld b) * w b ^ 2 -/ positivity
  have V := coul_cell (u := lc NB w GB) hp hs ht hh (M := (∑ b ∈ range NB, SUP b (xs (ive (ceI e) 0)) (xs (ive (ceI e) 1)) (xs (ive (ceJ e) 0)) (xs (ive (ceJ e) 1)) (6 * ceh e) ^ 2 / bd b) * ∑ b ∈ range NB, bd b * w b ^ 2) fun x hx => by
    --> x : Space
    --> hx : ‖x - pt (xs (ive (ceI e) 0) + s * (xs (ive (ceI e) 1) - xs (ive (ceI e) 0))) (xs (ive (ceJ e) 0) + t * (xs (ive (ceJ e) 1) - xs (ive (ceJ e) 0)))‖ ≤ 6 * ceh e
    --> ⊢ ↑(lc NB w GB) x ^ 2 ≤ (∑ b ∈ range NB, SUP b (xs (ive (ceI e) 0)) (xs (ive (ceI e) 1)) (xs (ive (ceJ e) 0)) (xs (ive (ceJ e) 1)) (6 * ceh e) ^ 2 / bd b) * ∑ b ∈ range NB, bd b * w b ^ 2
    rw [← er, ← ez] at hx
    --> hx : ‖x - pt r z‖ ≤ 6 * ceh e
    rw [lc_apply]; refine sum_abs_sq fun b _ => (GB_abs b x).trans ?_
    --> b : ℕ;  x✝ : b < NB
    --> ⊢ ‖ze x‖ ^ cm (bch b) * |x.ofLp 2 - sz (psh (bp b))| ^ pj (bp b) * rexp (-sa (psh (bp b)) * ‖x - cen (sat (psh (bp b)))‖ ^ 2) ≤ …
    clear * - hx hr hz r0 hp
    obtain ⟨r1, r2⟩ := hr; obtain ⟨z1, z2⟩ := hz
    --> r1 : xs (ive (ceI e) 0) ≤ r;  r2 : r ≤ xs (ive (ceI e) 1);  z1 : xs (ive (ceJ e) 0) ≤ z
    --> z2 : z ≤ xs (ive (ceJ e) 1)
    have a1 : ‖ze x‖ ≤ xs (ive (ceI e) 1) + 6 * ceh e := (ze_le x (pt r z)).trans (add_le_add (by simpa [ze, pt, abs_of_nonneg (r0.trans r1)]) hx)
    have a2 : |x 2 - sz (psh (bp b))| ≤ max (xs (ive (ceJ e) 1) - sz (psh (bp b))) (sz (psh (bp b)) - xs (ive (ceJ e) 0)) + 6 * ceh e := by
      rw [add_comm]; /-> ⊢ |x.ofLp 2 - sz (psh (bp b))| ≤ 6 * ceh e + … -/ exact (abs_sub_le _ z _).trans (add_le_add (le_trans (by simpa [pt] using PiLp.norm_apply_le (x - pt r z) 2) hx) (max_le_max (by linarith) (by linarith)))
    have a3 : √(xs (ive (ceI e) 0) ^ 2 + max 0 (max (xs (ive (ceJ e) 0) - sz (psh (bp b))) (sz (psh (bp b)) - xs (ive (ceJ e) 1))) ^ 2) ≤ ‖pt r z - cen (sat (psh (bp b)))‖ := by
      rw [sqrt_le_left (norm_nonneg _), cen_sq, ← sq_abs (pt r z 2 - _), show ss (pt r z) = r ^ 2 by simp [ss, pt], show pt r z 2 = z from rfl, ← sz]; gcongr
      --> ⊢ … ≤ |z - sz (psh (bp b))|
      exact max_le (abs_nonneg _) (max_le (le_abs.2 (.inl (by linarith))) (le_abs.2 (.inr (by linarith))))
    have := (norm_nonneg _).trans a1; have := (abs_nonneg _).trans a2; have := sa_pos (psh (bp b))
    --> this✝¹ : 0 ≤ xs (ive (ceI e) 1) + 6 * ceh e
    --> this✝ : 0 ≤ max (xs (ive (ceJ e) 1) - sz (psh (bp b))) (sz (psh (bp b)) - xs (ive (ceJ e) 0)) + 6 * ceh e
    --> this : 0 < sa (psh (bp b))
    rw [SUP, neg_mul, neg_mul, cm]; gcongr
    --> ⊢ max 0 (√(xs (ive (ceI e) 0) ^ 2 + max 0 (max (xs (ive (ceJ e) 0) - sz (psh (bp b))) (sz (psh (bp b)) - xs (ive (ceJ e) 1))) ^ 2) - 6 * ceh e) ≤ ‖x - cen (sat (psh (bp b)))‖
    exact max_le (norm_nonneg _) (by linarith [norm_sub_le_norm_sub_add_norm_sub (pt r z) x (cen (sat (psh (bp b)))), norm_sub_rev x (pt r z)])
  rw [← er, ← ez] at V
  have K := sum_abs_sq (n := NB) (w := w) (m := SE (ceL e) (ceI e) (ceJ e)) (X := fun b => ip (kf NK (kw (ceL e)) kq (pt r z)) (GB b) - bil s t (SV (cend e 0 0) b) (SV (cend e 0 1) b) (SV (cend e 1 0) b) (SV (cend e 1 1) b)) fun b hb => by
    --> b : ℕ;  hb : b < NB
    --> ⊢ |… (GB b) - bil s t (SV (cend e 0 0) b) (SV (cend e 0 1) b) (SV (cend e 1 0) b) (SV (cend e 1 1) b)| ≤ SE (ceL e) (ceI e) (ceJ e) b
    simp only [kf_GB (g2 b hb).1, SV, H00, H01, H10, H11, SE]
    refine bil_sum fun k _ => bil_sum fun x _ => ?_
    --> k : ℕ;  x✝¹ : k < NK;  x : ℕ;  x✝ : x < nmo (bch b)  ⊢ (long)
    have sc {c X x y e s : ℝ} (h : |X - ((1 - s) * x + s * y)| ≤ e) : |√c * X - ((1 - s) * (√c * x) + s * (√c * y))| ≤ √c * e := by
      refine le_trans (le_of_eq ?_) (mul_le_mul_of_nonneg_left h (sqrt_nonneg c))
      --> ⊢ |√c * X - ((1 - s) * (√c * x) + s * (√c * y))| = √c * |X - ((1 - s) * x + s * y)|
      conv_rhs => rw [← abs_of_nonneg (sqrt_nonneg c), ← abs_mul]
      --> ⊢ |√c * X - ((1 - s) * (√c * x) + s * (√c * y))| = |√c * (X - ((1 - s) * x + s * y))|
      congr 1; /-> ⊢ √c * X - ((1 - s) * (√c * x) + s * (√c * y)) = √c * (X - ((1 - s) * x + s * y)) -/ ring
    have p : 0 < sa (psh (bp b)) * kq k / (sa (psh (bp b)) + kq k) := by unfold sa kq; /-> ⊢ 0 < rexp (sla (psh (bp b))) * rexp (klq k) / (rexp (sla (psh (bp b))) + rexp (klq k)) -/ positivity
    simp only [HV, HE, (g2 b hb).2.2, H00.1, H00.2.1, H11.1, H11.2.1, xA, if_true, one_ne_zero, if_false, er, ez]
    exact perr_le hs ht (sc (hsv_interp p ab.le hs _ _ _)) (sc (hsv_interp p cd.le ht _ _ _))
  --> K : (∑ b ∈ range NB, w b * ((ip (kf NK (kw (ceL e)) kq (pt r z))) (GB b) - bil s t (SV (cend e 0 0) b) (SV (cend e 0 1) b) (SV (cend e 1 0) b) (SV (cend e 1 1) b))) ^ 2 ≤ (∑ b ∈ range NB, SE (ceL e) (ceI e) (ceJ e) b ^ 2 / bd b) * ∑ b ∈ range NB, bd b * w b ^ 2
  obtain ⟨k, hk⟩ : ∃ k : ℕ → ℕ → ℝ, ∀ i j, ∑ b ∈ range NB, w b * SV (cend e i j) b = k i j := ⟨_, fun _ _ => rfl⟩
  rw [show ∑ b ∈ range NB, w b * (ip (kf NK (kw (ceL e)) kq (pt r z)) (GB b) - bil s t (SV (cend e 0 0) b) (SV (cend e 0 1) b) (SV (cend e 1 0) b) (SV (cend e 1 1) b)) = ip (kf NK (kw (ceL e)) kq (pt r z)) (lc NB w GB) - bil s t (k 0 0) (k 0 1) (k 1 0) (k 1 1) by
    simp only [← hk, lc_right, bil, mul_sum, ← sum_add_distrib, ← sum_sub_distrib]; exact sum_congr rfl fun _ _ => by ring] at K
  --> K : (… (lc NB w GB) - bil s t (k 0 0) (k 0 1) (k 1 0) (k 1 1)) ^ 2 ≤ …
  have N (i) (hi : i < 2) (j) (hj : j < 2) : mtau (ceL e) * coul (pt (xs (ive (ceI e) i)) (xs (ive (ceJ e) j))) (lc NB w GB) (lc NB w GB) + 1.02 * nbet (ceL e) * k i j ^ 2 ≤ quad NB (NFu (ceL e)) w - PE e * ∑ b ∈ range NB, bd b * w b ^ 2 := by
    obtain ⟨-, -, n0, n1, n2, n3, n4, -⟩ := H i hi j hj
    --> n0 : cend e i j < NN;  n1 : ndL (cend e i j) = ceL e;  n2 : ndr (cend e i j) = ive (ceI e) i
    --> n3 : ndz (cend e i j) = ive (ceJ e) j;  n4 : PE e ≤ ndp (cend e i j)
    have := node_ok F G n0 w; rw [n1, n2, n3, hk] at this
    --> this : mtau (ceL e) * ((coul (pt (xs (ive (ceI e) i)) (xs (ive (ceJ e) j)))) (lc NB w GB)) (lc NB w GB) + 1.02 * nbet (ceL e) * k i j ^ 2 + ndp (cend e i j) * ∑ b ∈ range NB, bd b * w b ^ 2 ≤ quad NB (NFu (ceL e)) w
    linear_combination this + mul_le_mul_of_nonneg_right n4 D0
  have N := bil_le hs ht (N 0 two_pos 0 two_pos) (N 0 two_pos 1 one_lt_two) (N 1 one_lt_two 0 two_pos) (N 1 one_lt_two 1 one_lt_two)
  rw [PE, if_pos h0, mtau] at N
  generalize ip (kf NK (kw (ceL e)) kq (pt r z)) (lc NB w GB) = X at *
  --> X : ℝ
  --> K : (X - bil s t (k 0 0) (k 0 1) (k 1 0) (k 1 1)) ^ 2 ≤ (∑ b ∈ range NB, SE (ceL e) (ceI e) (ceJ e) b ^ 2 / bd b) * ∑ b ∈ range NB, bd b * w b ^ 2
  --> ⊢ … ≤ quad NB (NFu (ceL e)) w + 102 * nbet (ceL e) * (E - X) ^ 2
  have Je : bil s t (k 0 0) (k 0 1) (k 1 0) (k 1 1) ^ 2 ≤ bil s t (k 0 0 ^ 2) (k 0 1 ^ 2) (k 1 0 ^ 2) (k 1 1 ^ 2) := by
    have q (i j) := sq_nonneg (k i j - bil s t (k 0 0) (k 0 1) (k 1 0) (k 1 1))
    --> q : ∀ (i j : ℕ), 0 ≤ (k i j - bil s t (k 0 0) (k 0 1) (k 1 0) (k 1 1)) ^ 2
    have := bil_le hs ht (q 0 0) (q 0 1) (q 1 0) (q 1 1); unfold bil at this ⊢; /-> ⊢ ((1 - s) * ((1 - t) * k 0 0 + t * k 0 1) + s * ((1 - t) * k 1 0 + t * k 1 1)) ^ 2 ≤ (1 - s) * ((1 - t) * k 0 0 ^ 2 + t * k 0 1 ^ 2) + s * ((1 - t) * k 1 0 ^ 2 + t * k 1 1 ^ 2) -/ linear_combination this
  generalize bil s t (k 0 0) (k 0 1) (k 1 0) (k 1 1) = Y at *
  --> Y : ℝ
  --> K : (X - Y) ^ 2 ≤ (∑ b ∈ range NB, SE (ceL e) (ceI e) (ceJ e) b ^ 2 / bd b) * ∑ b ∈ range NB, bd b * w b ^ 2
  --> Je : Y ^ 2 ≤ bil s t (k 0 0 ^ 2) (k 0 1 ^ 2) (k 1 0 ^ 2) (k 1 1 ^ 2)
  have T : E ^ 2 ≤ 1.02 * Y ^ 2 + 102 * (X - Y) ^ 2 + 102 * (E - X) ^ 2 := by
    linear_combination (1 / 50) * sq_nonneg (Y - 50 * (E - Y)) + 51 * sq_nonneg (2 * X - Y - E)
  have V := mul_le_mul_of_nonneg_left V t0; have K := mul_le_mul_of_nonneg_left K b0; have Je := mul_le_mul_of_nonneg_left Je b0; have T := mul_le_mul_of_nonneg_left T b0
  --> K : nbet (ceL e) * (X - Y) ^ 2 ≤ nbet (ceL e) * (… * ∑ b ∈ range NB, bd b * w b ^ 2)
  --> Je : nbet (ceL e) * Y ^ 2 ≤ nbet (ceL e) * bil s t (k 0 0 ^ 2) (k 0 1 ^ 2) (k 1 0 ^ 2) (k 1 1 ^ 2)
  --> T : nbet (ceL e) * E ^ 2 ≤ nbet (ceL e) * (1.02 * Y ^ 2 + 102 * (X - Y) ^ 2 + 102 * (E - X) ^ 2)
  unfold bil at V N Je
  --> Je : nbet (ceL e) * Y ^ 2 ≤ nbet (ceL e) * ((1 - s) * ((1 - t) * k 0 0 ^ 2 + t * k 0 1 ^ 2) + s * ((1 - t) * k 1 0 ^ 2 + t * k 1 1 ^ 2))
  linarith only [V, K, Je, T, N]
theorem all_ok {r} (r0 : 0 ≤ r) (z) : Ok (pt r z) := by
  have ⟨_, g2, g3, _, _, _, _, g8, ⟨c0, l0, b1, b2, b3, b4, fc, fp⟩, _⟩ := G
  --> left✝⁴ : uof 0 = 0 ∧ ∀ c < 5, uof (c + 1) = uof c + nU ((c + 1) / 2) ∧ ∀ l < nU ((c + 1) / 2), bch (uof c + l) = c ∧ blo (uof c + l) = l ∧ ubi ((c + 1) / 2) l < NP
  --> g2 : ∀ b < NB, bch b < 5 ∧ bp b < NP ∧ ush (bsl b) = psh (bp b)
  --> g3 : ∀ L < NLV, 0 < lvk L ∧ 1 < 2 * EPS * lvk L ∧ 0 < lvc L ∧ ∀ m < 3, psd (nA m) fun k l => (if k = l then 1 else 0) - ((EPS / 2 + 408 * nbet L * nyerr L) * ∑ j ∈ range NP, UP L m l j * UT L m k j 0 + EPS * lvk L ^ 2 / 2 * ∑ j ∈ range NP, UP L m l j * UT L m k j 1 + 1 / lvc L * (∑ j ∈ range NP, UL L m l j * UT L m k j 2 + ∑ j ∈ range NP, US L m l j * UT L m k j 3)) - ∑ j ∈ range (nU m), UN L m k j * lvU L m l j
  --> left✝³ : ∀ r < NRI, ∀ k < rif r 1 + rif r 2 + rif r 3 + 1, bnP (wof (rif r 0) + k) = rif r 0
  --> left✝¹ : ∀ n < NN, psd NB fun b c => if c < b then 2 * NE1 n b c else if c = b then NE1 n b c - ndp n * bd b else 0
  --> left✝ : (∀ i < NP, cvec i = ∑ l ∈ range NCV, cvc l * if i = cvi l then 1 else 0) ∧ ∀ l < NCV, cvi l < NP
  --> c0 : 0 < NC;  l0 : 0 < NLV;  b1 : xs (ive (ceI 0) 0) ≤ 0;  b2 : 16000 ≤ xs (ive (ceI 0) 1)
  --> b3 : xs (ive (ceJ 0) 0) ≤ -16000;  b4 : 16000 ≤ xs (ive (ceJ 0) 1)
  --> fc : EPS * lvk 0 ^ 2 / 2 + lvc 0 + ∑ i ∈ range NP, |cvec i| * (↑(pj i).factorial * (2 / sa (psh i)) ^ pj i * rexp (-sa (psh i) / 2 * 1000 ^ 2)) ≤ CINF
  --> fp : psd NB fun b c => NFu 0 b c - (ntau 0 + nbet 0) * ((1.015 / 2000 * if bch b = bch c then SM ((bch b + 1) / 2) 0 (bp b) (bp c) else 0) + PFAR * if b = c then bd b else 0)
  --> right✝ : True
  have tree (k) : ∀ e < NC, NC ≤ e + k → r ∈ Set.Icc (xs (ive (ceI e) 0)) (xs (ive (ceI e) 1)) → z ∈ Set.Icc (xs (ive (ceJ e) 0)) (xs (ive (ceJ e) 1)) → Ok (pt r z) := by
    induction k with
    --> ⊢ ∀ e < NC, NC ≤ e + 0 → …
    | zero => intros; /-> a✝³ : e✝ < NC;  a✝² : NC ≤ e✝ + 0;  a✝¹ : r ∈ Set.Icc (xs (ive (ceI e✝) 0)) (xs (ive (ceI e✝) 1));  a✝ : z ∈ Set.Icc (xs (ive (ceJ e✝) 0)) (xs (ive (ceJ e✝) 1)) -/ omega
    | succ k ih =>
      --> ih : ∀ e < NC, NC ≤ e + k → r ∈ Set.Icc (xs (ive (ceI e) 0)) (xs (ive (ceI e) 1)) → z ∈ Set.Icc (xs (ive (ceJ e) 0)) (xs (ive (ceJ e) 1)) → Ok (pt r z)
      --> ⊢ ∀ e < NC, NC ≤ e + (k + 1) → …
      intro e he hk hr hz
      --> e : ℕ;  he : e < NC;  hk : NC ≤ e + (k + 1)
      --> hr : r ∈ Set.Icc (xs (ive (ceI e) 0)) (xs (ive (ceI e) 1))
      --> hz : z ∈ Set.Icc (xs (ive (ceJ e) 0)) (xs (ive (ceJ e) 1))
      rcases g8 e he with h | ⟨p, q, h⟩
      · exact leaf_ok F G he h.1 hr hz
      --> p : e < cek e;  q : cek e + 1 < NC
      --> h : ceJ (cek e) = ceJ e ∧ ceJ (cek e + 1) = ceJ e ∧ ive (ceI (cek e)) 0 = ive (ceI e) 0 ∧ ive (ceI (cek e + 1)) 1 = ive (ceI e) 1 ∧ ive (ceI (cek e + 1)) 0 = ive (ceI (cek e)) 1 ∨ ceI (cek e) = ceI e ∧ ceI (cek e + 1) = ceI e ∧ ive (ceJ (cek e)) 0 = ive (ceJ e) 0 ∧ ive (ceJ (cek e + 1)) 1 = ive (ceJ e) 1 ∧ ive (ceJ (cek e + 1)) 0 = ive (ceJ (cek e)) 1
      have i1 := ih (cek e) (by omega) (by omega); have i2 := ih (cek e + 1) q (by omega)
      --> i1 : r ∈ Set.Icc (xs (ive (ceI (cek e)) 0)) (xs (ive (ceI (cek e)) 1)) → z ∈ Set.Icc (xs (ive (ceJ (cek e)) 0)) (xs (ive (ceJ (cek e)) 1)) → Ok (pt r z)
      --> i2 : r ∈ Set.Icc (xs (ive (ceI (cek e + 1)) 0)) (xs (ive (ceI (cek e + 1)) 1)) → z ∈ Set.Icc (xs (ive (ceJ (cek e + 1)) 0)) (xs (ive (ceJ (cek e + 1)) 1)) → Ok (pt r z)
      rcases h with h | h <;> simp only [h] at i1 i2
      --> h : ceJ (cek e) = ceJ e ∧ ceJ (cek e + 1) = ceJ e ∧ ive (ceI (cek e)) 0 = ive (ceI e) 0 ∧ ive (ceI (cek e + 1)) 1 = ive (ceI e) 1 ∧ ive (ceI (cek e + 1)) 0 = ive (ceI (cek e)) 1
      --> i1 : r ∈ Set.Icc (xs (ive (ceI e) 0)) (xs (ive (ceI (cek e)) 1)) → z ∈ Set.Icc (xs (ive (ceJ e) 0)) (xs (ive (ceJ e) 1)) → Ok (pt r z)
      --> i2 : r ∈ Set.Icc (xs (ive (ceI (cek e)) 1)) (xs (ive (ceI e) 1)) → z ∈ Set.Icc (xs (ive (ceJ e) 0)) (xs (ive (ceJ e) 1)) → Ok (pt r z)
      · exact (le_total r _).elim (fun h => i1 ⟨hr.1, h⟩ hz) fun h => i2 ⟨h, hr.2⟩ hz
      --> h : ceI (cek e) = ceI e ∧ ceI (cek e + 1) = ceI e ∧ ive (ceJ (cek e)) 0 = ive (ceJ e) 0 ∧ ive (ceJ (cek e + 1)) 1 = ive (ceJ e) 1 ∧ ive (ceJ (cek e + 1)) 0 = ive (ceJ (cek e)) 1
      --> i1 : r ∈ Set.Icc (xs (ive (ceI e) 0)) (xs (ive (ceI e) 1)) → z ∈ Set.Icc (xs (ive (ceJ e) 0)) (xs (ive (ceJ (cek e)) 1)) → Ok (pt r z)
      --> i2 : r ∈ Set.Icc (xs (ive (ceI e) 0)) (xs (ive (ceI e) 1)) → z ∈ Set.Icc (xs (ive (ceJ (cek e)) 1)) (xs (ive (ceJ e) 1)) → Ok (pt r z)
      · exact (le_total z _).elim (fun h => i1 hr ⟨hz.1, h⟩) fun h => i2 hr ⟨h, hz.2⟩
  by_cases h : r ≤ 16000 ∧ -16000 ≤ z ∧ z ≤ 16000
  --> h : r ≤ 16000 ∧ -16000 ≤ z ∧ z ≤ 16000
  · exact tree NC 0 c0 (by omega) ⟨b1.trans r0, h.1.trans b2⟩ ⟨b3.trans h.2.1, h.2.2.trans b4⟩
  --> h : ¬(r ≤ 16000 ∧ -16000 ≤ z ∧ z ≤ 16000)
  have far (a) : 13000 ≤ ‖pt r z - cen a‖ := by
    have : -10 ≤ RC a ∧ RC a ≤ 10 := by unfold RC; split_ifs <;> norm_num
    have p : |r - 0| ≤ _ := PiLp.norm_apply_le (pt r z - cen a) 0
    --> p : |r - 0| ≤ ‖pt r z - cen a‖
    have q : |z - RC a| ≤ _ := PiLp.norm_apply_le (pt r z - cen a) 2
    --> q : |z - RC a| ≤ ‖pt r z - cen a‖
    rw [abs_le] at p q; by_contra! k
    --> p : -‖pt r z - cen a‖ ≤ r - 0 ∧ r - 0 ≤ ‖pt r z - cen a‖
    --> q : -‖pt r z - cen a‖ ≤ z - RC a ∧ z - RC a ≤ ‖pt r z - cen a‖;  k : ‖pt r z - cen a‖ < 13000
    --> ⊢ False
    exact h ⟨by linarith only [p.2, k], by linarith only [q.1, k, this.1], by linarith only [q.2, k, this.2]⟩
  have zl (x : Space) (a) : |x 2 - RC a| ≤ ‖x - cen a‖ := PiLp.norm_apply_le (x - cen a) 2
  refine ⟨0, l0, fun w E hE => ?_, ?_⟩
  --> w : ℕ → ℝ;  E : ℝ;  hE : E ^ 2 ≤ ((coul (pt r z)) (lc NB w GB)) (lc NB w GB)
  --> ⊢ ntau 0 * ((coul (pt r z)) (lc NB w GB)) (lc NB w GB) + nbet 0 * E ^ 2 ≤ quad NB (NFu 0) w + 102 * nbet 0 * (E - (ip (kf NK (kw 0) kq (pt r z))) (lc NB w GB)) ^ 2
  · obtain ⟨t0, b0⟩ : 0 ≤ ntau 0 ∧ 0 ≤ nbet 0 := ltau_pos (g3 _ l0).2.1
    have V := coul_le (h := 2000) (y := pt r z) (u := lc NB w GB) (g := fun x => 1 / 2000 * lc NB w GB x ^ 2) (by norm_num) (fun x hx => by
      --> x : Space;  hx : ‖x - pt r z‖ ≤ 6 * 2000
      --> ⊢ ↑(lc NB w GB) x ^ 2 ≤ (∑ b ∈ range NB, (↑(cm (bch b) + pj (bp b)).factorial * (2 / sa (psh (bp b))) ^ (cm (bch b) + pj (bp b)) * rexp (-sa (psh (bp b)) / 2 * 1000 ^ 2)) ^ 2 / bd b) * ∑ b ∈ range NB, bd b * w b ^ 2
      rw [lc_apply]; exact sum_abs_sq fun b _ => (GB_abs b x).trans (le_trans (by rw [pow_add]; gcongr; simpa [ze, cen] using ze_le x (cen (sat (psh (bp b)))); /-> b : ℕ;  x✝ : b < NB  ⊢ |x.ofLp 2 - sz (psh (bp b))| ≤ ‖x - cen (sat (psh (bp b)))‖ -/ exact zl _ _)
        (tail_le (sa_pos (psh (bp b))) (R := 1000) (r := ‖x - cen (sat (psh (bp b)))‖) (by norm_num) (by linarith only [hx, far (sat (psh (bp b))), norm_sub_le_norm_sub_add_norm_sub (pt r z) x (cen (sat (psh (bp b)))), norm_sub_rev x (pt r z)]) (cm (bch b) + pj (bp b)))))
      (M := (∑ b ∈ range NB, ((cm (bch b) + pj (bp b)).factorial * (2 / sa (psh (bp b))) ^ (cm (bch b) + pj (bp b)) * exp (-sa (psh (bp b)) / 2 * 1000 ^ 2)) ^ 2 / bd b) * ∑ b ∈ range NB, bd b * w b ^ 2)
      (by generalize lc NB w GB = u; fun_prop) (.of_forall fun x => by gcongr; /-> x : Space  ⊢ 2000 ≤ √(‖x - pt r z‖ ^ 2 + 2000 ^ 2) -/ exact le_sqrt_of_sq_le (by simp))
    --> V : ((coul (pt r z)) (lc NB w GB)) (lc NB w GB) ≤ (1.015 * ∫ (x : Space), 1 / 2000 * ↑(lc NB w GB) x ^ 2) + 4.2 * π * 2000 ^ 2 * ((∑ b ∈ range NB, (↑(cm (bch b) + pj (bp b)).factorial * (2 / sa (psh (bp b))) ^ (cm (bch b) + pj (bp b)) * rexp (-sa (psh (bp b)) / 2 * 1000 ^ 2)) ^ 2 / bd b) * ∑ b ∈ range NB, bd b * w b ^ 2)
    rw [integral_const_mul, ← ip_self, ← mul_assoc (4.2 * π * _)] at V
    --> V : … ≤ 1.015 * (1 / 2000 * (ip (lc NB w GB)) (lc NB w GB)) + (4.2 * π * 2000 ^ 2 * ∑ b ∈ range NB, …) * ∑ b ∈ range NB, bd b * w b ^ 2
    change _ ≤ _ + PFAR * _ at V
    --> V : … ≤ … + PFAR * ∑ b ∈ range NB, bd b * w b ^ 2
    have p := quad_nonneg fp w
    --> p : 0 ≤ quad NB (fun b c => NFu 0 b c - (ntau 0 + nbet 0) * ((1.015 / 2000 * if bch b = bch c then SM ((bch b + 1) / 2) 0 (bp b) (bp c) else 0) + PFAR * if b = c then bd b else 0)) w
    have e : ip (lc NB w GB) (lc NB w GB) = quad NB (fun b c => if bch b = bch c then SM ((bch b + 1) / 2) 0 (bp b) (bp c) else 0) w := by
      rw [lc_quad]; /-> ⊢ quad NB (fun i j => (ip (GB i)) (GB j)) w = … -/ exact quad_congr (fun b hb c hc => by rw [GB, GB, inv_ip.chan (ax_pr _) (ax_pr _), ← SM_eq F _ _ (g2 b hb).2.1 (g2 c hc).2.1, sm_zero, cm]) _
    rw [quad_sub, quad_mul, quad_add, quad_mul, quad_mul, quad_diagonal, ← e] at p
    --> p : 0 ≤ quad NB (NFu 0) w - (ntau 0 + nbet 0) * (1.015 / 2000 * (ip (lc NB w GB)) (lc NB w GB) + PFAR * ∑ i ∈ range NB, bd i * w i ^ 2)
    linarith only [p, mul_le_mul_of_nonneg_left V (add_nonneg t0 b0), mul_le_mul_of_nonneg_left hE b0, mul_nonneg b0 (sq_nonneg (E - ip (kf NK (kw 0) kq (pt r z)) (lc NB w GB)))]
  --> ⊢ EPS * lvk 0 ^ 2 / 2 + lvc 0 ≤ CINF + ↑(vec cvec) (pt r z)
  · rw [← sub_le_iff_le_add', vec, lc_apply]
    --> ⊢ EPS * lvk 0 ^ 2 / 2 + lvc 0 - CINF ≤ ∑ i ∈ range NP, cvec i * ↑(pr i) (pt r z)
    refine le_trans (by linarith only [fc]) (neg_le_of_abs_le ((abs_sum_le_sum_abs _ _).trans (sum_le_sum (g := fun i => |cvec i| * ((pj i).factorial * (2 / sa (psh i)) ^ pj i * exp (-sa (psh i) / 2 * 1000 ^ 2))) fun i _ => ?_)))
    --> i : ℕ;  x✝ : i ∈ range NP
    --> ⊢ |cvec i * ↑(pr i) (pt r z)| ≤ |cvec i| * (↑(pj i).factorial * (2 / sa (psh i)) ^ pj i * rexp (-sa (psh i) / 2 * 1000 ^ 2))
    rw [abs_mul, pr, gg_rad, abs_mul, abs_exp, abs_pow]
    --> ⊢ |cvec i| * (|(pt r z).ofLp 2 - RC (sat (psh i))| ^ pj i * rexp (-sa (psh i) * ‖pt r z - cen (sat (psh i))‖ ^ 2)) ≤ …
    exact mul_le_mul_of_nonneg_left (le_trans (by gcongr; exact zl _ _) (tail_le (r := ‖pt r z - cen (sat (psh i))‖) (sa_pos _) (by norm_num) (le_trans (by norm_num) (far _)) _)) (abs_nonneg _)
end HF
end
end

-- Module Grid2
section
noncomputable section
namespace HF
open QM Finset Real Numerics HermiteGaussian

theorem LM_eq (m i j) : cl ip m (Lp m i) (Lp m j) = LM m i j := by
  rw [Lp_exp m i (pj i + 3) (by omega), Lp_exp m j (pj j + 3) (by omega)]
  --> ⊢ ((cl ip m) (∑ k ∈ range 2, lc (pj i + 3) (EL m i k) (TP (psh i) NS k))) (∑ k ∈ range 2, lc (pj j + 3) (EL m j k) (TP (psh j) NS k)) = LM m i j
  simp only [map_sum, LinearMap.sum_apply, lc_left]; simp only [lc_right, TP, TT_ip (pp_pos _ _) (pp_pos _ _)]; /-> ⊢ ∑ x ∈ range 2, ∑ x_1 ∈ range 2, ∑ x_2 ∈ range (pj i + 3), EL m i x_1 x_2 * ∑ x_3 ∈ range (pj j + 3), EL m j x x_3 * (rho m (x_1 + x) (pp (psh i) NS + pp (psh j) NS) * ((-1) ^ x_3 * (√(π / (pp (psh i) NS + pp (psh j) NS)) * D (x_2 + x_3) (pp (psh i) NS * pp (psh j) NS / (pp (psh i) NS + pp (psh j) NS)) (pc (psh i) NS - pc (psh j) NS)))) = LM m i j -/ rfl
set_option maxHeartbeats 400000
variable (F : Shell.Facts) (G : Grid.Facts)
include F G
theorem Ok.bo {y} (h : Ok y) (f) : coul y f f / 2 + ip (FR 5 nA xi f) f ≤ EPS / 2 * kin f f + (CINF + vec cvec y) * ip f f := by
  obtain ⟨L, hL, th, hc⟩ := h
  --> L : ℕ;  hL : L < NLV;  th : Th L y;  hc : EPS * lvk L ^ 2 / 2 + lvc L ≤ CINF + ↑(vec cvec) y
  have ⟨g1, _, g3, _⟩ := G
  --> g1 : uof 0 = 0 ∧ ∀ c < 5, uof (c + 1) = uof c + nU ((c + 1) / 2) ∧ ∀ l < nU ((c + 1) / 2), bch (uof c + l) = c ∧ blo (uof c + l) = l ∧ ubi ((c + 1) / 2) l < NP
  --> left✝ : ∀ b < NB, bch b < 5 ∧ bp b < NP ∧ ush (bsl b) = psh (bp b)
  --> g3 : ∀ L < NLV, 0 < lvk L ∧ 1 < 2 * EPS * lvk L ∧ 0 < lvc L ∧ ∀ m < 3, psd (nA m) fun k l => (if k = l then 1 else 0) - ((EPS / 2 + 408 * nbet L * nyerr L) * ∑ j ∈ range NP, UP L m l j * UT L m k j 0 + EPS * lvk L ^ 2 / 2 * ∑ j ∈ range NP, UP L m l j * UT L m k j 1 + 1 / lvc L * (∑ j ∈ range NP, UL L m l j * UT L m k j 2 + ∑ j ∈ range NP, US L m l j * UT L m k j 3)) - ∑ j ∈ range (nU m), UN L m k j * lvU L m l j
  obtain ⟨k0, k1, c0, ps⟩ := g3 L hL
  --> k0 : 0 < lvk L;  k1 : 1 < 2 * EPS * lvk L;  c0 : 0 < lvc L
  --> ps : ∀ m < 3, psd (nA m) fun k l => (if k = l then 1 else 0) - ((EPS / 2 + 408 * nbet L * nyerr L) * ∑ j ∈ range NP, UP L m l j * UT L m k j 0 + EPS * lvk L ^ 2 / 2 * ∑ j ∈ range NP, UP L m l j * UT L m k j 1 + 1 / lvc L * (∑ j ∈ range NP, UL L m l j * UT L m k j 2 + ∑ j ∈ range NP, US L m l j * UT L m k j 3)) - ∑ j ∈ range (nU m), UN L m k j * lvU L m l j
  obtain ⟨t, ht⟩ : ∃ t : ℕ → ℕ → ℝ, ∀ c k, ip (ch c (xi (cm c) k)) f = t c k := ⟨_, fun _ _ => rfl⟩
  let S (v : ℕ → ℕ → TF) := ∑ c ∈ range 5, ch c (lc (nA (cm c)) (t c) (v (cm c)))
  have Sq {v w : ℕ → ℕ → TF} (hv : ∀ m k, v m k ∈ Ax) (hw : ∀ m k, w m k ∈ Ax) : ip (S v) (S w) = ∑ c ∈ range 5, quad (nA (cm c)) (fun k l => cl ip (cm c) (v (cm c) k) (w (cm c) l)) (t c) := by
    simp only [← lc_quad]; /-> ⊢ (ip (S v)) (S w) = ∑ x ∈ range 5, ((cl ip (cm x)) (lc (nA (cm x)) (t x) (v (cm x)))) (lc (nA (cm x)) (t x) (w (cm x))) -/ exact inv_ip.chan_sums (fun _ => ax_lc (hv _)) (fun _ => ax_lc (hw _)) 5
  have sB {M : Type} [AddCommMonoid M] (g : ℕ → ℕ → M) : ∑ b ∈ range NB, g (bch b) (blo b) = ∑ c ∈ range 5, ∑ l ∈ range (nU (cm c)), g c l := by
    rw [NB, sum_off _ _ _ g1.1 fun c h => (g1.2 c h).1]
    --> ⊢ ∑ s ∈ range 5, ∑ j ∈ range (nU ((s + 1) / 2)), g (bch (uof s + j)) (blo (uof s + j)) = …
    exact sum_congr rfl fun c hc => sum_congr rfl fun l hl => by simp only [(g1.2 c (mem_range.1 hc)).2 l (mem_range.1 hl)]
  let W (c l) := ∑ k ∈ range (nA (cm c)), t c k * lvU L (cm c) k l
  let u := S fun m k => vec (UP L m k); let v := S fun m k => Lv m (UP L m k); let r := S fun m k => Lv m (UL L m k) + vec (US L m k)
  have eu : lc NB (fun b => W (bch b) (blo b)) GB = u := by
    refine (sB fun c l => W c l • ch c (pr (ubi (cm c) l))).trans (sum_congr rfl fun c hc => ?_)
    --> c : ℕ;  hc : c ∈ range 5
    --> ⊢ ∑ l ∈ range (nU (cm c)), W c l • (ch c) (pr (ubi (cm c) l)) = (ch c) (lc (nA (cm c)) (t c) ((fun m k => vec (UP L m k)) (cm c)))
    have p (k) : vec (UP L (cm c) k) = _ := vec_pick (lvU L (cm c) k) (n := nU (cm c)) (p := ubi (cm c)) fun l hl => ((g1.2 c (mem_range.1 hc)).2 l hl).2.2
    --> p : ∀ (k : ℕ), vec (UP L (cm c) k) = lc (nU (cm c)) (lvU L (cm c) k) fun l => pr (ubi (cm c) l)
    simp only [p]; rw [← lc_lc, lc_map (ch c)]; /-> ⊢ … = lc (nU (cm c)) (fun i => ∑ j ∈ range (nA (cm c)), t c j * lvU L (cm c) j i) fun i => (ch c) (pr (ubi (cm c) i)) -/ rfl
  have eN : quad NB (NFu L) (fun b => W (bch b) (blo b)) = ∑ c ∈ range 5, quad (nA (cm c)) (fun k l => ∑ j ∈ range (nU (cm c)), UN L (cm c) k j * lvU L (cm c) l j) (t c) := by
    refine (sB fun c l => ∑ b ∈ range NB, W c l * (if c = bch b then lvN L (cm c) l (blo b) else 0) * W (bch b) (blo b)).trans (sum_congr rfl fun c hc => ?_)
    --> c : ℕ;  hc : c ∈ range 5
    --> ⊢ ∑ l ∈ range (nU (cm c)), ∑ b ∈ range NB, (W c l * if c = bch b then lvN L (cm c) l (blo b) else 0) * W (bch b) (blo b) = …
    trans quad (nU (cm c)) (lvN L (cm c)) (W c)
    --> ⊢ … = quad (nU (cm c)) (lvN L (cm c)) (W c)
    · refine sum_congr rfl fun l _ => (sB fun d j => W c l * (if c = d then lvN L (cm c) l j else 0) * W d j).trans ?_
      --> l : ℕ;  x✝ : l ∈ range (nU (cm c))
      --> ⊢ ∑ c_1 ∈ range 5, ∑ l_1 ∈ range (nU (cm c_1)), (W c l * if c = c_1 then lvN L (cm c) l l_1 else 0) * W c_1 l_1 = ∑ j ∈ range (nU (cm c)), W c l * lvN L (cm c) l j * W c j
      simp only [mul_ite, ite_mul, mul_zero, zero_mul, sum_ite_irrel, sum_const_zero, sum_ite_eq, if_pos hc]
    --> ⊢ quad (nU (cm c)) (lvN L (cm c)) (W c) = …
    · simp only [W]; rw [quad_conj]; refine sum_congr rfl fun _ _ => sum_congr rfl fun _ _ => ?_
      --> x✝² : x✝³ ∈ range (nA (cm c));  x✝ : x✝¹ ∈ range (nA (cm c))
      --> ⊢ (t c x✝³ * ∑ i ∈ range (nU (cm c)), ∑ j ∈ range (nU (cm c)), lvU L (cm c) x✝³ i * lvN L (cm c) i j * lvU L (cm c) x✝¹ j) * t c x✝¹ = t c x✝³ * … x✝³ x✝¹ * t c x✝¹
      simp only [UN, sum_mul (range (nU (cm c)))]; /-> ⊢ … = (t c x✝³ * ∑ j ∈ range (nU (cm c)), ∑ i ∈ range (nU (cm c)), lvU L (cm c) x✝³ i * lvN L (cm c) i j * lvU L (cm c) x✝¹ j) * t c x✝¹ -/ rw [sum_comm]
  have pu : Pot u v := Pot.sum _ fun c => by simp only [lc_map (ch c)]; /-> c : ℕ  ⊢ Pot (lc (nA (cm c)) (t c) fun i => (ch c) (vec (UP L (cm c) i))) (lc (nA (cm c)) (t c) fun i => (ch c) (Lv (cm c) (UP L (cm c) i))) -/ exact Pot.sum _ fun k => (pot_vec _ _ _).smul _
  have ex : FR 5 nA xi f = (EPS / 2) • v + (EPS * lvk L ^ 2 / 2) • u + r := by
    have e (m k) : xi m k = (EPS / 2) • Lv m (UP L m k) + (EPS * lvk L ^ 2 / 2) • vec (UP L m k) + (Lv m (UL L m k) + vec (US L m k)) := by
      simp only [xi, Lv, vec, lc, smul_sum, ← sum_add_distrib, UL, US]; /-> ⊢ ∑ x ∈ range NP, ((EPS / 2) • xa m k x • Lp m x + CST • xa m k x • pr x) = ∑ x ∈ range NP, ((EPS / 2) • UP L m k x • Lp m x + (EPS * lvk L ^ 2 / 2) • UP L m k x • pr x + ((EPS / 2 * (xa m k x - UP L m k x)) • Lp m x + (CST * xa m k x - EPS * lvk L ^ 2 / 2 * UP L m k x) • pr x)) -/ exact sum_congr rfl fun _ _ => by module
    simp only [FR_apply, ht, u, v, r, S, lc, map_sum, smul_sum, ← sum_add_distrib]
    --> ⊢ ∑ x ∈ range 5, ∑ x_1 ∈ range (nA (cm x)), t x x_1 • (ch x) (xi (cm x) x_1) = ∑ x ∈ range 5, ∑ x_1 ∈ range (nA (cm x)), ((EPS / 2) • (ch x) (t x x_1 • Lv (cm x) (UP L (cm x) x_1)) + (EPS * lvk L ^ 2 / 2) • (ch x) (t x x_1 • vec (UP L (cm x) x_1)) + (ch x) (t x x_1 • (Lv (cm x) (UL L (cm x) x_1) + vec (US L (cm x) x_1))))
    refine sum_congr rfl fun c _ => sum_congr rfl fun k _ => ?_
    --> c : ℕ;  x✝¹ : c ∈ range 5;  k : ℕ;  x✝ : k ∈ range (nA (cm c))
    --> ⊢ t c k • (ch c) (xi (cm c) k) = (EPS / 2) • (ch c) (t c k • Lv (cm c) (UP L (cm c) k)) + (EPS * lvk L ^ 2 / 2) • (ch c) (t c k • vec (UP L (cm c) k)) + (ch c) (t c k • (Lv (cm c) (UL L (cm c) k) + vec (US L (cm c) k)))
    simp only [e, map_add, map_smul]; /-> ⊢ t c k • ((EPS / 2) • (ch c) (Lv (cm c) (UP L (cm c) k)) + (EPS * lvk L ^ 2 / 2) • (ch c) (vec (UP L (cm c) k)) + ((ch c) (Lv (cm c) (UL L (cm c) k)) + (ch c) (vec (US L (cm c) k)))) = (EPS / 2) • t c k • (ch c) (Lv (cm c) (UP L (cm c) k)) + (EPS * lvk L ^ 2 / 2) • t c k • (ch c) (vec (UP L (cm c) k)) + t c k • ((ch c) (Lv (cm c) (UL L (cm c) k)) + (ch c) (vec (US L (cm c) k))) -/ module
  have et : ip (FR 5 nA xi f) f = ∑ c ∈ range 5, ∑ k ∈ range (nA (cm c)), 1 * t c k ^ 2 := by simp [FR_apply, ht, sq]
  have lev : (EPS / 2 + 408 * nbet L * nyerr L) * ip v u + EPS * lvk L ^ 2 / 2 * ip u u + 1 / lvc L * ip r r + quad NB (NFu L) (fun b => W (bch b) (blo b)) ≤ ip (FR 5 nA xi f) f := by
    have ar (m k) := add_mem (ax_Lv m (UL L m k)) (ax_vec (US L m k))
    --> ar : ∀ (m k : ℕ), Lv m (UL L m k) + vec (US L m k) ∈ Ax
    have au (m k) := ax_vec (UP L m k)
    --> au : ∀ (m k : ℕ), vec (UP L m k) ∈ Ax
    have q1 := Sq (v := fun m k => Lv m (UP L m k)) (w := fun m k => vec (UP L m k)) (fun m k => ax_Lv m (UP L m k)) au
    --> q1 : (ip (S fun m k => Lv m (UP L m k))) (S fun m k => vec (UP L m k)) = ∑ c ∈ range 5, quad (nA (cm c)) (fun k l => ((cl ip (cm c)) (Lv (cm c) (UP L (cm c) k))) (vec (UP L (cm c) l))) (t c)
    have q2 := Sq (v := fun m k => vec (UP L m k)) (w := fun m k => vec (UP L m k)) au au
    --> q2 : (ip (S fun m k => vec (UP L m k))) (S fun m k => vec (UP L m k)) = ∑ c ∈ range 5, quad (nA (cm c)) (fun k l => ((cl ip (cm c)) (vec (UP L (cm c) k))) (vec (UP L (cm c) l))) (t c)
    have q3 := Sq (v := fun m k => Lv m (UL L m k) + vec (US L m k)) (w := fun m k => Lv m (UL L m k) + vec (US L m k)) ar ar
    --> q3 : (ip (S fun m k => Lv m (UL L m k) + vec (US L m k))) (S fun m k => Lv m (UL L m k) + vec (US L m k)) = ∑ c ∈ range 5, quad (nA (cm c)) (fun k l => ((cl ip (cm c)) (Lv (cm c) (UL L (cm c) k) + vec (US L (cm c) k))) (Lv (cm c) (UL L (cm c) l) + vec (US L (cm c) l))) (t c)
    refine le_trans (le_of_eq (congrArg₂ (· + ·) (congrArg₂ (· + ·) (congrArg₂ (· + ·) (congrArg (_ * ·) q1) (congrArg (_ * ·) q2)) (congrArg (_ * ·) q3)) eN)) (le_trans ?_ et.ge)
    clear q1 q2 q3
    simp only [mul_sum (range 5), ← sum_add_distrib]; refine sum_le_sum fun c hc => ?_
    --> c : ℕ;  hc : c ∈ range 5  ⊢ (long)
    have := quad_nonneg (ps (cm c) (by rw [mem_range] at hc; unfold cm; omega)) (t c)
    --> this : 0 ≤ quad (nA (cm c)) (fun k l => (if k = l then 1 else 0) - ((EPS / 2 + 408 * nbet L * nyerr L) * ∑ j ∈ range NP, UP L (cm c) l j * UT L (cm c) k j 0 + EPS * lvk L ^ 2 / 2 * ∑ j ∈ range NP, UP L (cm c) l j * UT L (cm c) k j 1 + 1 / lvc L * (∑ j ∈ range NP, UL L (cm c) l j * UT L (cm c) k j 2 + ∑ j ∈ range NP, US L (cm c) l j * UT L (cm c) k j 3)) - ∑ j ∈ range (nU (cm c)), UN L (cm c) k j * lvU L (cm c) l j) (t c)
    --> ⊢ (long)
    rw [quad_sub, quad_sub, quad_diagonal, sub_nonneg, le_sub_iff_add_le'] at this
    --> this : quad (nA (cm c)) (fun k l => … + …) (t c) + quad (nA (cm c)) (fun k l => …) (t c) ≤ ∑ i ∈ range (nA (cm c)), 1 * t c i ^ 2
    --> ⊢ (long)
    refine le_trans (add_le_add (le_of_eq ?_) le_rfl) this
    conv_rhs => rw [quad_add, quad_add, quad_mul, quad_mul, quad_mul]
    have cg {a b c x y z x' y' z' : ℝ} (_ : x = x') (_ : y = y') (_ : z = z') : a * x + b * y + c * z = a * x' + b * y' + c * z' := by subst x y z; /-> y : Space;  th : Th L y  ⊢ a * x' + b * y' + c * z' = a * x' + b * y' + c * z' -/ rfl
    refine cg ?_ ?_ ?_
    --> ⊢ quad (nA (cm c)) (fun k l => ((cl ip (cm c)) (Lv (cm c) (UP L (cm c) k))) (vec (UP L (cm c) l))) (t c) = quad (nA (cm c)) (fun k l => ∑ j ∈ range NP, UP L (cm c) l j * UT L (cm c) k j 0) (t c)
    · exact quad_congr (fun k hk l _ => on_vec (fun j hj => by rw [UT, if_pos hk, if_pos rfl, Lv_ip F _ _ hj]) _) _
    --> ⊢ quad (nA (cm c)) (fun k l => ((cl ip (cm c)) (vec (UP L (cm c) k))) (vec (UP L (cm c) l))) (t c) = quad (nA (cm c)) (fun k l => ∑ j ∈ range NP, UP L (cm c) l j * UT L (cm c) k j 1) (t c)
    · exact quad_congr (fun k hk l _ => on_vec (fun j hj => by rw [UT, if_pos hk, if_neg (by omega), if_pos rfl, vec_ip0 F _ _ hj]) _) _
    --> ⊢ quad (nA (cm c)) (fun k l => ((cl ip (cm c)) (Lv (cm c) (UL L (cm c) k) + vec (US L (cm c) k))) (Lv (cm c) (UL L (cm c) l) + vec (US L (cm c) l))) (t c) = quad (nA (cm c)) (fun k l => ∑ j ∈ range NP, UL L (cm c) l j * UT L (cm c) k j 2 + ∑ j ∈ range NP, US L (cm c) l j * UT L (cm c) k j 3) (t c)
    have sw : quad (nA (cm c)) (fun k l => cl ip (cm c) (vec (US L (cm c) k)) (Lv (cm c) (UL L (cm c) l))) (t c) = quad (nA (cm c)) (fun k l => cl ip (cm c) (Lv (cm c) (UL L (cm c) k)) (vec (US L (cm c) l))) (t c) := by
      rw [← lc_quad, ← lc_quad, (ps_ip.cl _).comm]
    trans quad (nA (cm c)) (fun k l => cl ip (cm c) (Lv (cm c) (UL L (cm c) k)) (Lv (cm c) (UL L (cm c) l)) + cl ip (cm c) ((2:ℝ) • Lv (cm c) (UL L (cm c) k) + vec (US L (cm c) k)) (vec (US L (cm c) l))) (t c)
    --> ⊢ … = quad (nA (cm c)) (fun k l => ((cl ip (cm c)) (Lv (cm c) (UL L (cm c) k))) (Lv (cm c) (UL L (cm c) l)) + ((cl ip (cm c)) (2 • Lv (cm c) (UL L (cm c) k) + vec (US L (cm c) k))) (vec (US L (cm c) l))) (t c)
    · simp only [map_add, map_smul, LinearMap.add_apply, LinearMap.smul_apply, smul_eq_mul, quad_add, quad_mul, sw]; ring
    --> ⊢ quad (nA (cm c)) (fun k l => ((cl ip (cm c)) (Lv (cm c) (UL L (cm c) k))) (Lv (cm c) (UL L (cm c) l)) + ((cl ip (cm c)) (2 • Lv (cm c) (UL L (cm c) k) + vec (US L (cm c) k))) (vec (US L (cm c) l))) (t c) = …
    refine quad_congr (fun k hk l _ => congrArg₂ (· + ·) ?_ (on_vec (fun j hj => ?_) _)) _
    --> k : ℕ;  hk : k < nA (cm c);  l : ℕ;  x✝ : l < nA (cm c)
    --> ⊢ ((cl ip (cm c)) (Lv (cm c) (UL L (cm c) k))) (Lv (cm c) (UL L (cm c) l)) = ∑ j ∈ range NP, UL L (cm c) l j * UT L (cm c) k j 2
    · rw [Lv, Lv, lc_right]; /-> ⊢ ∑ i ∈ range NP, UL L (cm c) l i * ((cl ip (cm c)) (lc NP (UL L (cm c) k) (Lp (cm c)))) (Lp (cm c) i) = … -/ simp +decide only [lc_left, LM_eq, UT, if_pos hk, if_true, if_false]
    --> k : ℕ;  hk : k < nA (cm c);  l : ℕ;  x✝ : l < nA (cm c);  j : ℕ;  hj : j < NP
    --> ⊢ ((cl ip (cm c)) (2 • Lv (cm c) (UL L (cm c) k) + vec (US L (cm c) k))) (pr j) = UT L (cm c) k j 3
    · simp +decide only [map_add, map_smul, LinearMap.add_apply, LinearMap.smul_apply, smul_eq_mul, Lv_ip F _ _ hj, vec_ip0 F _ _ hj, UT, if_pos hk, if_true, if_false]
  obtain ⟨E, e1, e2, e3⟩ := theta k0 k1 y NK (kw L) (q := kq) (fun _ => exp_pos _) u f
  --> E : ℝ;  e1 : E ^ 2 ≤ ((coul y) u) u
  --> e2 : (E - (ip (kf NK (kw L) kq y)) u) ^ 2 ≤ yerr (lvk L) NK (kw L) kq * (4 * (kin u) u)
  --> e3 : ((coul y) f) f / 2 ≤ EPS * ((kin (f - u)) (f - u) / 2 + lvk L ^ 2 / 2 * (ip (f - u)) (f - u)) + (ltau EPS (lvk L) * ((coul y) u) u + lbet EPS (lvk L) * E ^ 2)
  have th := th (fun b => W (bch b) (blo b)) E; rw [eu] at th
  --> th : E ^ 2 ≤ ((coul y) u) u → ntau L * ((coul y) u) u + nbet L * E ^ 2 ≤ (quad NB (NFu L) fun b => W (bch b) (blo b)) + 102 * nbet L * (E - (ip (kf NK (kw L) kq y)) u) ^ 2
  have th := th e1
  --> th : ntau L * ((coul y) u) u + nbet L * E ^ 2 ≤ (quad NB (NFu L) fun b => W (bch b) (blo b)) + 102 * nbet L * (E - (ip (kf NK (kw L) kq y)) u) ^ 2
  have e2 := mul_le_mul_of_nonneg_left e2 (ltau_pos k1).2
  --> e2 : lbet EPS (lvk L) * … ≤ lbet EPS (lvk L) * (yerr (lvk L) NK (kw L) kq * (4 * (kin u) u))
  rw [show lbet EPS (lvk L) = nbet L from rfl] at e2 e3
  --> e3 : ((coul y) f) f / 2 ≤ … + (ltau EPS (lvk L) * ((coul y) u) u + nbet L * E ^ 2)
  --> e2 : nbet L * (E - (ip (kf NK (kw L) kq y)) u) ^ 2 ≤ nbet L * (yerr (lvk L) NK (kw L) kq * (4 * (kin u) u))
  rw [show ltau EPS (lvk L) = ntau L from rfl, ps_kin.expand_sub, ps_ip.expand_sub, kin_comm f u, ip_comm f u] at e3
  --> e3 : ((coul y) f) f / 2 ≤ EPS * (((kin f) f - 2 * (kin u) f + (kin u) u) / 2 + lvk L ^ 2 / 2 * ((ip f) f - 2 * (ip u) f + (ip u) u)) + (ntau L * ((coul y) u) u + nbet L * E ^ 2)
  rw [show yerr (lvk L) NK (kw L) kq = nyerr L from rfl] at e2
  --> e2 : nbet L * (E - (ip (kf NK (kw L) kq y)) u) ^ 2 ≤ nbet L * (nyerr L * (4 * (kin u) u))
  have ex := congrArg (ip · f) ex
  --> ex : (ip ((FR 5 nA xi) f)) f = (ip ((EPS / 2) • v + (EPS * lvk L ^ 2 / 2) • u + r)) f
  simp only [map_add, map_smul, LinearMap.add_apply, LinearMap.smul_apply, smul_eq_mul, ← pu f] at ex
  --> ex : (ip ((FR 5 nA xi) f)) f = EPS / 2 * (kin u) f + EPS * lvk L ^ 2 / 2 * (ip u) f + (ip r) f
  rw [← pu u] at lev
  --> lev : ((EPS / 2 + 408 * nbet L * nyerr L) * (kin u) u + EPS * lvk L ^ 2 / 2 * (ip u) u + 1 / lvc L * (ip r) r + …) ≤ (ip ((FR 5 nA xi) f)) f
  linarith only [th, e2, e3, ex, lev, ps_ip.young f r c0, ip_comm f r, mul_le_mul_of_nonneg_right hc (ps_ip.pos f)]
theorem bo : BO := by
  intro y f
  --> y : Space;  f : TF
  --> ⊢ ((coul y) f) f / 2 + (ip ((FR 5 nA xi) f)) f ≤ EPS / 2 * (kin f) f + (CINF + ↑(vec cvec) y) * (ip f) f
  obtain ⟨R, h⟩ := exists_rot (Complex.exp ((ze y).arg * Complex.I)) (by simp) 1 (by simp)
  --> R : Space ≃ₗᵢ[ℝ] Space
  --> h : ∀ (x : Space), ze (R x) = Complex.exp (↑(ze y).arg * Complex.I) * (↑(x.ofLp 0) + ↑1 * ↑(x.ofLp 1) * Complex.I) ∧ ss (R x) = ss x ∧ (R x).ofLp 2 = x.ofLp 2
  have hu : ‖Complex.exp ((ze y).arg * Complex.I)‖ = 1 := by simp
  have ry : R (pt ‖ze y‖ (y 2)) = y := by
    obtain ⟨a, -, c⟩ := h (pt ‖ze y‖ (y 2))
    --> a : ze (R (pt ‖ze y‖ (y.ofLp 2))) = Complex.exp (↑(ze y).arg * Complex.I) * (↑((pt ‖ze y‖ (y.ofLp 2)).ofLp 0) + ↑1 * ↑((pt ‖ze y‖ (y.ofLp 2)).ofLp 1) * Complex.I)
    --> c : (R (pt ‖ze y‖ (y.ofLp 2))).ofLp 2 = (pt ‖ze y‖ (y.ofLp 2)).ofLp 2
    have a : ze (R (pt ‖ze y‖ (y 2))) = ze y := by rw [a, mul_comm]; /-> ⊢ (↑((pt ‖ze y‖ (y.ofLp 2)).ofLp 0) + ↑1 * ↑((pt ‖ze y‖ (y.ofLp 2)).ofLp 1) * Complex.I) * Complex.exp (↑(ze y).arg * Complex.I) = ze y -/ simp [pt]
    generalize R _ = x at a c
    --> x : Space;  a : ze x = ze y;  c : x.ofLp 2 = (pt ‖ze y‖ (y.ofLp 2)).ofLp 2  ⊢ x = y
    simp [ze, Complex.ext_iff] at a; ext i; fin_cases i; /-> a : x.ofLp 0 = y.ofLp 0 ∧ x.ofLp 1 = y.ofLp 1  ⊢ x.ofLp ((fun i => i) ⟨0, ⋯⟩) = y.ofLp ((fun i => i) ⟨0, ⋯⟩) -/ exacts [a.1, a.2, c]
  generalize Complex.exp _ = u at h hu
  --> u : ℂ;  h : ∀ (x : Space), ze (R x) = u * … ∧ …;  hu : ‖u‖ = 1
  obtain ⟨g, hg⟩ : ∃ g : TF, ∀ x, g x = f (R x) := ⟨.mk _ (f.trial.comp (Proper.of_leftInverse (.of_lipschitz R.lipschitz) R.symm.lipschitz R.symm_apply_apply)), by simp⟩
  have := (all_ok F G (norm_nonneg (ze y)) (y 2)).bo F G g
  --> this : ((coul (pt ‖ze y‖ (y.ofLp 2))) g) g / 2 + (ip ((FR 5 nA xi) g)) g ≤ EPS / 2 * (kin g) g + (CINF + ↑(vec cvec) (pt ‖ze y‖ (y.ofLp 2))) * (ip g) g
  rw [inv_kin R hg, inv_ip R f f g g hg hg, ← ax_vec cvec _ _ (h _).2.1 (h _).2.2, ry] at this
  --> this : … ≤ EPS / 2 * (kin f) f + (CINF + ↑(vec cvec) y) * (ip f) f
  refine le_trans (le_of_eq ?_) this; congr 1
  --> ⊢ ((coul y) f) f / 2 = ((coul (pt ‖ze y‖ (y.ofLp 2))) g) g / 2
  · simp only [coul, wp_self, hg]; rw [← int_iso R]; congr 2; ext x; /-> x : Space  ⊢ 1 / ‖R x - y‖ * ↑f (R x) ^ 2 = 1 / ‖x - pt ‖ze y‖ (y.ofLp 2)‖ * ↑f (R x) ^ 2 -/ rw [← R.norm_map (x - _), map_sub, ry]
  --> ⊢ (ip ((FR 5 nA xi) f)) f = (ip ((FR 5 nA xi) g)) g
  have k (m w k) : ip (hm m w (xi m k)) f = ip (hm m (w * u ^ m) (xi m k)) g := (inv_ip R _ _ _ _ (fun x => by
    --> m : ℕ;  w : ℂ;  k : ℕ;  x : Space  ⊢ ↑((hm m (w * u ^ m)) (xi m k)) x = ↑((hm m w) (xi m k)) (R x)
    rw [hm_apply, hm_apply, ax_xi m k _ _ (h x).2.1 (h x).2.2, hh, hh, (h x).1, mul_pow]; simp only [ze, Complex.ofReal_one, one_mul, mul_assoc]) hg).symm
  have k2 (m j) : ip (hm m 1 (xi m j)) f * ip (hm m 1 (xi m j)) f + ip (hm m (-Complex.I) (xi m j)) f * ip (hm m (-Complex.I) (xi m j)) f =
      ip (hm m 1 (xi m j)) g * ip (hm m 1 (xi m j)) g + ip (hm m (-Complex.I) (xi m j)) g * ip (hm m (-Complex.I) (xi m j)) g := by
    have h : (u ^ m).re ^ 2 + (u ^ m).im ^ 2 = 1 := by rw [sq, sq, ← Complex.normSq_apply, Complex.normSq_eq_norm_sq, norm_pow, hu]; /-> ⊢ (1 ^ m) ^ 2 = 1 -/ simp
    simp only [k]; generalize u ^ m = v at h
    --> v : ℂ;  h : v.re ^ 2 + v.im ^ 2 = 1
    --> ⊢ (ip ((hm m (1 * v)) (xi m j))) g * (ip ((hm m (1 * v)) (xi m j))) g + (ip ((hm m (-Complex.I * v)) (xi m j))) g * (ip ((hm m (-Complex.I * v)) (xi m j))) g = …
    rw [hm_split m (1 * v), hm_split m (_ * v), hm_split m (-Complex.I)]; simp
    --> ⊢ (v.re * (ip ((hm m 1) (xi m j))) g + v.im * (ip ((hm m Complex.I) (xi m j))) g) * (v.re * (ip ((hm m 1) (xi m j))) g + v.im * (ip ((hm m Complex.I) (xi m j))) g) + (v.im * (ip ((hm m 1) (xi m j))) g + -(v.re * (ip ((hm m Complex.I) (xi m j))) g)) * (v.im * (ip ((hm m 1) (xi m j))) g + -(v.re * (ip ((hm m Complex.I) (xi m j))) g)) = … + (ip ((hm m Complex.I) (xi m j))) g * (ip ((hm m Complex.I) (xi m j))) g
    linear_combination (ip (hm m 1 (xi m j)) g ^ 2 + ip (hm m Complex.I (xi m j)) g ^ 2) * h
  have e (f) : ip (FR 5 nA xi f) f = ∑ j ∈ range (nA 0), ip (hm 0 1 (xi 0 j)) f * ip (hm 0 1 (xi 0 j)) f + ∑ m ∈ range 2, ∑ j ∈ range (nA (m + 1)),
      (ip (hm (m + 1) 1 (xi (m + 1) j)) f * ip (hm (m + 1) 1 (xi (m + 1) j)) f + ip (hm (m + 1) (-Complex.I) (xi (m + 1) j)) f * ip (hm (m + 1) (-Complex.I) (xi (m + 1) j)) f) := by
    simp [FR_apply, sum_range_succ, ch, cm, cw, sum_add_distrib]; ring
  simp only [e, k2]; simp only [k 0, pow_zero, mul_one]
end HF
end
end

-- Module Main
def Main.Facts : Prop :=
  (((-(307.8514 : ℝ)) ≤ Numerics.«LOWER») ∧ (Numerics.«UPPER» < (-(307.0735 : ℝ)))) ∧
  True
theorem Facts.Shell (h : _root_.Facts) : Shell.Facts :=
  ⟨h.1, h.2.1, h.2.2.1, h.2.2.2.1, trivial⟩
theorem Facts.Gram (h : _root_.Facts) : Gram.Facts :=
  ⟨h.2.2.2.2.1, trivial⟩
theorem Facts.Job (h : _root_.Facts) : Job.Facts :=
  ⟨h.2.2.2.2.2.1, h.2.2.2.2.2.2.1, h.2.2.2.2.2.2.2.1, h.2.2.2.2.2.2.2.2.1, h.2.2.2.2.2.2.2.2.2.1, h.2.2.2.2.2.2.2.2.2.2.1, trivial⟩
theorem Facts.Schur (h : _root_.Facts) : Schur.Facts :=
  ⟨h.2.2.2.2.2.2.2.2.2.2.2.1, h.2.2.2.2.2.2.2.2.2.2.2.2.1, h.2.2.2.2.2.2.2.2.2.2.2.2.2.1, trivial⟩
theorem Facts.Crude (h : _root_.Facts) : Crude.Facts := …  -- left out, as it's much like another proof
theorem Facts.Final (h : _root_.Facts) : Final.Facts := …  -- left out, as it's much like another proof
theorem Facts.Grid (h : _root_.Facts) : Grid.Facts := …  -- left out, as it's much like another proof
theorem Facts.Main (h : _root_.Facts) : Main.Facts :=
  ⟨h.2.2.2.2.2.2.2.2.2.2.2.2.2.2.2.2.2.2.2.2.2.2.2.2.2.2.2.2.2.2.2.2.2.2.2.2.1, trivial⟩
section
theorem main : Facts → Claim (-307.8514) ∧ ¬Claim (-307.0735) := fun h => by
  --> ⊢ Claim (-307.8514) ∧ ¬Claim (-307.0735)
  have lo := HF.lower h.Shell h.Job h.Gram h.Schur h.Crude h.Final (HF.bo h.Shell h.Grid)
  --> lo : ∀ E ∈ HF.ESet, Numerics.LOWER ≤ E
  obtain ⟨E, he, up⟩ := HF.upper h.Shell h.Job h.Gram h.Schur h.Final h.Main.1.2
  --> E : ℝ;  he : E ∈ HF.ESet;  up : E < -307.0735
  exact ⟨h.Main.1.1.trans (le_csInf ⟨E, he⟩ lo), not_le.2 ((csInf_le ⟨_, lo⟩ he).trans_lt up)⟩
end
```
